# The best arrangement of CHN on given sites: bounds proved in Lean

## Problem

I want rigorous lower and upper bounds on the minimum of the ground-state energy of CHN (14 electrons), in hartree, over all ways to put its 3 nuclei on as many given sites, one on each. The Lean file below lists the sites in bohr. The Hamiltonian is the nonrelativistic Coulomb one, with point nuclei clamped at each geometry, and the energy includes their repulsion.

## Result

The exact value is between -94.2707 and -93.3168. The bounds differ by 1% of the size of the lower one.

## The claim in Lean 4

```lean
import Mathlib

open MeasureTheory

abbrev Space := EuclideanSpace ℝ (Fin 3)

/-- `N` quantum particles: their masses, their potential energy, and a condition on their wave function. -/
structure Particles (N : ℕ) where
  mass : Fin N → ℝ
  potential : (Fin N → Space) → ℝ
  Allowed : ((Fin N → Space) → ℝ) → Prop

def Particles.IsState {N : ℕ} (S : Particles N) (ψ : (Fin N → Space) → ℝ) : Prop :=
  ContDiff ℝ (⊤ : ℕ∞) ψ ∧ HasCompactSupport ψ ∧ S.Allowed ψ ∧ ∫ x, ψ x ^ 2 = 1

noncomputable def kinetic {N : ℕ} (mass : Fin N → ℝ) (ψ : (Fin N → Space) → ℝ)
    (x : Fin N → Space) : ℝ :=
  ∑ i, ∑ k, fderiv ℝ ψ x (Pi.single i (EuclideanSpace.single k 1)) ^ 2 / (2 * mass i)

noncomputable def Particles.energy {N : ℕ} (S : Particles N) (ψ : (Fin N → Space) → ℝ) : ℝ :=
  ∫ x, (kinetic S.mass ψ x + S.potential x * ψ x ^ 2)

noncomputable def Particles.groundEnergy {N : ℕ} (S : Particles N) : ℝ :=
  sInf (S.energy '' {ψ | S.IsState ψ})

/-- The Pauli principle for electrons, of which the first `up` have spin up and the rest spin down. -/
def Pauli {N : ℕ} (up : ℕ) (ψ : (Fin N → Space) → ℝ) : Prop :=
  ∀ i j : Fin N, i ≠ j → (i.val < up ↔ j.val < up) → ∀ x, ψ (x ∘ Equiv.swap i j) = -ψ x

/-- The Coulomb energy of electrons at `x`, among nuclei given as (charge, position). -/
noncomputable def coulomb {N : ℕ} (nuclei : List (ℝ × Space)) (x : Fin N → Space) : ℝ :=
  ∑ i, ((∑ j ∈ Finset.Iio i, 1 / ‖x i - x j‖) - (nuclei.map fun n => n.1 / ‖x i - n.2‖).sum)

/-- The Coulomb repulsion of the nuclei, with each pair counted once. -/
noncomputable def nuclearRepulsion : List (ℝ × Space) → ℝ
  | [] => 0
  | n :: rest => (rest.map fun m => n.1 * m.1 / ‖n.2 - m.2‖).sum + nuclearRepulsion rest

/-- `N` electrons, `up` of them with spin up, among fixed nuclei. -/
noncomputable def molecule (N up : ℕ) (nuclei : List (ℝ × Space)) : Particles N where
  mass _ := 1
  potential x := coulomb nuclei x + nuclearRepulsion nuclei
  Allowed := Pauli up

/-- The same particles, with a further condition on their wave function. -/
def Particles.restrict {N : ℕ} (S : Particles N) (P : ((Fin N → Space) → ℝ) → Prop) : Particles N :=
  { S with Allowed := fun ψ => S.Allowed ψ ∧ P ψ }

/-- The same particles, with `V` added to their potential energy. -/
def Particles.perturb {N : ℕ} (S : Particles N) (V : (Fin N → Space) → ℝ) : Particles N :=
  { S with potential := fun x => S.potential x + V x }

/-- The energy levels, by the min-max principle. They are counted from 0, with multiplicity. -/
noncomputable def Particles.level {N : ℕ} (S : Particles N) (k : ℕ) : ℝ :=
  sInf {E | ∃ ψ : Fin (k + 1) → (Fin N → Space) → ℝ, ∀ c : Fin (k + 1) → ℝ, ∑ a, c a ^ 2 = 1 →
    S.IsState (∑ a, c a • ψ a) ∧ S.energy (∑ a, c a • ψ a) ≤ E}

noncomputable def mean {N : ℕ} (f ψ : (Fin N → Space) → ℝ) : ℝ :=
  ∫ x, f x * ψ x ^ 2

/-- The value of `A` in the ground state, or its least value if there are several: the lower limit of
`A ψ` as the energy of `ψ` tends to the lowest. -/
noncomputable def Particles.groundValue {N : ℕ} (S : Particles N) (A : ((Fin N → Space) → ℝ) → ℝ) : ℝ :=
  sSup {a | ∃ ε > 0, ∀ ψ, S.IsState ψ → S.energy ψ ≤ S.groundEnergy + ε → a ≤ A ψ}

/-- The ground-state energy with nuclei of the given charges at `R`. -/
noncomputable def surface (N up : ℕ) {M : ℕ} (charges : Fin M → ℝ) (R : Fin M → Space) : ℝ :=
  (molecule N up (List.ofFn fun a => (charges a, R a))).groundEnergy

noncomputable def energyAt : (Fin 3 → Space) → ℝ :=
  surface 14 7 ![1, 6, 7]

noncomputable def sites : Fin 3 → Space :=
  ![!₂[0, 0, -3.07], !₂[0, 0, -1.057], !₂[0, 0, 1.122]]

noncomputable def quantity : ℝ :=
  ⨅ σ : Equiv.Perm (Fin 3), energyAt (sites ∘ σ)

def Claim (bound : ℝ) : Prop :=
  bound ≤ quantity
```

## Numerical facts

These assertions were checked in ball arithmetic. The proof assumes them, as the proposition `Facts` about exact real numbers, with their definitions in the namespace `Numerics`. A body of `...` stands for an array in the certificate.

```python
def mPg(i0: Nat) -> Nat: ...
def mRg() -> Nat: ...
def ab(m: Nat) -> Nat:
    return (m-8)+(8-m)
def sgn(s: Nat) -> Real:
    return 1 if s==0 else -1
pi0=pi
def zNu(p: Real) -> Real:
    u=pi0/p
    return u*sqrt(u)
mpi=-1/pi
ipi=1/pi
def zOv(n: Nat, a: Real, b: Real, d: Real) -> Real:
    w=pi0/(a+b)
    v=w*sqrt(w)*exp(a*b*w*d*mpi)
    return v if n==0 else v*w*ipi if n==1 else v*(w*ipi)**n
def zL1(n: Nat, u: Real, d: Real) -> Real:
    return u*(4*u*d-real(6+4*n))
def zL2(n: Nat, u: Real, d: Real) -> Real:
    return zL1(n,u,d)**2+4*u**2*(real(6+4*n)-8*u*d)
def zCc(a: Real, b: Real, c: Real, d: Real) -> Real:
    return (a*c+b*d)/(a+b)
def zEk(a: Real, b: Real, d: Real) -> Real:
    return exp(-(a*b/(a+b))*d)
def pz(x: Real) -> Real:
    return abs(x)+0.000000000000000000000000000001
def site(A: Nat) -> Real:
    return -3.07 if A==0 else -1.057 if A==1 else 1.122
def dGr(i0: Nat, i1: Nat) -> Real: ...
def dKc(i0: Nat) -> Real: ...
def dKt(i0: Nat) -> Real: ...
def dRc(i0: Nat, i1: Nat) -> Real: ...
def dRt(i0: Nat, i1: Nat) -> Real: ...
def dVc(i0: Nat, i1: Nat) -> Real: ...
def dVt(i0: Nat, i1: Nat) -> Real: ...
def dHs(i0: Nat, i1: Nat) -> Real: ...
def dHl(i0: Nat, i1: Nat) -> Real: ...
def dOx(i0: Nat, i1: Nat) -> Real: ...
def dOh(i0: Nat) -> Real: ...
def dEs(i0: Nat, i1: Nat) -> Real: ...
def dC0() -> Real: ...
def dKin(i0: Nat) -> Real: ...
def nGr(i0: Nat) -> Nat: ...
def nK() -> Nat: ...
def nR(i0: Nat) -> Nat: ...
def nV(i0: Nat) -> Nat: ...
def dVa(i0: Nat, i1: Nat) -> Nat: ...
def dZ(i0: Nat, i1: Nat) -> Nat: ...
def lo1(c: Nat, j: Nat, a: Real, b: Real, t: Real) -> Real:
    x=dGr(c,j//2)
    H=dGr(c,j//2+1)-x
    v=a*x+b
    return (exp(-t*x**2)*(v+real(j%2)*H*(a-2*t*x*v)-H**2*(2*abs(a)*t*x+(abs(v)+abs(a)*H)*(t+t**2*(2*x+H)**2))))
def lo2(c: Nat, j: Nat, a: Real, b: Real, t: Real) -> Real:
    return lo1(c,j,a,b,t) if j<2*nGr(c) else (a if t==0 else -abs(a)*exp(-t*dGr(c,nGr(c))**2))-abs(b)*exp(-t*dGr(c,nGr(c))**2)/dGr(c,nGr(c))
assert all(dGr(c,0)==0 and 0<dGr(c,nGr(c)) and all(0<=dGr(c,j) for j in range(nGr(c))) for c in range(2))
def Kc(i: Nat) -> Real:
    return abs(dKc(i))
def Kt(i: Nat) -> Real:
    return pz(dKt(i))
@table(2,40)
def Rt(c: Nat, i: Nat) -> Real:
    return abs(dRt(c,i))
def Vt(g: Nat, u: Nat) -> Real:
    return abs(dVt(g,u))
def Vz(g: Nat, u: Nat) -> Real:
    return site(dVa(g,u))
def Oh(a: Nat) -> Real:
    return abs(dOh(a))
def Hs(g: Nat, A: Nat) -> Real:
    return abs(dHs(g,A))
def Hl(g: Nat, A: Nat) -> Real:
    return pz(dHl(g,A))
def kmu(t: Real, h: Real) -> Real:
    return 1/(1/t+h)
def kco(t: Real, h: Real) -> Real:
    return zNu(t)/zNu(kmu(t,h))
@table(6,3,3,nK())
def Uc(g: Nat, A: Nat, a: Nat, i: Nat) -> Real:
    return dOx(g,3*A+a)*Kc(i)*kco(Kt(i),Oh(a))
@table(3,nK())
def Ut(a: Nat, i: Nat) -> Real:
    return kmu(Kt(i),Oh(a))
def loH(c: Nat, j: Nat, z: Real, s: Real, l: Real) -> Real:
    return lo2(c,j,0,-z,0)+lo2(c,j,0,1.05*z,s**2)+lo2(c,j,-1.05*z*s,0,s**2/2)+lo2(c,j,-1.05*z*l,0,2*s**2)
assert all(0<=sum(lo2(0,j,Uc(g,A,a,i),0,Ut(a,i)) for a in range(3) for i in range(nK()))+loH(0,j,dZ(g,A),Hs(g,A),Hl(g,A))+lo2(0,j,-dEs(g,A),0,0)+sum(lo2(0,j,-dVc(g,u),0,Vt(g,u)) if dVa(g,u)==A else 0 for u in range(nV(g))) for g in range(6) for A in range(3) for j in range(2*nGr(0)+1))
assert all(dVa(g,u)<3 for g in range(7) for u in range(nV(g)))
assert all(0<=sum(lo2(1,j,dRc(0,i),dRc(0,i),Rt(0,i)) for i in range(nR(0)))+lo2(1,j,-0.00001,-0.00001,0) for j in range(2*nGr(1)+1))
assert all(0<=sum(lo2(1,j,dC0()*dRc(0,i),dRc(0,i),Rt(0,i))+sum(lo2(1,j,-Kc(k)*dRc(0,i),0,Rt(0,i)+Kt(k)) for k in range(nK())) for i in range(nR(0)))+lo2(1,j,-1,0,0) for j in range(2*nGr(1)+1))
assert all(0<=lo2(0,j,0,dZ(6,A),0)+sum(lo2(0,j,dVc(6,u),0,Vt(6,u)) if dVa(6,u)==A else 0 for u in range(nV(6))) for A in range(3) for j in range(2*nGr(0)+1))
assert all(0<=sum(lo2(0,j,dRc(1,i),0,Rt(1,i)) for i in range(nR(1)))+loH(0,j,1,Hs(6,0),Hl(6,0)) for j in range(2*nGr(0)+1))
assert all(dKin(g)+sum(dZ(g,A)*(1.05/(4*Hl(g,A))) for A in range(3))<=1/2 for g in range(6)) and 1/2+13/2*(1.05/(4*Hl(6,0)))<=dKin(6)
assert dZ(0,0)==1 and dZ(0,1)==6 and dZ(0,2)==7 and dZ(1,0)==1 and dZ(1,1)==7 and dZ(1,2)==6 and dZ(2,0)==6 and dZ(2,1)==1 and dZ(2,2)==7 and dZ(3,0)==6 and dZ(3,1)==7 and dZ(3,2)==1 and dZ(4,0)==7 and dZ(4,1)==1 and dZ(4,2)==6 and dZ(5,0)==7 and dZ(5,1)==6 and dZ(5,2)==1 and dZ(6,0)==1 and dZ(6,1)==6 and dZ(6,2)==7
def dRR(i0: Nat, i1: Nat) -> Real: ...
def dRz(i0: Nat, i1: Nat) -> Real: ...
def dRe(i0: Nat, i1: Nat) -> Real: ...
def dRw(i0: Nat, i1: Nat) -> Real: ...
def dPg(i0: Nat, i1: Nat, i2: Nat) -> Real: ...
def dAl(i0: Nat, i1: Nat) -> Real: ...
def dAh(i0: Nat, i1: Nat) -> Real: ...
def dK1(i0: Nat) -> Real: ...
def dKa() -> Real: ...
def dEta() -> Real: ...
def nRg(i0: Nat) -> Nat: ...
def dRn(i0: Nat, i1: Nat) -> Nat: ...
def nPg(i0: Nat, i1: Nat) -> Nat: ...
def dXl(i0: Nat, i1: Nat, i2: Nat) -> Nat: ...
def dXh(i0: Nat, i1: Nat, i2: Nat) -> Nat: ...
def nAn() -> Nat: ...
def RR(g: Nat, r: Nat) -> Real:
    return abs(dRR(g,r))
def Rex(g: Nat, r: Nat) -> Real:
    return pz(dRe(g,r))
def Rw(g: Nat, r: Nat) -> Real:
    return pz(dRw(g,r))
def xg(n: Nat, k: Nat) -> Real:
    return (real(n*k)/200)**2
@table(nAn(),200,nAn(),2)
def cb(n: Nat, j: Nat, l: Nat, s: Nat) -> Real:
    h=pi/n/200
    a=(2*real(j)+1)*h-2*pi*l/n
    return cos(a)-1+sgn(s)*(abs(sin(a))*h+h**2/2) if l<n else 0
assert all(dAl(n,k)<=sum(exp(xg(n,k)*cb(n,j,l,1)) for l in range(n)) and sum(exp(xg(n,k)*cb(n,j,l,0)) for l in range(n))<=dAh(n,k) for k in range(200) for n in range(nAn()) for j in range(200))
def ub(g: Nat, d: Nat, i: Nat, t: Real, c: Real) -> Real:
    return exp(-t*max(0,max(0 if i==0 else dPg(g,d,i-1)-c,0 if i==nPg(g,d) else c-dPg(g,d,i)))**2)
def lb(g: Nat, d: Nat, i: Nat, t: Real, c: Real) -> Real:
    return 0 if i==0 or i==nPg(g,d) else exp(-t*max(c-dPg(g,d,i-1),dPg(g,d,i)-c)**2)
def Plf(g: Nat, i: Nat, r: Nat) -> Real:
    return lb(g,0,i,Rex(g,r),RR(g,r))*(Rw(g,r)*dAl(dRn(g,r),dXl(g,r,i))) if dXl(g,r,i)<200 and i<nPg(g,0) and 2*Rex(g,r)*RR(g,r)*dPg(g,0,i)<=xg(dRn(g,r),dXl(g,r,i)) else 0
@table(6,mPg(0),mRg())
def Pl(g: Nat, i: Nat, r: Nat) -> Real:
    return Plf(g,i,r)
def Phf(g: Nat, i: Nat, r: Nat) -> Real:
    return ub(g,0,i,Rex(g,r),RR(g,r))*(Rw(g,r)*(0.62/Rex(g,r))*dAh(dRn(g,r),dXh(g,r,i)))
@table(6,mPg(0),mRg())
def Ph(g: Nat, i: Nat, r: Nat) -> Real:
    return Phf(g,i,r)
def Zlf(g: Nat, i: Nat, r: Nat) -> Real:
    return lb(g,1,i,Rex(g,r),dRz(g,r))
@table(6,mPg(1),mRg())
def Zl(g: Nat, i: Nat, r: Nat) -> Real:
    return Zlf(g,i,r)
def Zhf(g: Nat, i: Nat, r: Nat) -> Real:
    return ub(g,1,i,Rex(g,r),dRz(g,r))
@table(6,mPg(1),mRg())
def Zh(g: Nat, i: Nat, r: Nat) -> Real:
    return Zhf(g,i,r)
def Pvf(g: Nat, i: Nat, u: Nat) -> Real:
    return dVc(g,u)*(1 if dVc(g,u)>0 and Vt(g,u)==0 else lb(g,0,i,Vt(g,u),0) if dVc(g,u)>0 else ub(g,0,i,Vt(g,u),0))
@table(6,mPg(0),64)
def Pv(g: Nat, i: Nat, u: Nat) -> Real:
    return Pvf(g,i,u)
def Zvf(g: Nat, i: Nat, u: Nat) -> Real:
    return 1 if dVc(g,u)>0 and Vt(g,u)==0 else lb(g,1,i,Vt(g,u),Vz(g,u)) if dVc(g,u)>0 else ub(g,1,i,Vt(g,u),Vz(g,u))
@table(6,mPg(1),64)
def Zv(g: Nat, i: Nat, u: Nat) -> Real:
    return Zvf(g,i,u)
assert 0<dKa() and 0<dEta() and all(0<=dK1(g) and dPg(g,0,0)==0 and 0<nPg(g,0) and all(0<dRn(g,r) and dRn(g,r)<nAn() and all(dXh(g,r,i+1)<200 and xg(dRn(g,r),dXh(g,r,i+1))<=2*Rex(g,r)*RR(g,r)*dPg(g,0,i) for i in range(nPg(g,0))) for r in range(nRg(g))) for g in range(6))
assert all(dKa()+dEta()<=sum(Pv(g,i+1,u)*Zv(g,j,u) for u in range(nV(g)))+sum(Pl(g,i+1,r)*Zl(g,j,r) for r in range(nRg(g))) and sum(Ph(g,i+1,r)*Zh(g,j,r) for r in range(nRg(g)))<=dKin(g)-dK1(g) for g in range(6) for i in range(nPg(g,0)) for j in range(nPg(g,1)+1))
def dAe(i0: Nat, i1: Nat, i2: Nat) -> Real: ...
def dAz(i0: Nat, i1: Nat, i2: Nat) -> Real: ...
def dGe(i0: Nat, i1: Nat, i2: Nat) -> Real: ...
def dGw(i0: Nat, i1: Nat, i2: Nat) -> Real: ...
def dFe(i0: Nat, i1: Nat, i2: Nat, i3: Nat) -> Real: ...
def dFw(i0: Nat, i1: Nat, i2: Nat, i3: Nat) -> Real: ...
def dLa(i0: Nat, i1: Nat, i2: Nat) -> Real: ...
def dY(i0: Nat, i1: Nat, i2: Nat, i3: Nat) -> Real: ...
def nF(i0: Nat, i1: Nat) -> Nat: ...
def nA(i0: Nat, i1: Nat) -> Nat: ...
def nGl(i0: Nat, i1: Nat) -> Nat: ...
def nFl(i0: Nat, i1: Nat, i2: Nat) -> Nat: ...
def dRi(i0: Nat, i1: Nat) -> Nat: ...
def dRl(i0: Nat, i1: Nat) -> Nat: ...
def Ro(g: Nat, r: Nat) -> Nat:
    return sum(dRn(g,i) for i in range(r))
def nG(g: Nat) -> Nat:
    return Ro(g,nRg(g))
assert all(dRi(g,Ro(g,r)+l)==r and dRl(g,Ro(g,r)+l)==l for g in range(6) for r in range(nRg(g)) for l in range(dRn(g,r)))
@table(7,9,300)
def Ae(g: Nat, l: Nat, a: Nat) -> Real:
    return pz(dAe(g,l,a))
@table(6,220,42)
def Ge(g: Nat, r: Nat, i: Nat) -> Real:
    return Rex(g,r) if i==0 else pz(dGe(g,r,i))
def Fe(g: Nat, l: Nat, a: Nat, i: Nat) -> Real:
    return Ae(g,l,a) if i==0 else pz(dFe(g,l,a,i))
def La(g: Nat, l: Nat, a: Nat) -> Real:
    return pz(dLa(g,l,a))
def Gth(g: Nat, k: Nat) -> Real:
    return 2*pi*dRl(g,k)/dRn(g,dRi(g,k))
def Gxf(g: Nat, k: Nat) -> Real:
    return RR(g,dRi(g,k))*cos(Gth(g,k))
def Gx_id(i0: Nat) -> Nat: ...
def Gx_o(i0: Nat) -> Nat: ...
def Gx_b(i0: Nat) -> Nat: ...
def Gx_d(i0: Nat, i1: Nat) -> Nat: ...
def Gx_k(i0: Nat, i1: Nat) -> Nat: ...
def Gx_n() -> Nat: ...
@table(Gx_n())
def Gx_T(i: Nat) -> Real:
    B=Gx_b(i//256)
    return Gxf(Gx_k(B,0), (i-Gx_o(B))) if (i-Gx_o(B))<Gx_d(B,0) else 0
def Gx(g: Nat, k: Nat) -> Real:
    B=Gx_id(g)
    I=Gx_o(B)+k
    return Gx_T(I) if k<Gx_d(B,0) and Gx_b(I//256)==B and Gx_k(B,0)==g else Gxf(g, k)
def Gyf(g: Nat, k: Nat) -> Real:
    return RR(g,dRi(g,k))*sin(Gth(g,k))
def Gy_id(i0: Nat) -> Nat: ...
def Gy_o(i0: Nat) -> Nat: ...
def Gy_b(i0: Nat) -> Nat: ...
def Gy_d(i0: Nat, i1: Nat) -> Nat: ...
def Gy_k(i0: Nat, i1: Nat) -> Nat: ...
def Gy_n() -> Nat: ...
@table(Gy_n())
def Gy_T(i: Nat) -> Real:
    B=Gy_b(i//256)
    return Gyf(Gy_k(B,0), (i-Gy_o(B))) if (i-Gy_o(B))<Gy_d(B,0) else 0
def Gy(g: Nat, k: Nat) -> Real:
    B=Gy_id(g)
    I=Gy_o(B)+k
    return Gy_T(I) if k<Gy_d(B,0) and Gy_b(I//256)==B and Gy_k(B,0)==g else Gyf(g, k)
def Gcf(g: Nat, k: Nat, m: Nat) -> Real:
    return RR(g,dRi(g,k))**ab(m)*(cos((real(m)-8)*Gth(g,k))+sin((real(m)-8)*Gth(g,k)))
def Gc_id(i0: Nat) -> Nat: ...
def Gc_o(i0: Nat) -> Nat: ...
def Gc_b(i0: Nat) -> Nat: ...
def Gc_d(i0: Nat, i1: Nat) -> Nat: ...
def Gc_k(i0: Nat, i1: Nat) -> Nat: ...
def Gc_n() -> Nat: ...
@table(Gc_n())
def Gc_T(i: Nat) -> Real:
    B=Gc_b(i//256)
    return Gcf(Gc_k(B,0), (i-Gc_o(B))//Gc_d(B,1), (i-Gc_o(B))%Gc_d(B,1)) if (i-Gc_o(B))//Gc_d(B,1)<Gc_d(B,0) else 0
def Gc(g: Nat, k: Nat, m: Nat) -> Real:
    B=Gc_id(g)
    I=Gc_o(B)+(k*Gc_d(B,1)+m)
    return Gc_T(I) if k<Gc_d(B,0) and m<Gc_d(B,1) and Gc_b(I//256)==B and Gc_k(B,0)==g else Gcf(g, k, m)
def nt(n: Nat, i: Nat, j: Nat, k: Real, a: Real, b: Real, v: Real, w: Real, d: Real) -> Real:
    u=a*b/(a+b)
    L=zL1(n,u,d)
    x=k*v*w
    return zOv(n,a,b,d)*((((1 if j==0 else 0)+k*w*L if i==0 else 0)+(k*v*L if j==0 else 0)+k*x*(L*L+4*u**2*(real(6+4*n)-8*u*d)))/dKa()-x*L)
def Ngg(g: Nat, k: Nat, h: Nat) -> Real:
    r=dRi(g,k)
    s=dRi(g,h)
    d=(Gx(g,k)-Gx(g,h))**2+(Gy(g,k)-Gy(g,h))**2+(dRz(g,r)-dRz(g,s))**2
    return sum(nt(0,i,j,dK1(g),Ge(g,r,i),Ge(g,s,j),dGw(g,r,i),dGw(g,s,j),d) for i in range(nGl(g,r)+1) for j in range(nGl(g,s)+1))
def Nfgf(g: Nat, l: Nat, a: Nat, s: Nat) -> Real:
    return sum(Ge(g,s,j)**l*nt(l,i,j,dK1(g),Fe(g,l,a,i),Ge(g,s,j),dFw(g,l,a,i),dGw(g,s,j),RR(g,s)**2+(dRz(g,s)-dAz(g,l,a))**2) for i in range(nFl(g,l,a)+1) for j in range(nGl(g,s)+1))
def Nfg_id(i0: Nat, i1: Nat) -> Nat: ...
def Nfg_o(i0: Nat) -> Nat: ...
def Nfg_b(i0: Nat) -> Nat: ...
def Nfg_d(i0: Nat, i1: Nat) -> Nat: ...
def Nfg_k(i0: Nat, i1: Nat) -> Nat: ...
def Nfg_n() -> Nat: ...
@table(Nfg_n())
def Nfg_T(i: Nat) -> Real:
    B=Nfg_b(i//256)
    return Nfgf(Nfg_k(B,0), Nfg_k(B,1), (i-Nfg_o(B))//Nfg_d(B,1), (i-Nfg_o(B))%Nfg_d(B,1)) if (i-Nfg_o(B))//Nfg_d(B,1)<Nfg_d(B,0) else 0
def Nfg(g: Nat, l: Nat, a: Nat, s: Nat) -> Real:
    B=Nfg_id(g, l)
    I=Nfg_o(B)+(a*Nfg_d(B,1)+s)
    return Nfg_T(I) if a<Nfg_d(B,0) and s<Nfg_d(B,1) and Nfg_b(I//256)==B and Nfg_k(B,0)==g and Nfg_k(B,1)==l else Nfgf(g, l, a, s)
def Nfff(g: Nat, l: Nat, a: Nat, b: Nat) -> Real:
    return sum(factorial(l)*nt(l,i,j,dK1(g),Fe(g,l,a,i),Fe(g,l,b,j),dFw(g,l,a,i),dFw(g,l,b,j),(dAz(g,l,a)-dAz(g,l,b))**2) for i in range(nFl(g,l,a)+1) for j in range(nFl(g,l,b)+1))
def Nff_id(i0: Nat, i1: Nat) -> Nat: ...
def Nff_o(i0: Nat) -> Nat: ...
def Nff_b(i0: Nat) -> Nat: ...
def Nff_d(i0: Nat, i1: Nat) -> Nat: ...
def Nff_k(i0: Nat, i1: Nat) -> Nat: ...
def Nff_n() -> Nat: ...
@table(Nff_n())
def Nff_T(i: Nat) -> Real:
    B=Nff_b(i//256)
    return Nfff(Nff_k(B,0), Nff_k(B,1), (i-Nff_o(B))//Nff_d(B,1), (i-Nff_o(B))%Nff_d(B,1)) if (i-Nff_o(B))//Nff_d(B,1)<Nff_d(B,0) else 0
def Nff(g: Nat, l: Nat, a: Nat, b: Nat) -> Real:
    B=Nff_id(g, l)
    I=Nff_o(B)+(a*Nff_d(B,1)+b)
    return Nff_T(I) if a<Nff_d(B,0) and b<Nff_d(B,1) and Nff_b(I//256)==B and Nff_k(B,0)==g and Nff_k(B,1)==l else Nfff(g, l, a, b)
def Zff(g: Nat, l: Nat, a: Nat, s: Nat) -> Real:
    return 2*Nfg(g,l,a,s)+sum(Nff(g,l,a,b)*dY(g,l,b,s) for b in range(nF(g,l)))+dY(g,l,a,s)/La(g,l,a)
def Zf_id(i0: Nat, i1: Nat) -> Nat: ...
def Zf_o(i0: Nat) -> Nat: ...
def Zf_b(i0: Nat) -> Nat: ...
def Zf_d(i0: Nat, i1: Nat) -> Nat: ...
def Zf_k(i0: Nat, i1: Nat) -> Nat: ...
def Zf_n() -> Nat: ...
@table(Zf_n())
def Zf_T(i: Nat) -> Real:
    B=Zf_b(i//256)
    return Zff(Zf_k(B,0), Zf_k(B,1), (i-Zf_o(B))//Zf_d(B,1), (i-Zf_o(B))%Zf_d(B,1)) if (i-Zf_o(B))//Zf_d(B,1)<Zf_d(B,0) else 0
def Zf(g: Nat, l: Nat, a: Nat, s: Nat) -> Real:
    B=Zf_id(g, l)
    I=Zf_o(B)+(a*Zf_d(B,1)+s)
    return Zf_T(I) if a<Zf_d(B,0) and s<Zf_d(B,1) and Zf_b(I//256)==B and Zf_k(B,0)==g and Zf_k(B,1)==l else Zff(g, l, a, s)
def YZf(g: Nat, r: Nat, s: Nat, l: Nat) -> Real:
    return sum(dY(g,l,a,r)*Zf(g,l,a,s) for a in range(nF(g,l)))
def YZ_id(i0: Nat) -> Nat: ...
def YZ_o(i0: Nat) -> Nat: ...
def YZ_b(i0: Nat) -> Nat: ...
def YZ_d(i0: Nat, i1: Nat) -> Nat: ...
def YZ_k(i0: Nat, i1: Nat) -> Nat: ...
def YZ_n() -> Nat: ...
@table(YZ_n())
def YZ_T(i: Nat) -> Real:
    B=YZ_b(i//256)
    return YZf(YZ_k(B,0), (i-YZ_o(B))//YZ_d(B,2)//YZ_d(B,1), (i-YZ_o(B))//YZ_d(B,2)%YZ_d(B,1), (i-YZ_o(B))%YZ_d(B,2)) if (i-YZ_o(B))//YZ_d(B,2)//YZ_d(B,1)<YZ_d(B,0) else 0
def YZ(g: Nat, r: Nat, s: Nat, l: Nat) -> Real:
    B=YZ_id(g)
    I=YZ_o(B)+((r*YZ_d(B,1)+s)*YZ_d(B,2)+l)
    return YZ_T(I) if r<YZ_d(B,0) and s<YZ_d(B,1) and l<YZ_d(B,2) and YZ_b(I//256)==B and YZ_k(B,0)==g else YZf(g, r, s, l)
assert all(psd(nG(g),lambda k,h: (zNu(Rex(g,dRi(g,k)))/Rw(g,dRi(g,k)) if k==h else 0)-(0 if k<h else Ngg(g,k,h) if k==h else 2*Ngg(g,k,h))-sum(Gc(g,k,m)*Gc(g,h,m)*YZ(g,dRi(g,k),dRi(g,h),ab(m)) for m in range(17))) for g in range(6))
def dW(i0: Nat, i1: Nat, i2: Nat, i3: Nat) -> Real: ...
def dG(i0: Nat, i1: Nat, i2: Nat, i3: Nat) -> Real: ...
def Vef(g: Nat, l: Nat, a: Nat, u: Nat) -> Real:
    return Ae(g,l,a)+Vt(g,u)
@table(7,6,300,130)
def Ve(g: Nat, l: Nat, a: Nat, u: Nat) -> Real:
    return Vef(g,l,a,u)
def Vpf(g: Nat, l: Nat, a: Nat, u: Nat) -> Real:
    return zCc(Ae(g,l,a),Vt(g,u),dAz(g,l,a),Vz(g,u))
@table(7,6,300,130)
def Vp(g: Nat, l: Nat, a: Nat, u: Nat) -> Real:
    return Vpf(g,l,a,u)
def Vkf(g: Nat, l: Nat, a: Nat, u: Nat) -> Real:
    return dVc(g,u)*zEk(Ae(g,l,a),Vt(g,u),(dAz(g,l,a)-Vz(g,u))**2)
@table(7,6,300,130)
def Vk(g: Nat, l: Nat, a: Nat, u: Nat) -> Real:
    return Vkf(g,l,a,u)
def o1(n: Nat, a: Real, b: Real, d: Real) -> Real:
    return zOv(n,a,b,d)*zL1(n,a*b/(a+b),d)
def o2(n: Nat, a: Real, b: Real, d: Real) -> Real:
    return zOv(n,a,b,d)*zL2(n,a*b/(a+b),d)
def Saf(g: Nat, l: Nat, a: Nat, b: Nat) -> Real:
    return factorial(l)*zOv(l,Ae(g,l,a),Ae(g,l,b),(dAz(g,l,a)-dAz(g,l,b))**2)
def Sa_id(i0: Nat, i1: Nat) -> Nat: ...
def Sa_o(i0: Nat) -> Nat: ...
def Sa_b(i0: Nat) -> Nat: ...
def Sa_d(i0: Nat, i1: Nat) -> Nat: ...
def Sa_k(i0: Nat, i1: Nat) -> Nat: ...
def Sa_n() -> Nat: ...
@table(Sa_n())
def Sa_T(i: Nat) -> Real:
    B=Sa_b(i//256)
    return Saf(Sa_k(B,0), Sa_k(B,1), (i-Sa_o(B))//Sa_d(B,1), (i-Sa_o(B))%Sa_d(B,1)) if (i-Sa_o(B))//Sa_d(B,1)<Sa_d(B,0) else 0
def Sa(g: Nat, l: Nat, a: Nat, b: Nat) -> Real:
    B=Sa_id(g, l)
    I=Sa_o(B)+(a*Sa_d(B,1)+b)
    return Sa_T(I) if a<Sa_d(B,0) and b<Sa_d(B,1) and Sa_b(I//256)==B and Sa_k(B,0)==g and Sa_k(B,1)==l else Saf(g, l, a, b)
def Haf(g: Nat, l: Nat, a: Nat, b: Nat) -> Real:
    return factorial(l)*(-dKin(g)*o1(l,Ae(g,l,a),Ae(g,l,b),(dAz(g,l,a)-dAz(g,l,b))**2)+sum(Vk(g,l,a,u)*zOv(l,Ve(g,l,a,u),Ae(g,l,b),(Vp(g,l,a,u)-dAz(g,l,b))**2) for u in range(nV(g))))
def Ha_id(i0: Nat, i1: Nat) -> Nat: ...
def Ha_o(i0: Nat) -> Nat: ...
def Ha_b(i0: Nat) -> Nat: ...
def Ha_d(i0: Nat, i1: Nat) -> Nat: ...
def Ha_k(i0: Nat, i1: Nat) -> Nat: ...
def Ha_n() -> Nat: ...
@table(Ha_n())
def Ha_T(i: Nat) -> Real:
    B=Ha_b(i//256)
    return Haf(Ha_k(B,0), Ha_k(B,1), (i-Ha_o(B))//Ha_d(B,1), (i-Ha_o(B))%Ha_d(B,1)) if (i-Ha_o(B))//Ha_d(B,1)<Ha_d(B,0) else 0
def Ha(g: Nat, l: Nat, a: Nat, b: Nat) -> Real:
    B=Ha_id(g, l)
    I=Ha_o(B)+(a*Ha_d(B,1)+b)
    return Ha_T(I) if a<Ha_d(B,0) and b<Ha_d(B,1) and Ha_b(I//256)==B and Ha_k(B,0)==g and Ha_k(B,1)==l else Haf(g, l, a, b)
def VL(g: Nat, l: Nat, a: Nat, b: Nat) -> Real:
    return sum(Vk(g,l,a,u)*o1(l,Ve(g,l,a,u),Ae(g,l,b),(Vp(g,l,a,u)-dAz(g,l,b))**2) for u in range(nV(g)))
def VV(g: Nat, l: Nat, a: Nat, b: Nat, u: Nat, v: Nat) -> Real:
    return Vk(g,l,a,u)*Vk(g,l,b,v)*zOv(l,Ve(g,l,a,u),Ve(g,l,b,v),(Vp(g,l,a,u)-Vp(g,l,b,v))**2)
def H2(g: Nat, l: Nat, a: Nat, b: Nat) -> Real:
    return factorial(l)*(dKin(g)**2*o2(l,Ae(g,l,a),Ae(g,l,b),(dAz(g,l,a)-dAz(g,l,b))**2)-dKin(g)*(VL(g,l,a,b)+VL(g,l,b,a))+sum(VV(g,l,a,b,u,u)+2*sum(VV(g,l,a,b,u,v) for v in range(u)) for u in range(nV(g))))
def Htf(g: Nat, l: Nat, a: Nat, b: Nat) -> Real:
    return 0 if a<b else H2(g,l,a,b)
def Ht_id(i0: Nat, i1: Nat) -> Nat: ...
def Ht_o(i0: Nat) -> Nat: ...
def Ht_b(i0: Nat) -> Nat: ...
def Ht_d(i0: Nat, i1: Nat) -> Nat: ...
def Ht_k(i0: Nat, i1: Nat) -> Nat: ...
def Ht_n() -> Nat: ...
@table(Ht_n())
def Ht_T(i: Nat) -> Real:
    B=Ht_b(i//256)
    return Htf(Ht_k(B,0), Ht_k(B,1), (i-Ht_o(B))//Ht_d(B,1), (i-Ht_o(B))%Ht_d(B,1)) if (i-Ht_o(B))//Ht_d(B,1)<Ht_d(B,0) else 0
def Ht(g: Nat, l: Nat, a: Nat, b: Nat) -> Real:
    B=Ht_id(g, l)
    I=Ht_o(B)+(a*Ht_d(B,1)+b)
    return Ht_T(I) if a<Ht_d(B,0) and b<Ht_d(B,1) and Ht_b(I//256)==B and Ht_k(B,0)==g and Ht_k(B,1)==l else Htf(g, l, a, b)
def A1(g: Nat, l: Nat, a: Nat, b: Nat) -> Real:
    return Ha(g,l,a,b)-(Ht(g,l,b,a) if a<b else Ht(g,l,a,b))/dEta()
def AWf(g: Nat, l: Nat, a: Nat, j: Nat) -> Real:
    return sum(A1(g,l,a,b)*dW(g,l,b,j) for b in range(nA(g,l)))
def AW_id(i0: Nat, i1: Nat) -> Nat: ...
def AW_o(i0: Nat) -> Nat: ...
def AW_b(i0: Nat) -> Nat: ...
def AW_d(i0: Nat, i1: Nat) -> Nat: ...
def AW_k(i0: Nat, i1: Nat) -> Nat: ...
def AW_n() -> Nat: ...
@table(AW_n())
def AW_T(i: Nat) -> Real:
    B=AW_b(i//256)
    return AWf(AW_k(B,0), AW_k(B,1), (i-AW_o(B))//AW_d(B,1), (i-AW_o(B))%AW_d(B,1)) if (i-AW_o(B))//AW_d(B,1)<AW_d(B,0) else 0
def AW(g: Nat, l: Nat, a: Nat, j: Nat) -> Real:
    B=AW_id(g, l)
    I=AW_o(B)+(a*AW_d(B,1)+j)
    return AW_T(I) if a<AW_d(B,0) and j<AW_d(B,1) and AW_b(I//256)==B and AW_k(B,0)==g and AW_k(B,1)==l else AWf(g, l, a, j)
def Emf(g: Nat, l: Nat, a: Nat, j: Nat) -> Real:
    return (1 if a==j else 0)-sum(Sa(g,l,a,b)*dW(g,l,b,j) for b in range(nA(g,l)))
def Em_id(i0: Nat, i1: Nat) -> Nat: ...
def Em_o(i0: Nat) -> Nat: ...
def Em_b(i0: Nat) -> Nat: ...
def Em_d(i0: Nat, i1: Nat) -> Nat: ...
def Em_k(i0: Nat, i1: Nat) -> Nat: ...
def Em_n() -> Nat: ...
@table(Em_n())
def Em_T(i: Nat) -> Real:
    B=Em_b(i//256)
    return Emf(Em_k(B,0), Em_k(B,1), (i-Em_o(B))//Em_d(B,1), (i-Em_o(B))%Em_d(B,1)) if (i-Em_o(B))//Em_d(B,1)<Em_d(B,0) else 0
def Em(g: Nat, l: Nat, a: Nat, j: Nat) -> Real:
    B=Em_id(g, l)
    I=Em_o(B)+(a*Em_d(B,1)+j)
    return Em_T(I) if a<Em_d(B,0) and j<Em_d(B,1) and Em_b(I//256)==B and Em_k(B,0)==g and Em_k(B,1)==l else Emf(g, l, a, j)
def Bmf(g: Nat, l: Nat, a: Nat, j: Nat) -> Real:
    return 2/dEta()*sum(Ha(g,l,a,b)*dW(g,l,b,j) for b in range(nA(g,l)))+2*Em(g,l,a,j)-1/dEta()*sum(Sa(g,l,a,b)*dG(g,l,b,j) for b in range(nF(g,l)))
def Bm_id(i0: Nat, i1: Nat) -> Nat: ...
def Bm_o(i0: Nat) -> Nat: ...
def Bm_b(i0: Nat) -> Nat: ...
def Bm_d(i0: Nat, i1: Nat) -> Nat: ...
def Bm_k(i0: Nat, i1: Nat) -> Nat: ...
def Bm_n() -> Nat: ...
@table(Bm_n())
def Bm_T(i: Nat) -> Real:
    B=Bm_b(i//256)
    return Bmf(Bm_k(B,0), Bm_k(B,1), (i-Bm_o(B))//Bm_d(B,1), (i-Bm_o(B))%Bm_d(B,1)) if (i-Bm_o(B))//Bm_d(B,1)<Bm_d(B,0) else 0
def Bm(g: Nat, l: Nat, a: Nat, j: Nat) -> Real:
    B=Bm_id(g, l)
    I=Bm_o(B)+(a*Bm_d(B,1)+j)
    return Bm_T(I) if a<Bm_d(B,0) and j<Bm_d(B,1) and Bm_b(I//256)==B and Bm_k(B,0)==g and Bm_k(B,1)==l else Bmf(g, l, a, j)
def Tmf(g: Nat, l: Nat, i: Nat, j: Nat) -> Real:
    return sum(dW(g,l,a,i)*AW(g,l,a,j) for a in range(nA(g,l)))+sum(dG(g,l,a,i)*Bm(g,l,a,j)-La(g,l,a)*(Em(g,l,a,i)*Em(g,l,a,j)) for a in range(nF(g,l)))
def Tm_id(i0: Nat, i1: Nat) -> Nat: ...
def Tm_o(i0: Nat) -> Nat: ...
def Tm_b(i0: Nat) -> Nat: ...
def Tm_d(i0: Nat, i1: Nat) -> Nat: ...
def Tm_k(i0: Nat, i1: Nat) -> Nat: ...
def Tm_n() -> Nat: ...
@table(Tm_n())
def Tm_T(i: Nat) -> Real:
    B=Tm_b(i//256)
    return Tmf(Tm_k(B,0), Tm_k(B,1), (i-Tm_o(B))//Tm_d(B,1), (i-Tm_o(B))%Tm_d(B,1)) if (i-Tm_o(B))//Tm_d(B,1)<Tm_d(B,0) else 0
def Tm(g: Nat, l: Nat, i: Nat, j: Nat) -> Real:
    B=Tm_id(g, l)
    I=Tm_o(B)+(i*Tm_d(B,1)+j)
    return Tm_T(I) if i<Tm_d(B,0) and j<Tm_d(B,1) and Tm_b(I//256)==B and Tm_k(B,0)==g and Tm_k(B,1)==l else Tmf(g, l, i, j)
def dC(i0: Nat, i1: Nat, i2: Nat, i3: Nat) -> Real: ...
def nP(i0: Nat, i1: Nat) -> Nat: ...
def nO(i0: Nat, i1: Nat) -> Nat: ...
def nB(i0: Nat) -> Nat: ...
def om(i0: Nat, i1: Nat) -> Nat: ...
def oi(i0: Nat, i1: Nat) -> Nat: ...
def bar(i0: Nat, i1: Nat) -> Nat: ...
def S0af(l: Nat, a: Nat, j: Nat) -> Real:
    return sum(Sa(6,l,a,b)*dC(6,l,b,j) for b in range(nP(6,l)))
def S0a_id(i0: Nat) -> Nat: ...
def S0a_o(i0: Nat) -> Nat: ...
def S0a_b(i0: Nat) -> Nat: ...
def S0a_d(i0: Nat, i1: Nat) -> Nat: ...
def S0a_k(i0: Nat, i1: Nat) -> Nat: ...
def S0a_n() -> Nat: ...
@table(S0a_n())
def S0a_T(i: Nat) -> Real:
    B=S0a_b(i//256)
    return S0af(S0a_k(B,0), (i-S0a_o(B))//S0a_d(B,1), (i-S0a_o(B))%S0a_d(B,1)) if (i-S0a_o(B))//S0a_d(B,1)<S0a_d(B,0) else 0
def S0a(l: Nat, a: Nat, j: Nat) -> Real:
    B=S0a_id(l)
    I=S0a_o(B)+(a*S0a_d(B,1)+j)
    return S0a_T(I) if a<S0a_d(B,0) and j<S0a_d(B,1) and S0a_b(I//256)==B and S0a_k(B,0)==l else S0af(l, a, j)
def S0f(l: Nat, i: Nat, j: Nat) -> Real:
    return sum(dC(6,l,a,i)*S0a(l,a,j) for a in range(nP(6,l)))
def S0_id(i0: Nat) -> Nat: ...
def S0_o(i0: Nat) -> Nat: ...
def S0_b(i0: Nat) -> Nat: ...
def S0_d(i0: Nat, i1: Nat) -> Nat: ...
def S0_k(i0: Nat, i1: Nat) -> Nat: ...
def S0_n() -> Nat: ...
@table(S0_n())
def S0_T(i: Nat) -> Real:
    B=S0_b(i//256)
    return S0f(S0_k(B,0), (i-S0_o(B))//S0_d(B,1), (i-S0_o(B))%S0_d(B,1)) if (i-S0_o(B))//S0_d(B,1)<S0_d(B,0) else 0
def S0(l: Nat, i: Nat, j: Nat) -> Real:
    B=S0_id(l)
    I=S0_o(B)+(i*S0_d(B,1)+j)
    return S0_T(I) if i<S0_d(B,0) and j<S0_d(B,1) and S0_b(I//256)==B and S0_k(B,0)==l else S0f(l, i, j)
@table(5,40,40)
def GU(l: Nat, j: Nat, a: Nat) -> Real:
    return (1 if a==j else 0)-sum(sum(S0(l,j,b)*GU(l,i,b) for b in range(nO(6,l)))/sum(GU(l,i,b)*S0(l,b,c)*GU(l,i,c) for b in range(nO(6,l)) for c in range(nO(6,l)))*GU(l,i,a) for i in range(j)) if j<nO(6,l) else 0
@table(5,40)
def GN(l: Nat, i: Nat) -> Real:
    return sum(GU(l,i,b)*S0(l,b,c)*GU(l,i,c) for b in range(nO(6,l)) for c in range(nO(6,l)))
assert all(0<GN(l,i) for l in range(5) for i in range(nO(6,l)))
@table(7,5,70,50)
def Co(g: Nat, l: Nat, a: Nat, i: Nat) -> Real:
    return (sum(dC(6,l,a,b)*GU(l,i,b) for b in range(nO(6,l)))/sqrt(GN(l,i)) if i<nO(6,l) else 0) if g==6 else dC(g,l,a,i)
@table(7,180)
def ol(g: Nat, p: Nat) -> Nat:
    return ab(om(g,p))
assert all(om(g,p)<17 and ol(g,p)<5 and oi(g,p)<nO(g,ol(g,p)) and bar(g,p)<nB(g) and bar(g,bar(g,p))==p and om(g,bar(g,p))+om(g,p)==16 and oi(g,bar(g,p))==oi(g,p) and all(om(g,p)!=om(g,q) or oi(g,p)!=oi(g,q) or p==q for q in range(nB(g))) for g in range(7) for p in range(nB(g)))
def Sof(g: Nat, p: Nat, q: Nat) -> Real:
    return sum(Co(g,ol(g,p),a,oi(g,p))*Sa(g,ol(g,p),a,b)*Co(g,ol(g,p),b,oi(g,q)) for a in range(nP(g,ol(g,p))) for b in range(nP(g,ol(g,p)))) if om(g,p)==om(g,q) else 0
def So_id(i0: Nat) -> Nat: ...
def So_o(i0: Nat) -> Nat: ...
def So_b(i0: Nat) -> Nat: ...
def So_d(i0: Nat, i1: Nat) -> Nat: ...
def So_k(i0: Nat, i1: Nat) -> Nat: ...
def So_n() -> Nat: ...
@table(So_n())
def So_T(i: Nat) -> Real:
    B=So_b(i//256)
    return Sof(So_k(B,0), (i-So_o(B))//So_d(B,1), (i-So_o(B))%So_d(B,1)) if (i-So_o(B))//So_d(B,1)<So_d(B,0) else 0
def So(g: Nat, p: Nat, q: Nat) -> Real:
    B=So_id(g)
    I=So_o(B)+(p*So_d(B,1)+q)
    return So_T(I) if p<So_d(B,0) and q<So_d(B,1) and So_b(I//256)==B and So_k(B,0)==g else Sof(g, p, q)
def Hof(g: Nat, p: Nat, q: Nat) -> Real:
    return sum(Co(g,ol(g,p),a,oi(g,p))*Ha(g,ol(g,p),a,b)*Co(g,ol(g,p),b,oi(g,q)) for a in range(nP(g,ol(g,p))) for b in range(nP(g,ol(g,p)))) if om(g,p)==om(g,q) else 0
def Ho_id(i0: Nat) -> Nat: ...
def Ho_o(i0: Nat) -> Nat: ...
def Ho_b(i0: Nat) -> Nat: ...
def Ho_d(i0: Nat, i1: Nat) -> Nat: ...
def Ho_k(i0: Nat, i1: Nat) -> Nat: ...
def Ho_n() -> Nat: ...
@table(Ho_n())
def Ho_T(i: Nat) -> Real:
    B=Ho_b(i//256)
    return Hof(Ho_k(B,0), (i-Ho_o(B))//Ho_d(B,1), (i-Ho_o(B))%Ho_d(B,1)) if (i-Ho_o(B))//Ho_d(B,1)<Ho_d(B,0) else 0
def Ho(g: Nat, p: Nat, q: Nat) -> Real:
    B=Ho_id(g)
    I=Ho_o(B)+(p*Ho_d(B,1)+q)
    return Ho_T(I) if p<Ho_d(B,0) and q<Ho_d(B,1) and Ho_b(I//256)==B and Ho_k(B,0)==g else Hof(g, p, q)
def Pcf(g: Nat, l: Nat, m: Nat, a: Nat, b: Nat) -> Real:
    return zCc(Ae(g,l,a),Ae(g,m,b),dAz(g,l,a),dAz(g,m,b))
def Pc_id(i0: Nat, i1: Nat, i2: Nat) -> Nat: ...
def Pc_o(i0: Nat) -> Nat: ...
def Pc_b(i0: Nat) -> Nat: ...
def Pc_d(i0: Nat, i1: Nat) -> Nat: ...
def Pc_k(i0: Nat, i1: Nat) -> Nat: ...
def Pc_n() -> Nat: ...
@table(Pc_n())
def Pc_T(i: Nat) -> Real:
    B=Pc_b(i//256)
    return Pcf(Pc_k(B,0), Pc_k(B,1), Pc_k(B,2), (i-Pc_o(B))//Pc_d(B,1), (i-Pc_o(B))%Pc_d(B,1)) if (i-Pc_o(B))//Pc_d(B,1)<Pc_d(B,0) else 0
def Pc(g: Nat, l: Nat, m: Nat, a: Nat, b: Nat) -> Real:
    B=Pc_id(g, l, m)
    I=Pc_o(B)+(a*Pc_d(B,1)+b)
    return Pc_T(I) if a<Pc_d(B,0) and b<Pc_d(B,1) and Pc_b(I//256)==B and Pc_k(B,0)==g and Pc_k(B,1)==l and Pc_k(B,2)==m else Pcf(g, l, m, a, b)
def Pkf(g: Nat, l: Nat, m: Nat, a: Nat, b: Nat) -> Real:
    return zEk(Ae(g,l,a),Ae(g,m,b),(dAz(g,l,a)-dAz(g,m,b))**2)
def Pk_id(i0: Nat, i1: Nat, i2: Nat) -> Nat: ...
def Pk_o(i0: Nat) -> Nat: ...
def Pk_b(i0: Nat) -> Nat: ...
def Pk_d(i0: Nat, i1: Nat) -> Nat: ...
def Pk_k(i0: Nat, i1: Nat) -> Nat: ...
def Pk_n() -> Nat: ...
@table(Pk_n())
def Pk_T(i: Nat) -> Real:
    B=Pk_b(i//256)
    return Pkf(Pk_k(B,0), Pk_k(B,1), Pk_k(B,2), (i-Pk_o(B))//Pk_d(B,1), (i-Pk_o(B))%Pk_d(B,1)) if (i-Pk_o(B))//Pk_d(B,1)<Pk_d(B,0) else 0
def Pk(g: Nat, l: Nat, m: Nat, a: Nat, b: Nat) -> Real:
    B=Pk_id(g, l, m)
    I=Pk_o(B)+(a*Pk_d(B,1)+b)
    return Pk_T(I) if a<Pk_d(B,0) and b<Pk_d(B,1) and Pk_b(I//256)==B and Pk_k(B,0)==g and Pk_k(B,1)==l and Pk_k(B,2)==m else Pkf(g, l, m, a, b)
@table(2,40,9,5,9,5)
def wc(c: Nat, i: Nat, A: Nat, C: Nat, D: Nat, k: Nat) -> Real:
    return dRc(c,i)*pi**3*choose(C,k)*choose(D,k)*factorial(k)*Rt(c,i)**(C-k+(D-k))*factorial(A+(C-k))
def et(c: Nat, i: Nat, A: Nat, C: Nat, D: Nat, q: Real, pq: Real, s: Real, x: Real) -> Real:
    w=1/(pq+Rt(c,i)*s)
    v=w*sqrt(w)*exp(x*Rt(c,i)*w)*(wc(c,i,A,0,D,0)*w**A if C==0 else sum(wc(c,i,A,C,D,k)*w**(A+(C-k)) for k in range(C+1)))
    return v if A==D else v*(q+Rt(c,i))**(A-D) if D<A else v/(q+Rt(c,i))**(D-A)
def Ep(g: Nat, M: Nat, k: Nat, l: Nat, m: Nat, n: Nat, a: Nat, b: Nat, c: Nat, d: Nat) -> Real:
    p=Ae(g,k,a)+Ae(g,l,b)
    q=Ae(g,m,c)+Ae(g,n,d)
    pq=p*q
    s=p+q
    x=-pq*(Pc(g,k,l,a,b)-Pc(g,m,n,c,d))**2
    return Pk(g,k,l,a,b)*Pk(g,m,n,c,d)*sum(et(g//6,i,M+(k+l-M)//2,(m+n-M)//2,M+(m+n-M)//2,q,pq,s,x) for i in range(nR(g//6)))
def X0f(g: Nat, M: Nat, k: Nat, l: Nat, m: Nat, n: Nat, a: Nat, b: Nat, c: Nat, d: Nat) -> Real:
    return 0 if k*99+a<l*99+b or m*99+c<n*99+d or ((k*9+l)*99+a)*99+b<((m*9+n)*99+c)*99+d else Ep(g,M,k,l,m,n,a,b,c,d)
def X0_id(i0: Nat, i1: Nat, i2: Nat, i3: Nat, i4: Nat, i5: Nat) -> Nat: ...
def X0_o(i0: Nat) -> Nat: ...
def X0_b(i0: Nat) -> Nat: ...
def X0_d(i0: Nat, i1: Nat) -> Nat: ...
def X0_k(i0: Nat, i1: Nat) -> Nat: ...
def X0_n() -> Nat: ...
@table(X0_n())
def X0_T(i: Nat) -> Real:
    B=X0_b(i//256)
    return X0f(X0_k(B,0), X0_k(B,1), X0_k(B,2), X0_k(B,3), X0_k(B,4), X0_k(B,5), (i-X0_o(B))//X0_d(B,3)//X0_d(B,2)//X0_d(B,1), (i-X0_o(B))//X0_d(B,3)//X0_d(B,2)%X0_d(B,1), (i-X0_o(B))//X0_d(B,3)%X0_d(B,2), (i-X0_o(B))%X0_d(B,3)) if (i-X0_o(B))//X0_d(B,3)//X0_d(B,2)//X0_d(B,1)<X0_d(B,0) else 0
def X0(g: Nat, M: Nat, k: Nat, l: Nat, m: Nat, n: Nat, a: Nat, b: Nat, c: Nat, d: Nat) -> Real:
    B=X0_id(g, M, k, l, m, n)
    I=X0_o(B)+(((a*X0_d(B,1)+b)*X0_d(B,2)+c)*X0_d(B,3)+d)
    return X0_T(I) if a<X0_d(B,0) and b<X0_d(B,1) and c<X0_d(B,2) and d<X0_d(B,3) and X0_b(I//256)==B and X0_k(B,0)==g and X0_k(B,1)==M and X0_k(B,2)==k and X0_k(B,3)==l and X0_k(B,4)==m and X0_k(B,5)==n else X0f(g, M, k, l, m, n, a, b, c, d)
def Xs1(g: Nat, M: Nat, k: Nat, l: Nat, m: Nat, n: Nat, a: Nat, b: Nat, c: Nat, d: Nat) -> Real:
    return X0(g,M,m,n,k,l,c,d,a,b) if ((k*9+l)*99+a)*99+b<((m*9+n)*99+c)*99+d else X0(g,M,k,l,m,n,a,b,c,d)
def Xs2(g: Nat, M: Nat, k: Nat, l: Nat, m: Nat, n: Nat, a: Nat, b: Nat, c: Nat, d: Nat) -> Real:
    return Xs1(g,M,k,l,n,m,a,b,d,c) if m*99+c<n*99+d else Xs1(g,M,k,l,m,n,a,b,c,d)
def Xs(g: Nat, M: Nat, k: Nat, l: Nat, m: Nat, n: Nat, a: Nat, b: Nat, c: Nat, d: Nat) -> Real:
    return Xs2(g,M,l,k,m,n,b,a,c,d) if k*99+a<l*99+b else Xs2(g,M,k,l,m,n,a,b,c,d)
def X1f(g: Nat, M: Nat, k: Nat, l: Nat, m: Nat, n: Nat, a: Nat, b: Nat, d: Nat, c: Nat) -> Real:
    return 0 if k*99+a<l*99+b else sum(Co(g,n,e,d)*Xs(g,M,k,l,m,n,a,b,c,e) for e in range(nP(g,n)))
def X1_id(i0: Nat, i1: Nat, i2: Nat, i3: Nat, i4: Nat, i5: Nat) -> Nat: ...
def X1_o(i0: Nat) -> Nat: ...
def X1_b(i0: Nat) -> Nat: ...
def X1_d(i0: Nat, i1: Nat) -> Nat: ...
def X1_k(i0: Nat, i1: Nat) -> Nat: ...
def X1_n() -> Nat: ...
@table(X1_n())
def X1_T(i: Nat) -> Real:
    B=X1_b(i//256)
    return X1f(X1_k(B,0), X1_k(B,1), X1_k(B,2), X1_k(B,3), X1_k(B,4), X1_k(B,5), (i-X1_o(B))//X1_d(B,3)//X1_d(B,2)//X1_d(B,1), (i-X1_o(B))//X1_d(B,3)//X1_d(B,2)%X1_d(B,1), (i-X1_o(B))//X1_d(B,3)%X1_d(B,2), (i-X1_o(B))%X1_d(B,3)) if (i-X1_o(B))//X1_d(B,3)//X1_d(B,2)//X1_d(B,1)<X1_d(B,0) else 0
def X1(g: Nat, M: Nat, k: Nat, l: Nat, m: Nat, n: Nat, a: Nat, b: Nat, d: Nat, c: Nat) -> Real:
    B=X1_id(g, M, k, l, m, n)
    I=X1_o(B)+(((a*X1_d(B,1)+b)*X1_d(B,2)+d)*X1_d(B,3)+c)
    return X1_T(I) if a<X1_d(B,0) and b<X1_d(B,1) and d<X1_d(B,2) and c<X1_d(B,3) and X1_b(I//256)==B and X1_k(B,0)==g and X1_k(B,1)==M and X1_k(B,2)==k and X1_k(B,3)==l and X1_k(B,4)==m and X1_k(B,5)==n else X1f(g, M, k, l, m, n, a, b, d, c)
def X2f(g: Nat, M: Nat, k: Nat, l: Nat, m: Nat, n: Nat, c: Nat, d: Nat, a: Nat, b: Nat) -> Real:
    return 0 if k*99+a<l*99+b or m*99+c<n*99+d else sum(Co(g,m,e,c)*X1(g,M,k,l,m,n,a,b,d,e) for e in range(nP(g,m)))
def X2_id(i0: Nat, i1: Nat, i2: Nat, i3: Nat, i4: Nat, i5: Nat) -> Nat: ...
def X2_o(i0: Nat) -> Nat: ...
def X2_b(i0: Nat) -> Nat: ...
def X2_d(i0: Nat, i1: Nat) -> Nat: ...
def X2_k(i0: Nat, i1: Nat) -> Nat: ...
def X2_n() -> Nat: ...
@table(X2_n())
def X2_T(i: Nat) -> Real:
    B=X2_b(i//256)
    return X2f(X2_k(B,0), X2_k(B,1), X2_k(B,2), X2_k(B,3), X2_k(B,4), X2_k(B,5), (i-X2_o(B))//X2_d(B,3)//X2_d(B,2)//X2_d(B,1), (i-X2_o(B))//X2_d(B,3)//X2_d(B,2)%X2_d(B,1), (i-X2_o(B))//X2_d(B,3)%X2_d(B,2), (i-X2_o(B))%X2_d(B,3)) if (i-X2_o(B))//X2_d(B,3)//X2_d(B,2)//X2_d(B,1)<X2_d(B,0) else 0
def X2(g: Nat, M: Nat, k: Nat, l: Nat, m: Nat, n: Nat, c: Nat, d: Nat, a: Nat, b: Nat) -> Real:
    B=X2_id(g, M, k, l, m, n)
    I=X2_o(B)+(((c*X2_d(B,1)+d)*X2_d(B,2)+a)*X2_d(B,3)+b)
    return X2_T(I) if c<X2_d(B,0) and d<X2_d(B,1) and a<X2_d(B,2) and b<X2_d(B,3) and X2_b(I//256)==B and X2_k(B,0)==g and X2_k(B,1)==M and X2_k(B,2)==k and X2_k(B,3)==l and X2_k(B,4)==m and X2_k(B,5)==n else X2f(g, M, k, l, m, n, c, d, a, b)
def X3f(g: Nat, M: Nat, k: Nat, l: Nat, m: Nat, n: Nat, c: Nat, d: Nat, b: Nat, a: Nat) -> Real:
    return 0 if m*99+c<n*99+d else sum(Co(g,l,e,b)*(X2(g,M,l,k,m,n,c,d,e,a) if k*99+a<l*99+e else X2(g,M,k,l,m,n,c,d,a,e)) for e in range(nP(g,l)))
def X3_id(i0: Nat, i1: Nat, i2: Nat, i3: Nat, i4: Nat, i5: Nat) -> Nat: ...
def X3_o(i0: Nat) -> Nat: ...
def X3_b(i0: Nat) -> Nat: ...
def X3_d(i0: Nat, i1: Nat) -> Nat: ...
def X3_k(i0: Nat, i1: Nat) -> Nat: ...
def X3_n() -> Nat: ...
@table(X3_n())
def X3_T(i: Nat) -> Real:
    B=X3_b(i//256)
    return X3f(X3_k(B,0), X3_k(B,1), X3_k(B,2), X3_k(B,3), X3_k(B,4), X3_k(B,5), (i-X3_o(B))//X3_d(B,3)//X3_d(B,2)//X3_d(B,1), (i-X3_o(B))//X3_d(B,3)//X3_d(B,2)%X3_d(B,1), (i-X3_o(B))//X3_d(B,3)%X3_d(B,2), (i-X3_o(B))%X3_d(B,3)) if (i-X3_o(B))//X3_d(B,3)//X3_d(B,2)//X3_d(B,1)<X3_d(B,0) else 0
def X3(g: Nat, M: Nat, k: Nat, l: Nat, m: Nat, n: Nat, c: Nat, d: Nat, b: Nat, a: Nat) -> Real:
    B=X3_id(g, M, k, l, m, n)
    I=X3_o(B)+(((c*X3_d(B,1)+d)*X3_d(B,2)+b)*X3_d(B,3)+a)
    return X3_T(I) if c<X3_d(B,0) and d<X3_d(B,1) and b<X3_d(B,2) and a<X3_d(B,3) and X3_b(I//256)==B and X3_k(B,0)==g and X3_k(B,1)==M and X3_k(B,2)==k and X3_k(B,3)==l and X3_k(B,4)==m and X3_k(B,5)==n else X3f(g, M, k, l, m, n, c, d, b, a)
def X4f(g: Nat, M: Nat, k: Nat, l: Nat, m: Nat, n: Nat, a: Nat, b: Nat, c: Nat, d: Nat) -> Real:
    return 0 if k*99+a<l*99+b or m*99+c<n*99+d or ((k*9+l)*99+a)*99+b<((m*9+n)*99+c)*99+d else sum(Co(g,k,e,a)*X3(g,M,k,l,m,n,c,d,b,e) for e in range(nP(g,k)))
def X4_id(i0: Nat, i1: Nat, i2: Nat, i3: Nat, i4: Nat, i5: Nat) -> Nat: ...
def X4_o(i0: Nat) -> Nat: ...
def X4_b(i0: Nat) -> Nat: ...
def X4_d(i0: Nat, i1: Nat) -> Nat: ...
def X4_k(i0: Nat, i1: Nat) -> Nat: ...
def X4_n() -> Nat: ...
@table(X4_n())
def X4_T(i: Nat) -> Real:
    B=X4_b(i//256)
    return X4f(X4_k(B,0), X4_k(B,1), X4_k(B,2), X4_k(B,3), X4_k(B,4), X4_k(B,5), (i-X4_o(B))//X4_d(B,3)//X4_d(B,2)//X4_d(B,1), (i-X4_o(B))//X4_d(B,3)//X4_d(B,2)%X4_d(B,1), (i-X4_o(B))//X4_d(B,3)%X4_d(B,2), (i-X4_o(B))%X4_d(B,3)) if (i-X4_o(B))//X4_d(B,3)//X4_d(B,2)//X4_d(B,1)<X4_d(B,0) else 0
def X4(g: Nat, M: Nat, k: Nat, l: Nat, m: Nat, n: Nat, a: Nat, b: Nat, c: Nat, d: Nat) -> Real:
    B=X4_id(g, M, k, l, m, n)
    I=X4_o(B)+(((a*X4_d(B,1)+b)*X4_d(B,2)+c)*X4_d(B,3)+d)
    return X4_T(I) if a<X4_d(B,0) and b<X4_d(B,1) and c<X4_d(B,2) and d<X4_d(B,3) and X4_b(I//256)==B and X4_k(B,0)==g and X4_k(B,1)==M and X4_k(B,2)==k and X4_k(B,3)==l and X4_k(B,4)==m and X4_k(B,5)==n else X4f(g, M, k, l, m, n, a, b, c, d)
def Xt1(g: Nat, M: Nat, k: Nat, l: Nat, m: Nat, n: Nat, a: Nat, b: Nat, c: Nat, d: Nat) -> Real:
    return X4(g,M,m,n,k,l,c,d,a,b) if ((k*9+l)*99+a)*99+b<((m*9+n)*99+c)*99+d else X4(g,M,k,l,m,n,a,b,c,d)
def Xt2(g: Nat, M: Nat, k: Nat, l: Nat, m: Nat, n: Nat, a: Nat, b: Nat, c: Nat, d: Nat) -> Real:
    return Xt1(g,M,k,l,n,m,a,b,d,c) if m*99+c<n*99+d else Xt1(g,M,k,l,m,n,a,b,c,d)
def Xt(g: Nat, M: Nat, k: Nat, l: Nat, m: Nat, n: Nat, a: Nat, b: Nat, c: Nat, d: Nat) -> Real:
    return Xt2(g,M,l,k,m,n,b,a,c,d) if k*99+a<l*99+b else Xt2(g,M,k,l,m,n,a,b,c,d)
def Ri(g: Nat, p: Nat, q: Nat, r: Nat, s: Nat) -> Real:
    return Xt(g,(om(g,p)-om(g,r))+(om(g,r)-om(g,p)),ol(g,p),ol(g,r),ol(g,q),ol(g,s),oi(g,p),oi(g,r),oi(g,q),oi(g,s)) if om(g,p)+om(g,q)==om(g,r)+om(g,s) else 0
def dU0(i0: Nat) -> Nat: ...
def dU1(i0: Nat) -> Nat: ...
def dU2(i0: Nat) -> Nat: ...
def dUo(i0: Nat, i1: Nat, i2: Nat, i3: Nat) -> Nat: ...
def nLr(i0: Nat, i1: Nat, i2: Nat) -> Nat: ...
def gid(i0: Nat, i1: Nat, i2: Nat, i3: Nat) -> Nat: ...
def dLs(i0: Nat, i1: Nat, i2: Nat, i3: Nat) -> Real: ...
def Lz(i: Nat) -> Nat:
    u=dU0(i)+256*dU1(i)+65536*dU2(i)
    return 16777216+u//2 if u%2==0 else 16777216-(u+1)//2
def Luf(g: Nat, s: Nat, M: Nat, i: Nat, k: Nat) -> Nat:
    return Lz(dUo(g,s,M,i)+k) if dUo(g,s,M,i)+k<dUo(g,s,M,i+1) else 16777216
def Lu_id(i0: Nat, i1: Nat, i2: Nat) -> Nat: ...
def Lu_o(i0: Nat) -> Nat: ...
def Lu_b(i0: Nat) -> Nat: ...
def Lu_d(i0: Nat, i1: Nat) -> Nat: ...
def Lu_k(i0: Nat, i1: Nat) -> Nat: ...
def Lu_n() -> Nat: ...
@table(Lu_n())
def Lu_T(i: Nat) -> Nat:
    B=Lu_b(i//256)
    return Luf(Lu_k(B,0), Lu_k(B,1), Lu_k(B,2), (i-Lu_o(B))//Lu_d(B,1), (i-Lu_o(B))%Lu_d(B,1)) if (i-Lu_o(B))//Lu_d(B,1)<Lu_d(B,0) else 0
def Lu(g: Nat, s: Nat, M: Nat, i: Nat, k: Nat) -> Nat:
    B=Lu_id(g, s, M)
    I=Lu_o(B)+(i*Lu_d(B,1)+k)
    return Lu_T(I) if i<Lu_d(B,0) and k<Lu_d(B,1) and Lu_b(I//256)==B and Lu_k(B,0)==g and Lu_k(B,1)==s and Lu_k(B,2)==M else Luf(g, s, M, i, k)
def Ltf(g: Nat, s: Nat, M: Nat, i: Nat) -> Nat:
    return sum(Lu(g,s,M,i,k) for k in range(nLr(g,s,M)))
def Lt_id(i0: Nat, i1: Nat, i2: Nat) -> Nat: ...
def Lt_o(i0: Nat) -> Nat: ...
def Lt_b(i0: Nat) -> Nat: ...
def Lt_d(i0: Nat, i1: Nat) -> Nat: ...
def Lt_k(i0: Nat, i1: Nat) -> Nat: ...
def Lt_n() -> Nat: ...
@table(Lt_n())
def Lt_T(i: Nat) -> Nat:
    B=Lt_b(i//256)
    return Ltf(Lt_k(B,0), Lt_k(B,1), Lt_k(B,2), (i-Lt_o(B))) if (i-Lt_o(B))<Lt_d(B,0) else 0
def Lt(g: Nat, s: Nat, M: Nat, i: Nat) -> Nat:
    B=Lt_id(g, s, M)
    I=Lt_o(B)+i
    return Lt_T(I) if i<Lt_d(B,0) and Lt_b(I//256)==B and Lt_k(B,0)==g and Lt_k(B,1)==s and Lt_k(B,2)==M else Ltf(g, s, M, i)
def Lnf(g: Nat, s: Nat, M: Nat, i: Nat, j: Nat) -> Nat:
    return 0 if i<j else sum(Lu(g,s,M,i,k)*Lu(g,s,M,j,k) for k in range(nLr(g,s,M)))
def Ln_id(i0: Nat, i1: Nat, i2: Nat) -> Nat: ...
def Ln_o(i0: Nat) -> Nat: ...
def Ln_b(i0: Nat) -> Nat: ...
def Ln_d(i0: Nat, i1: Nat) -> Nat: ...
def Ln_k(i0: Nat, i1: Nat) -> Nat: ...
def Ln_n() -> Nat: ...
@table(Ln_n())
def Ln_T(i: Nat) -> Nat:
    B=Ln_b(i//256)
    return Lnf(Ln_k(B,0), Ln_k(B,1), Ln_k(B,2), (i-Ln_o(B))//Ln_d(B,1), (i-Ln_o(B))%Ln_d(B,1)) if (i-Ln_o(B))//Ln_d(B,1)<Ln_d(B,0) else 0
def Ln(g: Nat, s: Nat, M: Nat, i: Nat, j: Nat) -> Nat:
    B=Ln_id(g, s, M)
    I=Ln_o(B)+(i*Ln_d(B,1)+j)
    return Ln_T(I) if i<Ln_d(B,0) and j<Ln_d(B,1) and Ln_b(I//256)==B and Ln_k(B,0)==g and Ln_k(B,1)==s and Ln_k(B,2)==M else Lnf(g, s, M, i, j)
def Lg(g: Nat, s: Nat, M: Nat, i: Nat, j: Nat) -> Real:
    return dLs(g,s,M,i)*dLs(g,s,M,j)*(real((Ln(g,s,M,j,i) if i<j else Ln(g,s,M,i,j))+nLr(g,s,M)*281474976710656)-real(16777216*(Lt(g,s,M,i)+Lt(g,s,M,j))))
def gM(g: Nat, p: Nat, q: Nat) -> Nat:
    return (om(g,p)-om(g,q))
def Gm(g: Nat, t: Nat, p: Nat, q: Nat, r: Nat, s: Nat) -> Real:
    return Lg(g,t,gM(g,p,q),gid(g,t,p,q),gid(g,t,r,s)) if gid(g,t,p,q)!=0 and gid(g,t,r,s)!=0 and gM(g,p,q)==gM(g,r,s) else 0
assert all(gid(g,t,p,q)==0 or om(g,q)<=om(g,p) for g in range(6) for t in range(2) for p in range(nB(g)) for q in range(nB(g)))
def Y0f(g: Nat, q: Nat, s: Nat) -> Real:
    return sum((Gm(g,0,p,q,r,s)+3/2*Gm(g,1,p,q,r,s))*So(g,p,r) if om(g,p)==om(g,r) else 0 for p in range(nB(g)) for r in range(nB(g)))-2*(Lg(g,0,0,gid(g,0,q,s),0) if gid(g,0,q,s)!=0 and gM(g,q,s)==0 else 0) if om(g,q)==om(g,s) else 0
def Y0_id(i0: Nat) -> Nat: ...
def Y0_o(i0: Nat) -> Nat: ...
def Y0_b(i0: Nat) -> Nat: ...
def Y0_d(i0: Nat, i1: Nat) -> Nat: ...
def Y0_k(i0: Nat, i1: Nat) -> Nat: ...
def Y0_n() -> Nat: ...
@table(Y0_n())
def Y0_T(i: Nat) -> Real:
    B=Y0_b(i//256)
    return Y0f(Y0_k(B,0), (i-Y0_o(B))//Y0_d(B,1), (i-Y0_o(B))%Y0_d(B,1)) if (i-Y0_o(B))//Y0_d(B,1)<Y0_d(B,0) else 0
def Y0(g: Nat, q: Nat, s: Nat) -> Real:
    B=Y0_id(g)
    I=Y0_o(B)+(q*Y0_d(B,1)+s)
    return Y0_T(I) if q<Y0_d(B,0) and s<Y0_d(B,1) and Y0_b(I//256)==B and Y0_k(B,0)==g else Y0f(g, q, s)
def Ys(g: Nat, p: Nat, q: Nat) -> Real:
    return (Y0(g,p,q)+Y0(g,bar(g,p),bar(g,q)))/2
def Cmf(g: Nat, m: Nat, p: Nat, a: Nat) -> Real:
    return Co(g,ab(m),a,oi(g,p)) if om(g,p)==m and a<nP(g,ab(m)) else 0
def Cm_id(i0: Nat, i1: Nat) -> Nat: ...
def Cm_o(i0: Nat) -> Nat: ...
def Cm_b(i0: Nat) -> Nat: ...
def Cm_d(i0: Nat, i1: Nat) -> Nat: ...
def Cm_k(i0: Nat, i1: Nat) -> Nat: ...
def Cm_n() -> Nat: ...
@table(Cm_n())
def Cm_T(i: Nat) -> Real:
    B=Cm_b(i//256)
    return Cmf(Cm_k(B,0), Cm_k(B,1), (i-Cm_o(B))//Cm_d(B,1), (i-Cm_o(B))%Cm_d(B,1)) if (i-Cm_o(B))//Cm_d(B,1)<Cm_d(B,0) else 0
def Cm(g: Nat, m: Nat, p: Nat, a: Nat) -> Real:
    B=Cm_id(g, m)
    I=Cm_o(B)+(p*Cm_d(B,1)+a)
    return Cm_T(I) if p<Cm_d(B,0) and a<Cm_d(B,1) and Cm_b(I//256)==B and Cm_k(B,0)==g and Cm_k(B,1)==m else Cmf(g, m, p, a)
def YCf(g: Nat, m: Nat, p: Nat, b: Nat) -> Real:
    return sum(Ys(g,p,q)*Cm(g,m,q,b) for q in range(nB(g)))
def YC_id(i0: Nat, i1: Nat) -> Nat: ...
def YC_o(i0: Nat) -> Nat: ...
def YC_b(i0: Nat) -> Nat: ...
def YC_d(i0: Nat, i1: Nat) -> Nat: ...
def YC_k(i0: Nat, i1: Nat) -> Nat: ...
def YC_n() -> Nat: ...
@table(YC_n())
def YC_T(i: Nat) -> Real:
    B=YC_b(i//256)
    return YCf(YC_k(B,0), YC_k(B,1), (i-YC_o(B))//YC_d(B,1), (i-YC_o(B))%YC_d(B,1)) if (i-YC_o(B))//YC_d(B,1)<YC_d(B,0) else 0
def YC(g: Nat, m: Nat, p: Nat, b: Nat) -> Real:
    B=YC_id(g, m)
    I=YC_o(B)+(p*YC_d(B,1)+b)
    return YC_T(I) if p<YC_d(B,0) and b<YC_d(B,1) and YC_b(I//256)==B and YC_k(B,0)==g and YC_k(B,1)==m else YCf(g, m, p, b)
assert all(nP(g,ab(m))<=nF(g,ab(m)) and psd(nF(g,ab(m)),lambda a,b: Tm(g,ab(m),a,b)-sum(Cm(g,m,p,a)*YC(g,m,p,b) for p in range(nB(g)))) for g in range(6) for m in range(17))
def Z0(g: Nat, a: Nat, b: Nat, c: Nat, d: Nat) -> Real:
    return Gm(g,0,c,a,b,d)-Gm(g,1,c,a,b,d)/2-Gm(g,1,d,a,b,c)
def Z1(g: Nat, a: Nat, b: Nat, c: Nat, d: Nat) -> Real:
    return Z0(g,a,b,c,d)+Z0(g,b,a,d,c)
def Zz(g: Nat, a: Nat, b: Nat, c: Nat, d: Nat) -> Real:
    return (Z1(g,a,b,c,d)+Z1(g,bar(g,a),bar(g,b),bar(g,c),bar(g,d)))/2
def nD(i0: Nat, i1: Nat) -> Nat: ...
def nDk(i0: Nat, i1: Nat) -> Nat: ...
def dP(i0: Nat, i1: Nat, i2: Nat) -> Nat: ...
def dQ(i0: Nat, i1: Nat, i2: Nat) -> Nat: ...
def dLen(i0: Nat, i1: Nat, i2: Nat) -> Nat: ...
def pw(g: Nat, M: Nat, i: Nat) -> Nat:
    return 1 if dP(g,M,i)==dQ(g,M,i) else 2
assert all(nDk(g,M)<=nD(g,M) and all(dP(g,M,i)<nB(g) and dQ(g,M,i)<nB(g) and om(g,dP(g,M,i))+om(g,dQ(g,M,i))==16+M and dLen(g,M,i)<=nD(g,M) for i in range(nD(g,M))) and all(sum(pw(g,M,i)*((1 if dP(g,M,i)==p and dQ(g,M,i)==q else 0)+(1 if dQ(g,M,i)==p and dP(g,M,i)==q else 0)) for i in range(nD(g,M)))==(2 if om(g,p)+om(g,q)==16+M else 0) for p in range(nB(g)) for q in range(nB(g))) for g in range(6) for M in range(17))
def Rb(g: Nat, M: Nat, s: Nat, i: Nat, j: Nat) -> Real:
    return Ri(g,dP(g,M,i),dQ(g,M,i),dP(g,M,j),dQ(g,M,j))+sgn(s)*Ri(g,dP(g,M,i),dQ(g,M,i),dQ(g,M,j),dP(g,M,j))
def Zb(g: Nat, M: Nat, s: Nat, i: Nat, j: Nat) -> Real:
    return real(pw(g,M,i)*pw(g,M,j))/4*(Zz(g,dP(g,M,i),dQ(g,M,i),dP(g,M,j),dQ(g,M,j))+sgn(s)*Zz(g,dP(g,M,i),dQ(g,M,i),dQ(g,M,j),dP(g,M,j)))
def Rkf(g: Nat, M: Nat, s: Nat, j: Nat, i: Nat) -> Real:
    return Rb(g,M,s,i,j)
def Rk_id(i0: Nat, i1: Nat, i2: Nat) -> Nat: ...
def Rk_o(i0: Nat) -> Nat: ...
def Rk_b(i0: Nat) -> Nat: ...
def Rk_d(i0: Nat, i1: Nat) -> Nat: ...
def Rk_k(i0: Nat, i1: Nat) -> Nat: ...
def Rk_n() -> Nat: ...
@table(Rk_n())
def Rk_T(i: Nat) -> Real:
    B=Rk_b(i//256)
    return Rkf(Rk_k(B,0), Rk_k(B,1), Rk_k(B,2), (i-Rk_o(B))//Rk_d(B,1), (i-Rk_o(B))%Rk_d(B,1)) if (i-Rk_o(B))//Rk_d(B,1)<Rk_d(B,0) else 0
def Rk(g: Nat, M: Nat, s: Nat, j: Nat, i: Nat) -> Real:
    B=Rk_id(g, M, s)
    I=Rk_o(B)+(j*Rk_d(B,1)+i)
    return Rk_T(I) if j<Rk_d(B,0) and i<Rk_d(B,1) and Rk_b(I//256)==B and Rk_k(B,0)==g and Rk_k(B,1)==M and Rk_k(B,2)==s else Rkf(g, M, s, j, i)
def Ubf(g: Nat, M: Nat, s: Nat, i: Nat, j: Nat) -> Real:
    return 0 if j<i else Zb(g,M,s,i,j) if i==j else Zb(g,M,s,i,j)+Zb(g,M,s,j,i)
def Ub_id(i0: Nat, i1: Nat, i2: Nat) -> Nat: ...
def Ub_o(i0: Nat) -> Nat: ...
def Ub_b(i0: Nat) -> Nat: ...
def Ub_d(i0: Nat, i1: Nat) -> Nat: ...
def Ub_k(i0: Nat, i1: Nat) -> Nat: ...
def Ub_n() -> Nat: ...
@table(Ub_n())
def Ub_T(i: Nat) -> Real:
    B=Ub_b(i//256)
    return Ubf(Ub_k(B,0), Ub_k(B,1), Ub_k(B,2), (i-Ub_o(B))//Ub_d(B,1), (i-Ub_o(B))%Ub_d(B,1)) if (i-Ub_o(B))//Ub_d(B,1)<Ub_d(B,0) else 0
def Ub(g: Nat, M: Nat, s: Nat, i: Nat, j: Nat) -> Real:
    B=Ub_id(g, M, s)
    I=Ub_o(B)+(i*Ub_d(B,1)+j)
    return Ub_T(I) if i<Ub_d(B,0) and j<Ub_d(B,1) and Ub_b(I//256)==B and Ub_k(B,0)==g and Ub_k(B,1)==M and Ub_k(B,2)==s else Ubf(g, M, s, i, j)
def Ub_ok(g: Nat, M: Nat, s: Nat, a: Nat, n: Nat) -> Nat:
    B=Ub_id(g,M,s)
    return 1 if a<Ub_d(B,0) and n<=Ub_d(B,1) and Ub_k(B,0)==g and Ub_k(B,1)==M and Ub_k(B,2)==s and all(Ub_b((Ub_o(B)+(a*Ub_d(B,1)+e))//256)==B for e in range(n)) else 0
def Ub_at(g: Nat, M: Nat, s: Nat, a: Nat) -> Nat:
    return Ub_o(Ub_id(g,M,s))+a*Ub_d(Ub_id(g,M,s),1)
def Rk_ok(g: Nat, M: Nat, s: Nat, a: Nat, n: Nat) -> Nat:
    B=Rk_id(g,M,s)
    return 1 if a<Rk_d(B,0) and n<=Rk_d(B,1) and Rk_k(B,0)==g and Rk_k(B,1)==M and Rk_k(B,2)==s and all(Rk_b((Rk_o(B)+(a*Rk_d(B,1)+e))//256)==B for e in range(n)) else 0
def Rk_at(g: Nat, M: Nat, s: Nat, a: Nat) -> Nat:
    return Rk_o(Rk_id(g,M,s))+a*Rk_d(Rk_id(g,M,s),1)
def Ukf(g: Nat, M: Nat, s: Nat, i: Nat) -> Nat:
    return Ub_ok(g,M,s,i,dLen(g,M,i))
def Uk_id(i0: Nat, i1: Nat, i2: Nat) -> Nat: ...
def Uk_o(i0: Nat) -> Nat: ...
def Uk_b(i0: Nat) -> Nat: ...
def Uk_d(i0: Nat, i1: Nat) -> Nat: ...
def Uk_k(i0: Nat, i1: Nat) -> Nat: ...
def Uk_n() -> Nat: ...
@table(Uk_n())
def Uk_T(i: Nat) -> Nat:
    B=Uk_b(i//256)
    return Ukf(Uk_k(B,0), Uk_k(B,1), Uk_k(B,2), (i-Uk_o(B))) if (i-Uk_o(B))<Uk_d(B,0) else 0
def Uk(g: Nat, M: Nat, s: Nat, i: Nat) -> Nat:
    B=Uk_id(g, M, s)
    I=Uk_o(B)+i
    return Uk_T(I) if i<Uk_d(B,0) and Uk_b(I//256)==B and Uk_k(B,0)==g and Uk_k(B,1)==M and Uk_k(B,2)==s else Ukf(g, M, s, i)
def Rqf(g: Nat, M: Nat, s: Nat, l: Nat) -> Nat:
    return Rk_ok(g,M,s,l,Rk_d(Rk_id(g,M,s),1))
def Rq_id(i0: Nat, i1: Nat, i2: Nat) -> Nat: ...
def Rq_o(i0: Nat) -> Nat: ...
def Rq_b(i0: Nat) -> Nat: ...
def Rq_d(i0: Nat, i1: Nat) -> Nat: ...
def Rq_k(i0: Nat, i1: Nat) -> Nat: ...
def Rq_n() -> Nat: ...
@table(Rq_n())
def Rq_T(i: Nat) -> Nat:
    B=Rq_b(i//256)
    return Rqf(Rq_k(B,0), Rq_k(B,1), Rq_k(B,2), (i-Rq_o(B))) if (i-Rq_o(B))<Rq_d(B,0) else 0
def Rq(g: Nat, M: Nat, s: Nat, l: Nat) -> Nat:
    B=Rq_id(g, M, s)
    I=Rq_o(B)+l
    return Rq_T(I) if l<Rq_d(B,0) and Rq_b(I//256)==B and Rq_k(B,0)==g and Rq_k(B,1)==M and Rq_k(B,2)==s else Rqf(g, M, s, l)
def Ybf(g: Nat, M: Nat, s: Nat, l: Nat, i: Nat) -> Real:
    U=Ub_at(g,M,s,i)
    R=Rk_at(g,M,s,l)
    return sum(Ub_T(U+(i+j))*Rk_T(R+(i+j)) for j in range(dLen(g,M,i)-i)) if Uk(g,M,s,i)==1 and Rq(g,M,s,l)==1 and dLen(g,M,i)<=Rk_d(Rk_id(g,M,s),1) else sum(Ub(g,M,s,i,i+j)*Rk(g,M,s,l,i+j) for j in range(dLen(g,M,i)-i))
def Yb_id(i0: Nat, i1: Nat, i2: Nat) -> Nat: ...
def Yb_o(i0: Nat) -> Nat: ...
def Yb_b(i0: Nat) -> Nat: ...
def Yb_d(i0: Nat, i1: Nat) -> Nat: ...
def Yb_k(i0: Nat, i1: Nat) -> Nat: ...
def Yb_n() -> Nat: ...
@table(Yb_n())
def Yb_T(i: Nat) -> Real:
    B=Yb_b(i//256)
    return Ybf(Yb_k(B,0), Yb_k(B,1), Yb_k(B,2), (i-Yb_o(B))//Yb_d(B,1), (i-Yb_o(B))%Yb_d(B,1)) if (i-Yb_o(B))//Yb_d(B,1)<Yb_d(B,0) else 0
def Yb(g: Nat, M: Nat, s: Nat, l: Nat, i: Nat) -> Real:
    B=Yb_id(g, M, s)
    I=Yb_o(B)+(l*Yb_d(B,1)+i)
    return Yb_T(I) if l<Yb_d(B,0) and i<Yb_d(B,1) and Yb_b(I//256)==B and Yb_k(B,0)==g and Yb_k(B,1)==M and Yb_k(B,2)==s else Ybf(g, M, s, l, i)
@table(60)
def pow2(k: Nat) -> Nat:
    return 2**k
def bs(k: Nat, x: Real, n: Nat) -> Nat:
    return n if k==0 else bs(k-1,x,n if x<real(n+pow2(k-1)) else n+pow2(k-1))
def Nrf(g: Nat, M: Nat, s: Nat, a: Nat) -> Real:
    return 0.001+sum(abs(Rk(g,M,s,a,i))+abs(Yb(g,M,s,a,i)) for i in range(nDk(g,M)))
def Nr_id(i0: Nat, i1: Nat, i2: Nat) -> Nat: ...
def Nr_o(i0: Nat) -> Nat: ...
def Nr_b(i0: Nat) -> Nat: ...
def Nr_d(i0: Nat, i1: Nat) -> Nat: ...
def Nr_k(i0: Nat, i1: Nat) -> Nat: ...
def Nr_n() -> Nat: ...
@table(Nr_n())
def Nr_T(i: Nat) -> Real:
    B=Nr_b(i//256)
    return Nrf(Nr_k(B,0), Nr_k(B,1), Nr_k(B,2), (i-Nr_o(B))) if (i-Nr_o(B))<Nr_d(B,0) else 0
def Nr(g: Nat, M: Nat, s: Nat, a: Nat) -> Real:
    B=Nr_id(g, M, s)
    I=Nr_o(B)+a
    return Nr_T(I) if a<Nr_d(B,0) and Nr_b(I//256)==B and Nr_k(B,0)==g and Nr_k(B,1)==M and Nr_k(B,2)==s else Nrf(g, M, s, a)
def Qxf(g: Nat, M: Nat, s: Nat, a: Nat, i: Nat) -> Nat:
    return bs(52,(Rk(g,M,s,a,i)/Nr(g,M,s,a)+1)*2251799813685248+0.3137,0)
def Qx_id(i0: Nat, i1: Nat, i2: Nat) -> Nat: ...
def Qx_o(i0: Nat) -> Nat: ...
def Qx_b(i0: Nat) -> Nat: ...
def Qx_d(i0: Nat, i1: Nat) -> Nat: ...
def Qx_k(i0: Nat, i1: Nat) -> Nat: ...
def Qx_n() -> Nat: ...
@table(Qx_n())
def Qx_T(i: Nat) -> Nat:
    B=Qx_b(i//256)
    return Qxf(Qx_k(B,0), Qx_k(B,1), Qx_k(B,2), (i-Qx_o(B))//Qx_d(B,1), (i-Qx_o(B))%Qx_d(B,1)) if (i-Qx_o(B))//Qx_d(B,1)<Qx_d(B,0) else 0
def Qx(g: Nat, M: Nat, s: Nat, a: Nat, i: Nat) -> Nat:
    B=Qx_id(g, M, s)
    I=Qx_o(B)+(a*Qx_d(B,1)+i)
    return Qx_T(I) if a<Qx_d(B,0) and i<Qx_d(B,1) and Qx_b(I//256)==B and Qx_k(B,0)==g and Qx_k(B,1)==M and Qx_k(B,2)==s else Qxf(g, M, s, a, i)
def Qyf(g: Nat, M: Nat, s: Nat, a: Nat, i: Nat) -> Nat:
    return bs(52,(Yb(g,M,s,a,i)/Nr(g,M,s,a)+1)*2251799813685248+0.3137,0)
def Qy_id(i0: Nat, i1: Nat, i2: Nat) -> Nat: ...
def Qy_o(i0: Nat) -> Nat: ...
def Qy_b(i0: Nat) -> Nat: ...
def Qy_d(i0: Nat, i1: Nat) -> Nat: ...
def Qy_k(i0: Nat, i1: Nat) -> Nat: ...
def Qy_n() -> Nat: ...
@table(Qy_n())
def Qy_T(i: Nat) -> Nat:
    B=Qy_b(i//256)
    return Qyf(Qy_k(B,0), Qy_k(B,1), Qy_k(B,2), (i-Qy_o(B))//Qy_d(B,1), (i-Qy_o(B))%Qy_d(B,1)) if (i-Qy_o(B))//Qy_d(B,1)<Qy_d(B,0) else 0
def Qy(g: Nat, M: Nat, s: Nat, a: Nat, i: Nat) -> Nat:
    B=Qy_id(g, M, s)
    I=Qy_o(B)+(a*Qy_d(B,1)+i)
    return Qy_T(I) if a<Qy_d(B,0) and i<Qy_d(B,1) and Qy_b(I//256)==B and Qy_k(B,0)==g and Qy_k(B,1)==M and Qy_k(B,2)==s else Qyf(g, M, s, a, i)
def ox(g: Nat, M: Nat, s: Nat, a: Nat) -> Nat:
    return Qx_o(Qx_id(g,M,s))+a*nDk(g,M)
def vx(g: Nat, M: Nat, s: Nat, a: Nat, i: Nat) -> Real:
    return Nr(g,M,s,a)*(Qx_T(ox(g,M,s,a)+i)/2251799813685248-1)
def Sxf(g: Nat, M: Nat, s: Nat, a: Nat) -> Nat:
    return sum(Qx_T(ox(g,M,s,a)+i) for i in range(nDk(g,M)))
def Sx_id(i0: Nat, i1: Nat, i2: Nat) -> Nat: ...
def Sx_o(i0: Nat) -> Nat: ...
def Sx_b(i0: Nat) -> Nat: ...
def Sx_d(i0: Nat, i1: Nat) -> Nat: ...
def Sx_k(i0: Nat, i1: Nat) -> Nat: ...
def Sx_n() -> Nat: ...
@table(Sx_n())
def Sx_T(i: Nat) -> Nat:
    B=Sx_b(i//256)
    return Sxf(Sx_k(B,0), Sx_k(B,1), Sx_k(B,2), (i-Sx_o(B))) if (i-Sx_o(B))<Sx_d(B,0) else 0
def Sx(g: Nat, M: Nat, s: Nat, a: Nat) -> Nat:
    B=Sx_id(g, M, s)
    I=Sx_o(B)+a
    return Sx_T(I) if a<Sx_d(B,0) and Sx_b(I//256)==B and Sx_k(B,0)==g and Sx_k(B,1)==M and Sx_k(B,2)==s else Sxf(g, M, s, a)
def oy(g: Nat, M: Nat, s: Nat, a: Nat) -> Nat:
    return Qy_o(Qy_id(g,M,s))+a*nDk(g,M)
def vy(g: Nat, M: Nat, s: Nat, a: Nat, i: Nat) -> Real:
    return Nr(g,M,s,a)*(Qy_T(oy(g,M,s,a)+i)/2251799813685248-1)
def Syf(g: Nat, M: Nat, s: Nat, a: Nat) -> Nat:
    return sum(Qy_T(oy(g,M,s,a)+i) for i in range(nDk(g,M)))
def Sy_id(i0: Nat, i1: Nat, i2: Nat) -> Nat: ...
def Sy_o(i0: Nat) -> Nat: ...
def Sy_b(i0: Nat) -> Nat: ...
def Sy_d(i0: Nat, i1: Nat) -> Nat: ...
def Sy_k(i0: Nat, i1: Nat) -> Nat: ...
def Sy_n() -> Nat: ...
@table(Sy_n())
def Sy_T(i: Nat) -> Nat:
    B=Sy_b(i//256)
    return Syf(Sy_k(B,0), Sy_k(B,1), Sy_k(B,2), (i-Sy_o(B))) if (i-Sy_o(B))<Sy_d(B,0) else 0
def Sy(g: Nat, M: Nat, s: Nat, a: Nat) -> Nat:
    B=Sy_id(g, M, s)
    I=Sy_o(B)+a
    return Sy_T(I) if a<Sy_d(B,0) and Sy_b(I//256)==B and Sy_k(B,0)==g and Sy_k(B,1)==M and Sy_k(B,2)==s else Syf(g, M, s, a)
def fdot(g: Nat, M: Nat, s: Nat, a: Nat, b: Nat) -> Real:
    x=ox(g,M,s,a)
    y=oy(g,M,s,b)
    k=nDk(g,M)
    return Nr(g,M,s,a)*Nr(g,M,s,b)*((((real(sum((Qx_T(x+i)//67108864)*(Qy_T(y+i)//67108864) for i in range(k)))*67108864+sum((Qx_T(x+i)//67108864)*(Qy_T(y+i)%67108864)+(Qx_T(x+i)%67108864)*(Qy_T(y+i)//67108864) for i in range(k)))*67108864+sum((Qx_T(x+i)%67108864)*(Qy_T(y+i)%67108864) for i in range(k)))/2251799813685248-(Sx(g,M,s,a)+Sy(g,M,s,b)))/2251799813685248+k)
assert all(sum(abs(vx(g,6*u+v,s,a,i)) for i in range(nDk(g,6*u+v)))<=Nr(g,6*u+v,s,a) and sum(abs(Yb(g,6*u+v,s,a,i)) for i in range(nDk(g,6*u+v)))<=Nr(g,6*u+v,s,a) and all(abs(Rk(g,6*u+v,s,a,i)-vx(g,6*u+v,s,a,i))<=0.0000000000000005*Nr(g,6*u+v,s,a) and abs(Yb(g,6*u+v,s,a,i)-vy(g,6*u+v,s,a,i))<=0.0000000000000005*Nr(g,6*u+v,s,a) for i in range(nDk(g,6*u+v))) for g in range(6) for s in range(2) for u in range(3) for v in range(6) for a in range(nD(g,6*u+v)))
assert all(j<i or (i<nDk(g,M) and j<dLen(g,M,i)) or Ub(g,M,s,i,j)==0 for g in range(6) for M in range(17) for s in range(2) for i in range(nD(g,M)) for j in range(nD(g,M)))
def Db(g: Nat, M: Nat, s: Nat, a: Nat, b: Nat) -> Real:
    return Rb(g,M,s,a,b)-sum(Rk(g,M,s,a,i)*Yb(g,M,s,b,i) for i in range(nDk(g,M)))+((1 if s==1 and dP(g,M,a)==dQ(g,M,a) else 0)-0.000000001*2/pw(g,M,a) if a==b else 0)
def Df(g: Nat, M: Nat, s: Nat, a: Nat, b: Nat) -> Real:
    return Rb(g,M,s,a,b)-(fdot(g,M,s,a,b)+(0.000000000000001*nD(g,M)*Nr(g,M,s,a)**2 if a==b else 0))+((1 if s==1 and dP(g,M,a)==dQ(g,M,a) else 0)-0.000000001*2/pw(g,M,a) if a==b else 0)
assert all(psd(nD(g,6*u+v),lambda a,b: Df(g,6*u+v,s,a,b)) for g in range(6) for s in range(2) for u in range(3) for v in range(6))
def Enuc(g: Nat) -> Real:
    return real(dZ(g,0))*dZ(g,1)/2.013+real(dZ(g,0))*dZ(g,2)/4.192+real(dZ(g,1))*dZ(g,2)/2.179
def Eons(g: Nat) -> Real:
    return 7*sum(Kc(i) for i in range(nK()))+sum(dOx(g,3*A+a)*dOx(g,3*B+b)*sum(Kc(i)*(kco(Kt(i),Oh(a)+Oh(b))*exp(-kmu(Kt(i),Oh(a)+Oh(b))*(site(A)-site(B))**2)) for i in range(nK())) for A in range(3) for a in range(3) for B in range(3) for b in range(3))/2
assert all(-94.2707<=show(Enuc(g)-Eons(g)-91*dC0()+14*sum(dEs(g,A) for A in range(3))-Lg(g,0,0,0,0)) for g in range(6))
def dT(i0: Nat, i1: Nat, i2: Nat, i3: Nat) -> Real: ...
nS=2*nB(6)
def t0(a: Nat, b: Nat, i: Nat, j: Nat) -> Real:
    return (dT(a//2,b//2,i//2,j//2) if a%2==i%2 and b%2==j%2 else 0)-(dT(b//2,a//2,i//2,j//2) if b%2==i%2 and a%2==j%2 else 0)
@table(nS,nS,14,14)
def mk(a: Nat, b: Nat, i: Nat, j: Nat) -> Nat:
    return 0 if t0(a,b,i,j)==0 else 1
def tt(a: Nat, b: Nat, i: Nat, j: Nat) -> Real:
    return t0(a,b,i,j) if 14<=a and 14<=b and a<nS and b<nS and i<14 and j<14 and mk(a,b,i,j)==1 and a%2+b%2==i%2+j%2 else 0
assert 14<=nS and all(tt(a,b,i,j)==-tt(b,a,i,j) and tt(a,b,i,j)==-tt(a,b,j,i) for a in range(nS) for b in range(nS) for i in range(14) for j in range(14))
def tA(p: Nat, q: Nat, r: Nat, s: Nat) -> Real:
    return 2*sum(tt(p,q,i,j)*tt(r,s,i,j) if mk(p,q,i,j)==1 else 0 for i in range(14) for j in range(i))
def tB(p: Nat, q: Nat, r: Nat, s: Nat) -> Real:
    return sum(tt(p,b,s,j)*tt(r,b,q,j) for b in range(nS) for j in range(14)) if q<14 and s<14 else 0
def tC(p: Nat, q: Nat, r: Nat, s: Nat) -> Real:
    return sum(tt(a,b,r,s)*tt(a,b,p,q) for a in range(nS) for b in range(nS)) if p<14 and q<14 and r<14 and s<14 else 0
@table(nS,nS)
def gv(p: Nat, r: Nat) -> Real:
    return sum(tA(p,b,r,b) for b in range(nS))
@table(nS,nS)
def go(p: Nat, r: Nat) -> Real:
    return sum(tC(p,j,r,j) for j in range(14))
nT=1+4*sum(gv(p,p) for p in range(nS))
def dl(p: Nat, r: Nat) -> Real:
    return 1 if p==r and p<14 else 0
def g1(p: Nat, r: Nat) -> Real:
    return dl(p,r)*nT+8*gv(p,r)-8*go(p,r)
def gx(p: Nat, q: Nat, r: Nat, s: Nat) -> Real:
    return dl(q,s)*(8*gv(p,r)-8*go(p,r))-16*tB(p,q,r,s) if q<14 and s<14 else 0
def g2(p: Nat, q: Nat, r: Nat, s: Nat) -> Real:
    return (dl(p,r)*dl(q,s)-dl(p,s)*dl(q,r))*nT+8*tA(p,q,r,s)+8*tC(p,q,r,s)-4*tt(p,q,r,s)-4*tt(r,s,p,q)+gx(p,q,r,s)-gx(p,q,s,r)-gx(q,p,r,s)+gx(q,p,s,r)
assert show(Enuc(6)+(sum(Ho(6,p//2,r//2)*g1(p,r) if p%2==r%2 else 0 for p in range(nS) for r in range(nS))+sum(((Ri(6,p//2,q//2,r//2,s//2) if p%2==r%2 and q%2==s%2 else 0)-(Ri(6,p//2,q//2,s//2,r//2) if p%2==s%2 and q%2==r%2 else 0))*g2(p,q,r,s) if p%2+q%2==r%2+s%2 and om(6,p//2)+om(6,q//2)==om(6,r//2)+om(6,s//2) else 0 for p in range(nS) for q in range(p) for r in range(nS) for s in range(r)))/nT)<-93.3168 and 0<nT
```

The certificate's arrays, by value or by size: dGr: 2 × 20314; nGr = [11346, 20313]; dKc: 7; dKt = [0.053125, 0.025, 0.008125, 0.001875, 0.0003125, 3.75e-05, 3.125e-06]; nK = 7; dC0 = 0.002; dOh = [6.666666666666667, 2.5, 0.6666666666666666]; dKa = 0.09; dEta = 0.035; dRc: 2 × 40; dRt: 2 × 40; nR = [12, 18]; nAn = 21; dAl: 21 × 200; dAh: 21 × 200; dZ = [[1, 6, 7], [1, 7, 6], [6, 1, 7], [6, 7, 1], [7, 1, 6], [7, 6, 1], [1, 6, 7]]; dVc: 7 × 130; dVt: 7 × 130; dVa: 7 × 130; nV = [62, 62, 56, 62, 56, 62, 129]; dKin: 7; dEs = [[-0.18, 0.0, 0.0], [-0.18, 0.0, 0.0], [-0.18, 0.0, 0.0], [-0.18, 0.0, 0.0], [-0.18, 0.0, 0.0], [-0.18, 0.0, 0.0]]; dHs: 7 × 3; dHl: 7 × 3; dOx: 6 × 9; dXl: 6 × 181 × 836; dXh: 6 × 181 × 836; dPg: 6 × 2 × 2205; nPg = [[812, 2086], [751, 2072], [741, 2165], [828, 2183], [703, 2133], [835, 2203]]; dRR: 6 × 181; dRz: 6 × 181; dRe: 6 × 220; dRw: 6 × 181; dRn: 6 × 181; dK1: 6; nRg = [181, 180, 176, 174, 176, 178]; dGe: 6 × 220 × 42; dGw: 6 × 181 × 22; nGl: 6 × 181; dRi: 6 × 1353; dRl: 6 × 1353; dAe: 7 × 9 × 300; dAz: 7 × 9 × 300; dFe: 6 × 6 × 56 × 11; dFw: 6 × 6 × 56 × 11; nFl: 6 × 6 × 56; dLa: 6 × 6 × 56; dY: 6 × 6 × 56 × 181; nF: 6 × 9; nA: 6 × 9; dW: 6 × 6 × 277 × 56; dG: 6 × 6 × 56 × 56; om: 7 × 180; oi: 7 × 132; bar: 7 × 132; nB = [132, 132, 92, 120, 92, 132, 98]; dC: 7 × 5 × 70 × 50; nP: 7 × 9; nO: 7 × 9; dUo: 6 × 2 × 7 × 986; nLr: 6 × 2 × 9; dLs: 6 × 2 × 7 × 985; gid: 6 × 2 × 132 × 132; nD: 6 × 18; nDk: 6 × 18; dP: 6 × 9 × 1604; dQ: 6 × 9 × 1604; dLen: 6 × 9 × 1604; dU0: 3622453; dU1: 3622453; dU2: 3622453; dT: 98 × 98 × 7 × 7; mPg = [836, 2204]; mRg = 181; Gx_d = [[0], [1353], [1352], [1236], [1303], [1230], [1324]]; Gx_k = [[0], [0], [1], [2], [3], [4], [5]]; Gx_o = [0, 0, 1536, 3072, 4352, 5888, 7168]; Gx_id = [1, 2, 3, 4, 5, 6, 0]; Gx_b = [1, 1, 1, 1, 1, 1, 2, 2, 2, 2, 2, 2, 3, 3, 3, 3, 3, 4, 4, 4, 4, 4, 4, 5, 5, 5, 5, 5, 6, 6, 6, 6, 6, 6]; Gx_n = 8704; ….

The calls to `show` printed:

```text
[-94.25417352769944394374576 +/- 4.49e-24]
[-94.25891820066927651869634 +/- 7.84e-25]
[-94.27064395591445093803553 +/- 2.37e-24]
[-94.25459081568058274272803 +/- 3.18e-24]
[-94.26612169791793108980723 +/- 1.95e-24]
[-94.25860287188112661141736 +/- 4.87e-24]
[-93.31689576994466779651389 +/- 3.42e-25]
```

## Proof

Comments that start with `-->` or `/->` are Lean's own output: what is new in the first goal and its hypotheses before the next tactic, apart from very long entries. In them, … is a subterm that hasn't changed since that goal or hypothesis was last shown.

```lean
section
open Numerics
lemma mdiv {x d c : ℕ} (h : c < d) : (x*d+c)/d = x := by rw [mul_comm,Nat.mul_add_div (by omega),Nat.div_eq_of_lt h]; rfl
lemma mmod {x d c : ℕ} (h : c < d) : (x*d+c)%d = c := Nat.mul_add_mod_of_lt h
lemma Pl_eq (g i r : ℕ) : Pl g i r = Plf g i r := rfl
lemma Ph_eq (g i r : ℕ) : Ph g i r = Phf g i r := rfl
lemma Zl_eq (g i r : ℕ) : Zl g i r = Zlf g i r := rfl
lemma Zh_eq (g i r : ℕ) : Zh g i r = Zhf g i r := rfl
lemma Pv_eq (g i u : ℕ) : Pv g i u = Pvf g i u := rfl
lemma Zv_eq (g i u : ℕ) : Zv g i u = Zvf g i u := rfl
lemma Gx_eq (g k : ℕ) : Gx g k = Gxf g k := by
  unfold Gx; dsimp only; split_ifs with h
  --> h : k < Gx_d (Gx_id g) 0 ∧ Gx_b ((Gx_o (Gx_id g) + k) / 256) = Gx_id g ∧ Gx_k (Gx_id g) 0 = g
  --> ⊢ Gx_T (Gx_o (Gx_id g) + k) = Gxf g k
  · simp only [Gx_T,h,Nat.add_sub_cancel_left,mdiv,mmod,if_true]
  --> h : ¬(k < Gx_d (Gx_id g) 0 ∧ Gx_b ((Gx_o (Gx_id g) + k) / 256) = Gx_id g ∧ Gx_k (Gx_id g) 0 = g)
  --> ⊢ Gxf g k = Gxf g k
  · rfl
lemma Gy_eq (g k : ℕ) : Gy g k = Gyf g k := by
  unfold Gy; dsimp only; split_ifs with h
  --> h : k < Gy_d (Gy_id g) 0 ∧ Gy_b ((Gy_o (Gy_id g) + k) / 256) = Gy_id g ∧ Gy_k (Gy_id g) 0 = g
  --> ⊢ Gy_T (Gy_o (Gy_id g) + k) = Gyf g k
  · simp only [Gy_T,h,Nat.add_sub_cancel_left,mdiv,mmod,if_true]
  --> h : ¬(k < Gy_d (Gy_id g) 0 ∧ Gy_b ((Gy_o (Gy_id g) + k) / 256) = Gy_id g ∧ Gy_k (Gy_id g) 0 = g)
  --> ⊢ Gyf g k = Gyf g k
  · rfl
lemma Gc_eq (g k m : ℕ) : Gc g k m = Gcf g k m := by
  unfold Gc; dsimp only; split_ifs with h
  --> h : k < Gc_d (Gc_id g) 0 ∧ m < Gc_d (Gc_id g) 1 ∧ Gc_b ((Gc_o (Gc_id g) + (k * Gc_d (Gc_id g) 1 + m)) / 256) = Gc_id g ∧ Gc_k (Gc_id g) 0 = g
  --> ⊢ Gc_T (Gc_o (Gc_id g) + (k * Gc_d (Gc_id g) 1 + m)) = Gcf g k m
  · simp only [Gc_T,h,Nat.add_sub_cancel_left,mdiv,mmod,if_true]
  --> h : ¬(k < Gc_d (Gc_id g) 0 ∧ m < Gc_d (Gc_id g) 1 ∧ Gc_b ((Gc_o (Gc_id g) + (k * Gc_d (Gc_id g) 1 + m)) / 256) = Gc_id g ∧ Gc_k (Gc_id g) 0 = g)
  --> ⊢ Gcf g k m = Gcf g k m
  · rfl
lemma Nfg_eq (g l a s : ℕ) : Nfg g l a s = Nfgf g l a s := by
  unfold Nfg; dsimp only; split_ifs with h
  --> h : a < Nfg_d (Nfg_id g l) 0 ∧ s < Nfg_d (Nfg_id g l) 1 ∧ Nfg_b ((Nfg_o (Nfg_id g l) + (a * Nfg_d (Nfg_id g l) 1 + s)) / 256) = Nfg_id g l ∧ Nfg_k (Nfg_id g l) 0 = g ∧ Nfg_k (Nfg_id g l) 1 = l
  --> ⊢ Nfg_T (Nfg_o (Nfg_id g l) + (a * Nfg_d (Nfg_id g l) 1 + s)) = Nfgf g l a s
  · simp only [Nfg_T,h,Nat.add_sub_cancel_left,mdiv,mmod,if_true]
  --> h : ¬(a < Nfg_d (Nfg_id g l) 0 ∧ s < Nfg_d (Nfg_id g l) 1 ∧ Nfg_b ((Nfg_o (Nfg_id g l) + (a * Nfg_d (Nfg_id g l) 1 + s)) / 256) = Nfg_id g l ∧ Nfg_k (Nfg_id g l) 0 = g ∧ Nfg_k (Nfg_id g l) 1 = l)
  --> ⊢ Nfgf g l a s = Nfgf g l a s
  · rfl
lemma Nff_eq (g l a b : ℕ) : Nff g l a b = Nfff g l a b := by
  unfold Nff; dsimp only; split_ifs with h
  --> h : a < Nff_d (Nff_id g l) 0 ∧ b < Nff_d (Nff_id g l) 1 ∧ Nff_b ((Nff_o (Nff_id g l) + (a * Nff_d (Nff_id g l) 1 + b)) / 256) = Nff_id g l ∧ Nff_k (Nff_id g l) 0 = g ∧ Nff_k (Nff_id g l) 1 = l
  --> ⊢ Nff_T (Nff_o (Nff_id g l) + (a * Nff_d (Nff_id g l) 1 + b)) = Nfff g l a b
  · simp only [Nff_T,h,Nat.add_sub_cancel_left,mdiv,mmod,if_true]
  --> h : ¬(a < Nff_d (Nff_id g l) 0 ∧ b < Nff_d (Nff_id g l) 1 ∧ Nff_b ((Nff_o (Nff_id g l) + (a * Nff_d (Nff_id g l) 1 + b)) / 256) = Nff_id g l ∧ Nff_k (Nff_id g l) 0 = g ∧ Nff_k (Nff_id g l) 1 = l)
  --> ⊢ Nfff g l a b = Nfff g l a b
  · rfl
lemma Zf_eq (g l a s : ℕ) : Zf g l a s = Zff g l a s := by
  unfold Zf; dsimp only; split_ifs with h
  --> h : a < Zf_d (Zf_id g l) 0 ∧ s < Zf_d (Zf_id g l) 1 ∧ Zf_b ((Zf_o (Zf_id g l) + (a * Zf_d (Zf_id g l) 1 + s)) / 256) = Zf_id g l ∧ Zf_k (Zf_id g l) 0 = g ∧ Zf_k (Zf_id g l) 1 = l
  --> ⊢ Zf_T (Zf_o (Zf_id g l) + (a * Zf_d (Zf_id g l) 1 + s)) = Zff g l a s
  · simp only [Zf_T,h,Nat.add_sub_cancel_left,mdiv,mmod,if_true]
  --> h : ¬(a < Zf_d (Zf_id g l) 0 ∧ s < Zf_d (Zf_id g l) 1 ∧ Zf_b ((Zf_o (Zf_id g l) + (a * Zf_d (Zf_id g l) 1 + s)) / 256) = Zf_id g l ∧ Zf_k (Zf_id g l) 0 = g ∧ Zf_k (Zf_id g l) 1 = l)
  --> ⊢ Zff g l a s = Zff g l a s
  · rfl
lemma YZ_eq (g r s l : ℕ) : YZ g r s l = YZf g r s l := by
  unfold YZ; dsimp only; split_ifs with h
  --> h : r < YZ_d (YZ_id g) 0 ∧ s < YZ_d (YZ_id g) 1 ∧ l < YZ_d (YZ_id g) 2 ∧ YZ_b ((YZ_o (YZ_id g) + ((r * YZ_d (YZ_id g) 1 + s) * YZ_d (YZ_id g) 2 + l)) / 256) = YZ_id g ∧ YZ_k (YZ_id g) 0 = g
  --> ⊢ YZ_T (YZ_o (YZ_id g) + ((r * YZ_d (YZ_id g) 1 + s) * YZ_d (YZ_id g) 2 + l)) = YZf g r s l
  · simp only [YZ_T,h,Nat.add_sub_cancel_left,mdiv,mmod,if_true]
  --> h : ¬(r < YZ_d (YZ_id g) 0 ∧ s < YZ_d (YZ_id g) 1 ∧ l < YZ_d (YZ_id g) 2 ∧ YZ_b ((YZ_o (YZ_id g) + ((r * YZ_d (YZ_id g) 1 + s) * YZ_d (YZ_id g) 2 + l)) / 256) = YZ_id g ∧ YZ_k (YZ_id g) 0 = g)
  --> ⊢ YZf g r s l = YZf g r s l
  · rfl
lemma Ve_eq (g l a u : ℕ) : Ve g l a u = Vef g l a u := rfl
lemma Vp_eq (g l a u : ℕ) : Vp g l a u = Vpf g l a u := rfl
lemma Vk_eq (g l a u : ℕ) : Vk g l a u = Vkf g l a u := rfl
lemma Sa_eq (g l a b : ℕ) : Sa g l a b = Saf g l a b := by
  unfold Sa; dsimp only; split_ifs with h
  --> h : a < Sa_d (Sa_id g l) 0 ∧ b < Sa_d (Sa_id g l) 1 ∧ Sa_b ((Sa_o (Sa_id g l) + (a * Sa_d (Sa_id g l) 1 + b)) / 256) = Sa_id g l ∧ Sa_k (Sa_id g l) 0 = g ∧ Sa_k (Sa_id g l) 1 = l
  --> ⊢ Sa_T (Sa_o (Sa_id g l) + (a * Sa_d (Sa_id g l) 1 + b)) = Saf g l a b
  · simp only [Sa_T,h,Nat.add_sub_cancel_left,mdiv,mmod,if_true]
  --> h : ¬(a < Sa_d (Sa_id g l) 0 ∧ b < Sa_d (Sa_id g l) 1 ∧ Sa_b ((Sa_o (Sa_id g l) + (a * Sa_d (Sa_id g l) 1 + b)) / 256) = Sa_id g l ∧ Sa_k (Sa_id g l) 0 = g ∧ Sa_k (Sa_id g l) 1 = l)
  --> ⊢ Saf g l a b = Saf g l a b
  · rfl
lemma Ha_eq (g l a b : ℕ) : Ha g l a b = Haf g l a b := by
  unfold Ha; dsimp only; split_ifs with h
  --> h : a < Ha_d (Ha_id g l) 0 ∧ b < Ha_d (Ha_id g l) 1 ∧ Ha_b ((Ha_o (Ha_id g l) + (a * Ha_d (Ha_id g l) 1 + b)) / 256) = Ha_id g l ∧ Ha_k (Ha_id g l) 0 = g ∧ Ha_k (Ha_id g l) 1 = l
  --> ⊢ Ha_T (Ha_o (Ha_id g l) + (a * Ha_d (Ha_id g l) 1 + b)) = Haf g l a b
  · simp only [Ha_T,h,Nat.add_sub_cancel_left,mdiv,mmod,if_true]
  --> h : ¬(a < Ha_d (Ha_id g l) 0 ∧ b < Ha_d (Ha_id g l) 1 ∧ Ha_b ((Ha_o (Ha_id g l) + (a * Ha_d (Ha_id g l) 1 + b)) / 256) = Ha_id g l ∧ Ha_k (Ha_id g l) 0 = g ∧ Ha_k (Ha_id g l) 1 = l)
  --> ⊢ Haf g l a b = Haf g l a b
  · rfl
lemma Ht_eq (g l a b : ℕ) : Ht g l a b = Htf g l a b := by
  unfold Ht; dsimp only; split_ifs with h
  --> h : a < Ht_d (Ht_id g l) 0 ∧ b < Ht_d (Ht_id g l) 1 ∧ Ht_b ((Ht_o (Ht_id g l) + (a * Ht_d (Ht_id g l) 1 + b)) / 256) = Ht_id g l ∧ Ht_k (Ht_id g l) 0 = g ∧ Ht_k (Ht_id g l) 1 = l
  --> ⊢ Ht_T (Ht_o (Ht_id g l) + (a * Ht_d (Ht_id g l) 1 + b)) = Htf g l a b
  · simp only [Ht_T,h,Nat.add_sub_cancel_left,mdiv,mmod,if_true]
  --> h : ¬(a < Ht_d (Ht_id g l) 0 ∧ b < Ht_d (Ht_id g l) 1 ∧ Ht_b ((Ht_o (Ht_id g l) + (a * Ht_d (Ht_id g l) 1 + b)) / 256) = Ht_id g l ∧ Ht_k (Ht_id g l) 0 = g ∧ Ht_k (Ht_id g l) 1 = l)
  --> ⊢ Htf g l a b = Htf g l a b
  · rfl
lemma AW_eq (g l a j : ℕ) : AW g l a j = AWf g l a j := by
  unfold AW; dsimp only; split_ifs with h
  --> h : a < AW_d (AW_id g l) 0 ∧ j < AW_d (AW_id g l) 1 ∧ AW_b ((AW_o (AW_id g l) + (a * AW_d (AW_id g l) 1 + j)) / 256) = AW_id g l ∧ AW_k (AW_id g l) 0 = g ∧ AW_k (AW_id g l) 1 = l
  --> ⊢ AW_T (AW_o (AW_id g l) + (a * AW_d (AW_id g l) 1 + j)) = AWf g l a j
  · simp only [AW_T,h,Nat.add_sub_cancel_left,mdiv,mmod,if_true]
  --> h : ¬(a < AW_d (AW_id g l) 0 ∧ j < AW_d (AW_id g l) 1 ∧ AW_b ((AW_o (AW_id g l) + (a * AW_d (AW_id g l) 1 + j)) / 256) = AW_id g l ∧ AW_k (AW_id g l) 0 = g ∧ AW_k (AW_id g l) 1 = l)
  --> ⊢ AWf g l a j = AWf g l a j
  · rfl
lemma Em_eq (g l a j : ℕ) : Em g l a j = Emf g l a j := …  -- left out, as it's much like another proof
lemma Bm_eq (g l a j : ℕ) : Bm g l a j = Bmf g l a j := …  -- left out, as it's much like another proof
lemma Tm_eq (g l i j : ℕ) : Tm g l i j = Tmf g l i j := …  -- left out, as it's much like another proof
lemma S0a_eq (l a j : ℕ) : S0a l a j = S0af l a j := by
  unfold S0a; dsimp only; split_ifs with h
  --> h : a < S0a_d (S0a_id l) 0 ∧ j < S0a_d (S0a_id l) 1 ∧ S0a_b ((S0a_o (S0a_id l) + (a * S0a_d (S0a_id l) 1 + j)) / 256) = S0a_id l ∧ S0a_k (S0a_id l) 0 = l
  --> ⊢ S0a_T (S0a_o (S0a_id l) + (a * S0a_d (S0a_id l) 1 + j)) = S0af l a j
  · simp only [S0a_T,h,Nat.add_sub_cancel_left,mdiv,mmod,if_true]
  --> h : ¬(a < S0a_d (S0a_id l) 0 ∧ j < S0a_d (S0a_id l) 1 ∧ S0a_b ((S0a_o (S0a_id l) + (a * S0a_d (S0a_id l) 1 + j)) / 256) = S0a_id l ∧ S0a_k (S0a_id l) 0 = l)
  --> ⊢ S0af l a j = S0af l a j
  · rfl
lemma S0_eq (l i j : ℕ) : S0 l i j = S0f l i j := by
  unfold S0; dsimp only; split_ifs with h
  --> h : i < S0_d (S0_id l) 0 ∧ j < S0_d (S0_id l) 1 ∧ S0_b ((S0_o (S0_id l) + (i * S0_d (S0_id l) 1 + j)) / 256) = S0_id l ∧ S0_k (S0_id l) 0 = l
  --> ⊢ S0_T (S0_o (S0_id l) + (i * S0_d (S0_id l) 1 + j)) = S0f l i j
  · simp only [S0_T,h,Nat.add_sub_cancel_left,mdiv,mmod,if_true]
  --> h : ¬(i < S0_d (S0_id l) 0 ∧ j < S0_d (S0_id l) 1 ∧ S0_b ((S0_o (S0_id l) + (i * S0_d (S0_id l) 1 + j)) / 256) = S0_id l ∧ S0_k (S0_id l) 0 = l)
  --> ⊢ S0f l i j = S0f l i j
  · rfl
lemma So_eq (g p q : ℕ) : So g p q = Sof g p q := by
  unfold So; dsimp only; split_ifs with h
  --> h : p < So_d (So_id g) 0 ∧ q < So_d (So_id g) 1 ∧ So_b ((So_o (So_id g) + (p * So_d (So_id g) 1 + q)) / 256) = So_id g ∧ So_k (So_id g) 0 = g
  --> ⊢ So_T (So_o (So_id g) + (p * So_d (So_id g) 1 + q)) = Sof g p q
  · simp only [So_T,h,Nat.add_sub_cancel_left,mdiv,mmod,if_true]
  --> h : ¬(p < So_d (So_id g) 0 ∧ q < So_d (So_id g) 1 ∧ So_b ((So_o (So_id g) + (p * So_d (So_id g) 1 + q)) / 256) = So_id g ∧ So_k (So_id g) 0 = g)
  --> ⊢ Sof g p q = Sof g p q
  · rfl
lemma Ho_eq (g p q : ℕ) : Ho g p q = Hof g p q := by
  unfold Ho; dsimp only; split_ifs with h
  --> h : p < Ho_d (Ho_id g) 0 ∧ q < Ho_d (Ho_id g) 1 ∧ Ho_b ((Ho_o (Ho_id g) + (p * Ho_d (Ho_id g) 1 + q)) / 256) = Ho_id g ∧ Ho_k (Ho_id g) 0 = g
  --> ⊢ Ho_T (Ho_o (Ho_id g) + (p * Ho_d (Ho_id g) 1 + q)) = Hof g p q
  · simp only [Ho_T,h,Nat.add_sub_cancel_left,mdiv,mmod,if_true]
  --> h : ¬(p < Ho_d (Ho_id g) 0 ∧ q < Ho_d (Ho_id g) 1 ∧ Ho_b ((Ho_o (Ho_id g) + (p * Ho_d (Ho_id g) 1 + q)) / 256) = Ho_id g ∧ Ho_k (Ho_id g) 0 = g)
  --> ⊢ Hof g p q = Hof g p q
  · rfl
lemma Pc_eq (g l m a b : ℕ) : Pc g l m a b = Pcf g l m a b := by
  unfold Pc; dsimp only; split_ifs with h
  --> h : a < Pc_d (Pc_id g l m) 0 ∧ b < Pc_d (Pc_id g l m) 1 ∧ Pc_b ((Pc_o (Pc_id g l m) + (a * Pc_d (Pc_id g l m) 1 + b)) / 256) = Pc_id g l m ∧ Pc_k (Pc_id g l m) 0 = g ∧ Pc_k (Pc_id g l m) 1 = l ∧ Pc_k (Pc_id g l m) 2 = m
  --> ⊢ Pc_T (Pc_o (Pc_id g l m) + (a * Pc_d (Pc_id g l m) 1 + b)) = Pcf g l m a b
  · simp only [Pc_T,h,Nat.add_sub_cancel_left,mdiv,mmod,if_true]
  --> h : ¬(a < Pc_d (Pc_id g l m) 0 ∧ b < Pc_d (Pc_id g l m) 1 ∧ Pc_b ((Pc_o (Pc_id g l m) + (a * Pc_d (Pc_id g l m) 1 + b)) / 256) = Pc_id g l m ∧ Pc_k (Pc_id g l m) 0 = g ∧ Pc_k (Pc_id g l m) 1 = l ∧ Pc_k (Pc_id g l m) 2 = m)
  --> ⊢ Pcf g l m a b = Pcf g l m a b
  · rfl
lemma Pk_eq (g l m a b : ℕ) : Pk g l m a b = Pkf g l m a b := by
  unfold Pk; dsimp only; split_ifs with h
  --> h : a < Pk_d (Pk_id g l m) 0 ∧ b < Pk_d (Pk_id g l m) 1 ∧ Pk_b ((Pk_o (Pk_id g l m) + (a * Pk_d (Pk_id g l m) 1 + b)) / 256) = Pk_id g l m ∧ Pk_k (Pk_id g l m) 0 = g ∧ Pk_k (Pk_id g l m) 1 = l ∧ Pk_k (Pk_id g l m) 2 = m
  --> ⊢ Pk_T (Pk_o (Pk_id g l m) + (a * Pk_d (Pk_id g l m) 1 + b)) = Pkf g l m a b
  · simp only [Pk_T,h,Nat.add_sub_cancel_left,mdiv,mmod,if_true]
  --> h : ¬(a < Pk_d (Pk_id g l m) 0 ∧ b < Pk_d (Pk_id g l m) 1 ∧ Pk_b ((Pk_o (Pk_id g l m) + (a * Pk_d (Pk_id g l m) 1 + b)) / 256) = Pk_id g l m ∧ Pk_k (Pk_id g l m) 0 = g ∧ Pk_k (Pk_id g l m) 1 = l ∧ Pk_k (Pk_id g l m) 2 = m)
  --> ⊢ Pkf g l m a b = Pkf g l m a b
  · rfl
lemma X0_eq (g M k l m n a b c d : ℕ) : X0 g M k l m n a b c d = X0f g M k l m n a b c d := by
  unfold X0; dsimp only; split_ifs with h
  --> ⊢ X0_T (X0_o (X0_id g M k l m n) + (((a * X0_d (X0_id g M k l m n) 1 + b) * X0_d (X0_id g M k l m n) 2 + c) * X0_d (X0_id g M k l m n) 3 + d)) = X0f g M k l m n a b c d
  · simp only [X0_T,h,Nat.add_sub_cancel_left,mdiv,mmod,if_true]
  --> ⊢ X0f g M k l m n a b c d = X0f g M k l m n a b c d
  · rfl
lemma X1_eq (g M k l m n a b d c : ℕ) : X1 g M k l m n a b d c = X1f g M k l m n a b d c := by
  unfold X1; dsimp only; split_ifs with h
  --> ⊢ X1_T (X1_o (X1_id g M k l m n) + (((a * X1_d (X1_id g M k l m n) 1 + b) * X1_d (X1_id g M k l m n) 2 + d) * X1_d (X1_id g M k l m n) 3 + c)) = X1f g M k l m n a b d c
  · simp only [X1_T,h,Nat.add_sub_cancel_left,mdiv,mmod,if_true]
  --> ⊢ X1f g M k l m n a b d c = X1f g M k l m n a b d c
  · rfl
lemma X2_eq (g M k l m n c d a b : ℕ) : X2 g M k l m n c d a b = X2f g M k l m n c d a b := by
  unfold X2; dsimp only; split_ifs with h
  --> ⊢ X2_T (X2_o (X2_id g M k l m n) + (((c * X2_d (X2_id g M k l m n) 1 + d) * X2_d (X2_id g M k l m n) 2 + a) * X2_d (X2_id g M k l m n) 3 + b)) = X2f g M k l m n c d a b
  · simp only [X2_T,h,Nat.add_sub_cancel_left,mdiv,mmod,if_true]
  --> ⊢ X2f g M k l m n c d a b = X2f g M k l m n c d a b
  · rfl
lemma X3_eq (g M k l m n c d b a : ℕ) : X3 g M k l m n c d b a = X3f g M k l m n c d b a := by
  unfold X3; dsimp only; split_ifs with h
  --> ⊢ X3_T (X3_o (X3_id g M k l m n) + (((c * X3_d (X3_id g M k l m n) 1 + d) * X3_d (X3_id g M k l m n) 2 + b) * X3_d (X3_id g M k l m n) 3 + a)) = X3f g M k l m n c d b a
  · simp only [X3_T,h,Nat.add_sub_cancel_left,mdiv,mmod,if_true]
  --> ⊢ X3f g M k l m n c d b a = X3f g M k l m n c d b a
  · rfl
lemma X4_eq (g M k l m n a b c d : ℕ) : X4 g M k l m n a b c d = X4f g M k l m n a b c d := …  -- left out, as it's much like another proof
lemma Lu_eq (g s M i k : ℕ) : Lu g s M i k = Luf g s M i k := by
  unfold Lu; dsimp only; split_ifs with h
  --> h : i < Lu_d (Lu_id g s M) 0 ∧ k < Lu_d (Lu_id g s M) 1 ∧ Lu_b ((Lu_o (Lu_id g s M) + (i * Lu_d (Lu_id g s M) 1 + k)) / 256) = Lu_id g s M ∧ Lu_k (Lu_id g s M) 0 = g ∧ Lu_k (Lu_id g s M) 1 = s ∧ Lu_k (Lu_id g s M) 2 = M
  --> ⊢ Lu_T (Lu_o (Lu_id g s M) + (i * Lu_d (Lu_id g s M) 1 + k)) = Luf g s M i k
  · simp only [Lu_T,h,Nat.add_sub_cancel_left,mdiv,mmod,if_true]
  --> h : ¬(i < Lu_d (Lu_id g s M) 0 ∧ k < Lu_d (Lu_id g s M) 1 ∧ Lu_b ((Lu_o (Lu_id g s M) + (i * Lu_d (Lu_id g s M) 1 + k)) / 256) = Lu_id g s M ∧ Lu_k (Lu_id g s M) 0 = g ∧ Lu_k (Lu_id g s M) 1 = s ∧ Lu_k (Lu_id g s M) 2 = M)
  --> ⊢ Luf g s M i k = Luf g s M i k
  · rfl
lemma Lt_eq (g s M i : ℕ) : Lt g s M i = Ltf g s M i := …  -- left out, as it's much like another proof
lemma Ln_eq (g s M i j : ℕ) : Ln g s M i j = Lnf g s M i j := by
  unfold Ln; dsimp only; split_ifs with h
  --> h : i < Ln_d (Ln_id g s M) 0 ∧ j < Ln_d (Ln_id g s M) 1 ∧ Ln_b ((Ln_o (Ln_id g s M) + (i * Ln_d (Ln_id g s M) 1 + j)) / 256) = Ln_id g s M ∧ Ln_k (Ln_id g s M) 0 = g ∧ Ln_k (Ln_id g s M) 1 = s ∧ Ln_k (Ln_id g s M) 2 = M
  --> ⊢ Ln_T (Ln_o (Ln_id g s M) + (i * Ln_d (Ln_id g s M) 1 + j)) = Lnf g s M i j
  · simp only [Ln_T,h,Nat.add_sub_cancel_left,mdiv,mmod,if_true]
  --> h : ¬(i < Ln_d (Ln_id g s M) 0 ∧ j < Ln_d (Ln_id g s M) 1 ∧ Ln_b ((Ln_o (Ln_id g s M) + (i * Ln_d (Ln_id g s M) 1 + j)) / 256) = Ln_id g s M ∧ Ln_k (Ln_id g s M) 0 = g ∧ Ln_k (Ln_id g s M) 1 = s ∧ Ln_k (Ln_id g s M) 2 = M)
  --> ⊢ Lnf g s M i j = Lnf g s M i j
  · rfl
lemma Y0_eq (g q s : ℕ) : Y0 g q s = Y0f g q s := by
  unfold Y0; dsimp only; split_ifs with h
  --> h : q < Y0_d (Y0_id g) 0 ∧ s < Y0_d (Y0_id g) 1 ∧ Y0_b ((Y0_o (Y0_id g) + (q * Y0_d (Y0_id g) 1 + s)) / 256) = Y0_id g ∧ Y0_k (Y0_id g) 0 = g
  --> ⊢ Y0_T (Y0_o (Y0_id g) + (q * Y0_d (Y0_id g) 1 + s)) = Y0f g q s
  · simp only [Y0_T,h,Nat.add_sub_cancel_left,mdiv,mmod,if_true]
  --> h : ¬(q < Y0_d (Y0_id g) 0 ∧ s < Y0_d (Y0_id g) 1 ∧ Y0_b ((Y0_o (Y0_id g) + (q * Y0_d (Y0_id g) 1 + s)) / 256) = Y0_id g ∧ Y0_k (Y0_id g) 0 = g)
  --> ⊢ Y0f g q s = Y0f g q s
  · rfl
lemma Cm_eq (g m p a : ℕ) : Cm g m p a = Cmf g m p a := …  -- left out, as it's much like another proof
lemma YC_eq (g m p b : ℕ) : YC g m p b = YCf g m p b := …  -- left out, as it's much like another proof
lemma Rk_eq (g M s j i : ℕ) : Rk g M s j i = Rkf g M s j i := by
  unfold Rk; dsimp only; split_ifs with h
  --> h : j < Rk_d (Rk_id g M s) 0 ∧ i < Rk_d (Rk_id g M s) 1 ∧ Rk_b ((Rk_o (Rk_id g M s) + (j * Rk_d (Rk_id g M s) 1 + i)) / 256) = Rk_id g M s ∧ Rk_k (Rk_id g M s) 0 = g ∧ Rk_k (Rk_id g M s) 1 = M ∧ Rk_k (Rk_id g M s) 2 = s
  --> ⊢ Rk_T (Rk_o (Rk_id g M s) + (j * Rk_d (Rk_id g M s) 1 + i)) = Rkf g M s j i
  · simp only [Rk_T,h,Nat.add_sub_cancel_left,mdiv,mmod,if_true]
  --> h : ¬(j < Rk_d (Rk_id g M s) 0 ∧ i < Rk_d (Rk_id g M s) 1 ∧ Rk_b ((Rk_o (Rk_id g M s) + (j * Rk_d (Rk_id g M s) 1 + i)) / 256) = Rk_id g M s ∧ Rk_k (Rk_id g M s) 0 = g ∧ Rk_k (Rk_id g M s) 1 = M ∧ Rk_k (Rk_id g M s) 2 = s)
  --> ⊢ Rkf g M s j i = Rkf g M s j i
  · rfl
lemma Ub_eq (g M s i j : ℕ) : Ub g M s i j = Ubf g M s i j := by
  unfold Ub; dsimp only; split_ifs with h
  --> h : i < Ub_d (Ub_id g M s) 0 ∧ j < Ub_d (Ub_id g M s) 1 ∧ Ub_b ((Ub_o (Ub_id g M s) + (i * Ub_d (Ub_id g M s) 1 + j)) / 256) = Ub_id g M s ∧ Ub_k (Ub_id g M s) 0 = g ∧ Ub_k (Ub_id g M s) 1 = M ∧ Ub_k (Ub_id g M s) 2 = s
  --> ⊢ Ub_T (Ub_o (Ub_id g M s) + (i * Ub_d (Ub_id g M s) 1 + j)) = Ubf g M s i j
  · simp only [Ub_T,h,Nat.add_sub_cancel_left,mdiv,mmod,if_true]
  --> h : ¬(i < Ub_d (Ub_id g M s) 0 ∧ j < Ub_d (Ub_id g M s) 1 ∧ Ub_b ((Ub_o (Ub_id g M s) + (i * Ub_d (Ub_id g M s) 1 + j)) / 256) = Ub_id g M s ∧ Ub_k (Ub_id g M s) 0 = g ∧ Ub_k (Ub_id g M s) 1 = M ∧ Ub_k (Ub_id g M s) 2 = s)
  --> ⊢ Ubf g M s i j = Ubf g M s i j
  · rfl
lemma Uk_eq (g M s i : ℕ) : Uk g M s i = Ukf g M s i := …  -- left out, as it's much like another proof
lemma Rq_eq (g M s l : ℕ) : Rq g M s l = Rqf g M s l := …  -- left out, as it's much like another proof
lemma Yb_eq (g M s l i : ℕ) : Yb g M s l i = Ybf g M s l i := by
  unfold Yb; dsimp only; split_ifs with h
  --> h : l < Yb_d (Yb_id g M s) 0 ∧ i < Yb_d (Yb_id g M s) 1 ∧ Yb_b ((Yb_o (Yb_id g M s) + (l * Yb_d (Yb_id g M s) 1 + i)) / 256) = Yb_id g M s ∧ Yb_k (Yb_id g M s) 0 = g ∧ Yb_k (Yb_id g M s) 1 = M ∧ Yb_k (Yb_id g M s) 2 = s
  --> ⊢ Yb_T (Yb_o (Yb_id g M s) + (l * Yb_d (Yb_id g M s) 1 + i)) = Ybf g M s l i
  · simp only [Yb_T,h,Nat.add_sub_cancel_left,mdiv,mmod,if_true]
  --> h : ¬(l < Yb_d (Yb_id g M s) 0 ∧ i < Yb_d (Yb_id g M s) 1 ∧ Yb_b ((Yb_o (Yb_id g M s) + (l * Yb_d (Yb_id g M s) 1 + i)) / 256) = Yb_id g M s ∧ Yb_k (Yb_id g M s) 0 = g ∧ Yb_k (Yb_id g M s) 1 = M ∧ Yb_k (Yb_id g M s) 2 = s)
  --> ⊢ Ybf g M s l i = Ybf g M s l i
  · rfl
lemma Nr_eq (g M s a : ℕ) : Nr g M s a = Nrf g M s a := …  -- left out, as it's much like another proof
lemma Qx_eq (g M s a i : ℕ) : Qx g M s a i = Qxf g M s a i := by
  unfold Qx; dsimp only; split_ifs with h
  --> h : a < Qx_d (Qx_id g M s) 0 ∧ i < Qx_d (Qx_id g M s) 1 ∧ Qx_b ((Qx_o (Qx_id g M s) + (a * Qx_d (Qx_id g M s) 1 + i)) / 256) = Qx_id g M s ∧ Qx_k (Qx_id g M s) 0 = g ∧ Qx_k (Qx_id g M s) 1 = M ∧ Qx_k (Qx_id g M s) 2 = s
  --> ⊢ Qx_T (Qx_o (Qx_id g M s) + (a * Qx_d (Qx_id g M s) 1 + i)) = Qxf g M s a i
  · simp only [Qx_T,h,Nat.add_sub_cancel_left,mdiv,mmod,if_true]
  --> h : ¬(a < Qx_d (Qx_id g M s) 0 ∧ i < Qx_d (Qx_id g M s) 1 ∧ Qx_b ((Qx_o (Qx_id g M s) + (a * Qx_d (Qx_id g M s) 1 + i)) / 256) = Qx_id g M s ∧ Qx_k (Qx_id g M s) 0 = g ∧ Qx_k (Qx_id g M s) 1 = M ∧ Qx_k (Qx_id g M s) 2 = s)
  --> ⊢ Qxf g M s a i = Qxf g M s a i
  · rfl

-- Left out here: 28 repetitive declarations (Qy_eq, Sx_eq, Sy_eq, …, up).
end
noncomputable section
open MeasureTheory Finset Real
open scoped ComplexConjugate
section cls
variable {E F : Type} [NormedAddCommGroup E] [NormedAddCommGroup F] {K : Type} [RCLike K]
@[fun_prop] def Pb (f : E → F) : Prop := Continuous f ∧ ∃ (n : ℕ) (C : ℝ), 0 ≤ C ∧ ∀ x, ‖f x‖ ≤ C * (1+‖x‖)^n
@[fun_prop] def Dc (f : E → F) : Prop := Continuous f ∧ ∀ n : ℕ, ∃ C : ℝ, ∀ x, ‖f x‖ * (1+‖x‖)^n ≤ C
lemma Pb.of_bd {f : E → F} (h : Continuous f) (C : ℝ) (b : ∀ x, ‖f x‖ ≤ C) : Pb f :=
  ⟨h,0,C,(norm_nonneg _).trans (b 0),by simpa⟩
lemma Dc.bd {f : E → F} (h : Dc f) : ∃ C, ∀ x, ‖f x‖ ≤ C := by simpa using h.2 0
@[fun_prop] lemma Dc.pb {f : E → F} (h : Dc f) : Pb f := let ⟨C,b⟩ := h.bd; .of_bd h.1 C b
@[fun_prop] lemma Pb.const (c : F) : Pb (fun _ : E => c) := .of_bd continuous_const ‖c‖ (by simp)
@[fun_prop] lemma Pb.id : Pb (fun x : E => x) := ⟨continuous_id,1,1,by simp,by simp⟩
@[fun_prop] lemma Pb.comp {G : Type} [NormedAddCommGroup G] {f : F → G} {g : E → F} (a : Pb f) (b : Pb g) : Pb (fun x => f (g x)) := by
  obtain ⟨a,n,C,c,h⟩ := a
  --> a : Continuous f;  n : ℕ;  C : ℝ;  c : 0 ≤ C;  h : ∀ (x : F), ‖f x‖ ≤ C * (1 + ‖x‖) ^ n
  obtain ⟨b,m,D,d,k⟩ := b
  --> b : Continuous g;  m : ℕ;  D : ℝ;  d : 0 ≤ D;  k : ∀ (x : E), ‖g x‖ ≤ D * (1 + ‖x‖) ^ m
  refine ⟨a.comp b,m*n,C*(1+D)^n,by positivity,fun x => (h _).trans ?_⟩
  --> x : E  ⊢ C * (1 + ‖g x‖) ^ n ≤ C * (1 + D) ^ n * (1 + ‖x‖) ^ (m * n)
  rw [pow_mul,mul_assoc,← mul_pow]
  --> ⊢ C * (1 + ‖g x‖) ^ n ≤ C * ((1 + D) * (1 + ‖x‖) ^ m) ^ n
  have : 1 ≤ (1+‖x‖)^m := one_le_pow₀ (by simp)
  gcongr; /-> ⊢ 1 + ‖g x‖ ≤ (1 + D) * (1 + ‖x‖) ^ m -/ linarith [k x]
@[fun_prop] lemma Pb.add {f g : E → F} (a : Pb f) (b : Pb g) : Pb (fun x => f x + g x) := by
  obtain ⟨a,n,C,c,h⟩ := a
  obtain ⟨b,m,D,d,k⟩ := b
  refine ⟨a.add b,m+n,C+D,by positivity,fun x => (norm_add_le_of_le (h x) (k x)).trans ?_⟩
  rw [add_mul]; gcongr <;> simp
lemma Pb.mono {G : Type} [NormedAddCommGroup G] {f : E → F} {g : E → G} (a : Pb f) (c : Continuous g) (k : ∀ x, ‖g x‖ ≤ ‖f x‖) : Pb g :=
  let ⟨_,n,C,d,h⟩ := a; ⟨c,n,C,d,fun x => (k x).trans (h x)⟩
lemma Dc.mono {G : Type} [NormedAddCommGroup G] {f : E → F} {g : E → G} (a : Dc f) (c : Continuous g) (k : ∀ x, ‖g x‖ ≤ ‖f x‖) : Dc g :=
  ⟨c,fun n => (a.2 n).imp fun C h x => le_trans (by gcongr; exact k x) (h x)⟩
@[fun_prop] lemma Pb.mul {f g : E → K} (a : Pb f) (b : Pb g) : Pb (fun x => f x * g x) := by
  obtain ⟨a,n,C,c,h⟩ := a
  --> a : Continuous f;  n : ℕ;  C : ℝ;  c : 0 ≤ C;  h : ∀ (x : E), ‖f x‖ ≤ C * (1 + ‖x‖) ^ n
  obtain ⟨b,m,D,d,k⟩ := b
  --> b : Continuous g;  m : ℕ;  D : ℝ;  d : 0 ≤ D;  k : ∀ (x : E), ‖g x‖ ≤ D * (1 + ‖x‖) ^ m
  exact ⟨a.mul b,m+n,C*D,by positivity,fun x => (norm_mul_le_of_le (h x) (k x)).trans (le_of_eq (by ring))⟩
@[fun_prop] lemma Dc.mul {f g : E → K} (b : Dc g) (a : Pb f) : Dc (fun x => f x * g x) := by
  obtain ⟨a,n,C,c,h⟩ := a
  --> a : Continuous f;  n : ℕ;  C : ℝ;  c : 0 ≤ C;  h : ∀ (x : E), ‖f x‖ ≤ C * (1 + ‖x‖) ^ n
  refine ⟨a.mul b.1,fun m => ?_⟩
  --> m : ℕ  ⊢ ∃ C, ∀ (x : E), ‖(fun x => f x * g x) x‖ * (1 + ‖x‖) ^ m ≤ C
  obtain ⟨D,k⟩ := b.2 (n+m)
  --> D : ℝ;  k : ∀ (x : E), ‖g x‖ * (1 + ‖x‖) ^ (n + m) ≤ D
  refine ⟨C*D,fun x => ?_⟩
  --> x : E  ⊢ ‖(fun x => f x * g x) x‖ * (1 + ‖x‖) ^ m ≤ C * D
  grw [norm_mul,h x,← k x]; apply le_of_eq; /-> ⊢ C * (1 + ‖x‖) ^ n * ‖g x‖ * (1 + ‖x‖) ^ m = C * (‖g x‖ * (1 + ‖x‖) ^ (n + m)) -/ ring
@[fun_prop] lemma Dc.mul' {f g : E → K} (a : Dc f) (b : Pb g) : Dc (fun x => f x * g x) := by
  simpa only [mul_comm] using a.mul b
@[fun_prop] lemma Dc.add {f g : E → F} (a : Dc f) (b : Dc g) : Dc (fun x => f x + g x) := by
  refine ⟨a.1.add b.1,fun m => ?_⟩
  --> m : ℕ  ⊢ ∃ C, ∀ (x : E), ‖(fun x => f x + g x) x‖ * (1 + ‖x‖) ^ m ≤ C
  obtain ⟨C,h⟩ := a.2 m
  --> C : ℝ;  h : ∀ (x : E), ‖f x‖ * (1 + ‖x‖) ^ m ≤ C
  obtain ⟨D,k⟩ := b.2 m
  --> D : ℝ;  k : ∀ (x : E), ‖g x‖ * (1 + ‖x‖) ^ m ≤ D
  refine ⟨C+D,fun x => ?_⟩
  --> x : E  ⊢ ‖(fun x => f x + g x) x‖ * (1 + ‖x‖) ^ m ≤ C + D
  grw [norm_add_le,add_mul,h x,k x]
lemma Dc.zero : Dc (fun _ : E => (0:F)) := ⟨continuous_const,fun _ => ⟨0,by simp⟩⟩
@[fun_prop] lemma Pb.neg {f : E → F} (a : Pb f) : Pb (fun x => -f x) := a.mono a.1.neg (by simp)
@[fun_prop] lemma Pb.norm {f : E → F} (a : Pb f) : Pb (fun x => ‖f x‖) := a.mono a.1.norm (by simp)
@[fun_prop] lemma Pb.sub {f g : E → F} (a : Pb f) (b : Pb g) : Pb (fun x => f x - g x) := by simpa only [sub_eq_add_neg] using a.add b.neg
@[fun_prop] lemma Pb.ofR {f : E → ℝ} (a : Pb f) : Pb (fun x => (f x : ℂ)) := a.mono (Complex.continuous_ofReal.comp a.1) (by simp)
@[fun_prop] lemma Pb.cj {f : E → ℂ} (a : Pb f) : Pb (fun x => conj (f x)) := a.mono (Complex.continuous_conj.comp a.1) (by simp)
@[fun_prop] lemma Pb.re {f : E → ℂ} (a : Pb f) : Pb (fun x => (f x).re) := a.mono (Complex.continuous_re.comp a.1) fun _ => Complex.abs_re_le_norm _
@[fun_prop] lemma Pb.im {f : E → ℂ} (a : Pb f) : Pb (fun x => (f x).im) := a.mono (Complex.continuous_im.comp a.1) fun _ => Complex.abs_im_le_norm _
lemma Pb.sum {ι : Type} {s : Finset ι} {f : ι → E → F} (a : ∀ i ∈ s, Pb (f i)) : Pb (fun x => ∑ i ∈ s, f i x) := by
  classical
  induction s using Finset.induction_on with
  | empty => simp only [sum_empty]; first | exact Dc.zero | exact Pb.const _
  | insert i s h ih => simp only [sum_insert h]; exact (a i (by simp)).add (ih fun j h => a j (by simp [h]))
@[fun_prop] lemma Pb.sum' {ι : Type} {s : Finset ι} {f : ι → E → F} (a : ∀ i, Pb (fun x => f i x)) : Pb (fun x => ∑ i ∈ s, f i x) := .sum fun i _ => a i
@[fun_prop] lemma Pb.div {f : E → K} (a : Pb f) (c : K) : Pb (fun x => f x / c) := by simp only [div_eq_mul_inv]; /-> ⊢ Pb fun x => f x * c⁻¹ -/ fun_prop
@[fun_prop] lemma Dc.neg {f : E → F} (a : Dc f) : Dc (fun x => -f x) := a.mono a.1.neg (by simp)
@[fun_prop] lemma Dc.norm {f : E → F} (a : Dc f) : Dc (fun x => ‖f x‖) := a.mono a.1.norm (by simp)
@[fun_prop] lemma Dc.sub {f g : E → F} (a : Dc f) (b : Dc g) : Dc (fun x => f x - g x) := by simpa only [sub_eq_add_neg] using a.add b.neg
@[fun_prop] lemma Dc.ofR {f : E → ℝ} (a : Dc f) : Dc (fun x => (f x : ℂ)) := a.mono (Complex.continuous_ofReal.comp a.1) (by simp)
@[fun_prop] lemma Dc.cj {f : E → ℂ} (a : Dc f) : Dc (fun x => conj (f x)) := a.mono (Complex.continuous_conj.comp a.1) (by simp)
@[fun_prop] lemma Dc.re {f : E → ℂ} (a : Dc f) : Dc (fun x => (f x).re) := a.mono (Complex.continuous_re.comp a.1) fun _ => Complex.abs_re_le_norm _
@[fun_prop] lemma Dc.im {f : E → ℂ} (a : Dc f) : Dc (fun x => (f x).im) := a.mono (Complex.continuous_im.comp a.1) fun _ => Complex.abs_im_le_norm _
lemma Dc.sum {ι : Type} {s : Finset ι} {f : ι → E → F} (a : ∀ i ∈ s, Dc (f i)) : Dc (fun x => ∑ i ∈ s, f i x) := by
  classical
  induction s using Finset.induction_on with
  --> a : ∀ i ∈ ∅, Dc (f i)  ⊢ Dc fun x => ∑ i ∈ ∅, f i x
  | empty => simp only [sum_empty]; /-> ⊢ Dc fun x => 0 -/ first | exact Dc.zero | exact Pb.const _
  --> i : ι;  h : i ∉ s;  ih : (∀ i ∈ s, Dc (f i)) → Dc fun x => ∑ i ∈ s, f i x
  --> a : ∀ i_1 ∈ insert i s, Dc (f i_1)  ⊢ Dc fun x => ∑ i ∈ insert i s, f i x
  | insert i s h ih => simp only [sum_insert h]; /-> ⊢ Dc fun x => f i x + ∑ i ∈ s, f i x -/ exact (a i (by simp)).add (ih fun j h => a j (by simp [h]))
@[fun_prop] lemma Dc.sum' {ι : Type} {s : Finset ι} {f : ι → E → F} (a : ∀ i, Dc (fun x => f i x)) : Dc (fun x => ∑ i ∈ s, f i x) := .sum fun i _ => a i
@[fun_prop] lemma Dc.div {f : E → K} (a : Dc f) (c : K) : Dc (fun x => f x / c) := by simp only [div_eq_mul_inv]; /-> ⊢ Dc fun x => f x * c⁻¹ -/ fun_prop
@[fun_prop] lemma Pb.pow {f : E → K} (a : Pb f) (n : ℕ) : Pb (fun x => f x ^ n) := by
  induction n with
  --> ⊢ Pb fun x => f x ^ 0
  | zero => simpa using Pb.const _
  --> h : Pb fun x => f x ^ n  ⊢ Pb fun x => f x ^ (n + 1)
  | succ n h => simpa only [pow_succ] using h.mul a
@[fun_prop] lemma Dc.sq {f : E → K} (a : Dc f) : Dc (fun x => f x ^ 2) := by simpa only [pow_two] using a.mul a.pb
@[fun_prop] lemma Pb.fst {G : Type} [NormedAddCommGroup G] {f : E → F × G} (a : Pb f) : Pb (fun x => (f x).1) := a.mono a.1.fst fun _ => norm_fst_le _
@[fun_prop] lemma Pb.snd {G : Type} [NormedAddCommGroup G] {f : E → F × G} (a : Pb f) : Pb (fun x => (f x).2) := a.mono a.1.snd fun _ => norm_snd_le _
@[fun_prop] lemma Pb.app {n : ℕ} (i : Fin n) : Pb (fun x : Fin n → E => x i) := Pb.id.mono (continuous_apply i) fun x => norm_le_pi_norm x i
lemma Dc.of_cs {f : E → F} (c : Continuous f) (h : HasCompactSupport f) : Dc f := by
  refine ⟨c,fun n => ?_⟩
  --> n : ℕ  ⊢ ∃ C, ∀ (x : E), ‖f x‖ * (1 + ‖x‖) ^ n ≤ C
  obtain ⟨C,k⟩ := (h.norm.mul_right (f' := fun x => (1+‖x‖)^n)).exists_bound_of_continuous (by fun_prop)
  --> C : ℝ;  k : ∀ (x : E), ‖((fun x => ‖f x‖) * fun x => (1 + ‖x‖) ^ n) x‖ ≤ C
  exact ⟨C,fun x => (le_abs_self _).trans (k x)⟩
lemma Dc.cmp {G : Type} [NormedAddCommGroup G] {f : F → G} (a : Dc f) {g : E → F} (c : Continuous g) (h : ∀ x, ‖x‖ ≤ ‖g x‖) : Dc (fun x => f (g x)) :=
  ⟨a.1.comp c,fun n => (a.2 n).imp fun C k x => le_trans (by gcongr; exact h x) (k (g x))⟩
lemma Dc.tens {f : E → K} {g : F → K} (a : Dc f) (b : Dc g) : Dc (fun x : E × F => f x.1 * g x.2) := by
  refine ⟨a.1.fst'.mul b.1.snd',fun m => ?_⟩
  --> m : ℕ  ⊢ ∃ C, ∀ (x : E × F), ‖(fun x => f x.1 * g x.2) x‖ * (1 + ‖x‖) ^ m ≤ C
  obtain ⟨C,h⟩ := a.2 m
  --> C : ℝ;  h : ∀ (x : E), ‖f x‖ * (1 + ‖x‖) ^ m ≤ C
  obtain ⟨D,k⟩ := b.2 m
  --> D : ℝ;  k : ∀ (x : F), ‖g x‖ * (1 + ‖x‖) ^ m ≤ D
  refine ⟨C*D,fun x => le_trans ?_ (mul_le_mul (h x.1) (k x.2) (by positivity) (le_trans (by positivity) (h 0)))⟩
  --> x : E × F
  --> ⊢ ‖(fun x => f x.1 * g x.2) x‖ * (1 + ‖x‖) ^ m ≤ ‖f x.1‖ * (1 + ‖x.1‖) ^ m * (‖g x.2‖ * (1 + ‖x.2‖) ^ m)
  rw [norm_mul,mul_mul_mul_comm,← mul_pow]; gcongr
  --> ⊢ 1 + ‖x‖ ≤ (1 + ‖x.1‖) * (1 + ‖x.2‖)
  have := norm_nonneg x.1; have := norm_nonneg x.2
  --> this✝ : 0 ≤ ‖x.1‖;  this : 0 ≤ ‖x.2‖
  rw [Prod.norm_def]; /-> ⊢ 1 + max ‖x.1‖ ‖x.2‖ ≤ (1 + ‖x.1‖) * (1 + ‖x.2‖) -/ rcases max_choice ‖x.1‖ ‖x.2‖ with e|e <;> rw [e] <;> nlinarith
def ga (a : ℝ) (c x : E) : ℝ := exp (-a*‖x-c‖^2)
lemma ga_pos (a : ℝ) (c x : E) : 0 < ga a c x := exp_pos _
@[fun_prop] lemma ga_pb {a : ℝ} (h : 0 ≤ a) (c : E) : Pb (fun x => ga a c x) :=
  .of_bd (by unfold ga; fun_prop) 1 fun x => by simp [ga]; /-> ⊢ 0 ≤ a * ‖x - c‖ ^ 2 -/ positivity
@[fun_prop] lemma ga_dc {a : ℝ} (h : 0 < a) (c : E) : Dc (fun x => ga a c x) := by
  refine ⟨(ga_pb h.le c).1,fun n => ⟨exp (n*‖c‖+n^2/(4*a)),fun x => ?_⟩⟩
  --> n : ℕ;  x : E  ⊢ ‖(fun x => ga a c x) x‖ * (1 + ‖x‖) ^ n ≤ rexp (↑n * ‖c‖ + ↑n ^ 2 / (4 * a))
  have : 1+‖x‖ ≤ exp (‖x-c‖+‖c‖) := by linarith [add_one_le_exp (‖x-c‖+‖c‖),norm_sub_norm_le x c]
  grw [this]
  --> ⊢ ‖(fun x => ga a c x) x‖ * rexp (‖x - c‖ + ‖c‖) ^ n ≤ rexp (↑n * ‖c‖ + ↑n ^ 2 / (4 * a))
  simp only [ga]; rw [norm_eq_abs,abs_exp,← exp_nat_mul,← exp_add,exp_le_exp]
  --> ⊢ -a * ‖x - c‖ ^ 2 + ↑n * (‖x - c‖ + ‖c‖) ≤ ↑n * ‖c‖ + ↑n ^ 2 / (4 * a)
  have : -a*‖x-c‖^2+n*‖x-c‖ ≤ n^2/(4*a) := by rw [le_div_iff₀ (by positivity)]; /-> ⊢ (-a * ‖x - c‖ ^ 2 + ↑n * ‖x - c‖) * (4 * a) ≤ ↑n ^ 2 -/ nlinarith [sq_nonneg (2*a*‖x-c‖-n)]
  linarith
variable [NormedSpace ℝ E]
lemma Pb.clm [NormedSpace ℝ F] (L : E →L[ℝ] F) : Pb (fun x => L x) := ⟨L.continuous,1,‖L‖,by simp,fun x => (L.le_opNorm x).trans (by gcongr; /-> ⊢ ‖x‖ ≤ (1 + ‖x‖) ^ 1 -/ simp)⟩
def dd (v : E) (f : E → ℝ) (x : E) : ℝ := fderiv ℝ f x v
lemma dd_line {f : E → ℝ} (h : Differentiable ℝ f) (x v : E) : HasDerivAt (fun t : ℝ => f (x+t•v)) (dd v f x) 0 :=
  (h x).hasFDerivAt.hasLineDerivAt v
lemma dd_eq {f : E → ℝ} (h : Differentiable ℝ f) {x v : E} {d : ℝ} (k : HasDerivAt (fun t : ℝ => f (x+t•v)) d 0) : dd v f x = d := (dd_line h x v).unique k
lemma dd_mul {f g : E → ℝ} (h : Differentiable ℝ f) (k : Differentiable ℝ g) (x v : E) : dd v (fun x => f x*g x) x = dd v f x*g x+f x*dd v g x := by
  simpa using dd_eq (h.fun_mul k) ((dd_line h x v).fun_mul (dd_line k x v))
lemma dd_add {f g : E → ℝ} (h : Differentiable ℝ f) (k : Differentiable ℝ g) (x v : E) : dd v (fun x => f x+g x) x = dd v f x+dd v g x :=
  dd_eq (h.add k) ((dd_line h x v).add (dd_line k x v))
lemma dd_sub {f g : E → ℝ} (h : Differentiable ℝ f) (k : Differentiable ℝ g) (x v : E) : dd v (fun x => f x-g x) x = dd v f x-dd v g x :=
  dd_eq (h.sub k) ((dd_line h x v).sub (dd_line k x v))
@[simp] lemma dd_const (c : ℝ) (v x : E) : dd v (fun _ => c) x = 0 := by simp [dd]
lemma dd_cm {f : E → ℝ} (h : Differentiable ℝ f) (c : ℝ) (x v : E) : dd v (fun x => c*f x) x = c*dd v f x := by
  simp [dd_mul (differentiable_const c) h]
structure Sm (f : E → ℝ) : Prop where
  cd : ContDiff ℝ (⊤:ℕ∞) f
  dc : Dc f
  d : ∀ v, Dc (fun x => dd v f x)
lemma Sm.df {f : E → ℝ} (h : Sm f) : Differentiable ℝ f := h.cd.differentiable (by simp)
lemma dd_cont {f : E → ℝ} (h : ContDiff ℝ (⊤:ℕ∞) f) (v : E) : Continuous (fun x => dd v f x) := (h.continuous_fderiv (by simp)).clm_apply continuous_const
lemma Sm.of_cs {f : E → ℝ} (h : ContDiff ℝ (⊤:ℕ∞) f) (k : HasCompactSupport f) : Sm f :=
  ⟨h,.of_cs h.continuous k,fun v => .of_cs (dd_cont h v) (k.fderiv_apply ℝ v)⟩
lemma Sm.add {f g : E → ℝ} (h : Sm f) (k : Sm g) : Sm (fun x => f x+g x) := ⟨h.1.add k.1,h.2.add k.2,fun v => by simpa only [dd_add h.df k.df] using (h.d v).add (k.d v)⟩
lemma Sm.sub {f g : E → ℝ} (h : Sm f) (k : Sm g) : Sm (fun x => f x-g x) := ⟨h.1.sub k.1,h.2.sub k.2,fun v => by simpa only [dd_sub h.df k.df] using (h.d v).sub (k.d v)⟩
lemma Sm.cm {f : E → ℝ} (h : Sm f) (c : ℝ) : Sm (fun x => c*f x) := ⟨contDiff_const.mul h.1,h.2.mul (.const c),fun v => by simpa only [dd_cm h.df] using (h.d v).mul (.const c)⟩
lemma Sm.zero : Sm (fun _ : E => 0) := ⟨contDiff_const,.zero,fun v => by simpa using Dc.zero⟩
lemma dd_sum {ι : Type} (s : Finset ι) {f : ι → E → ℝ} (h : ∀ i, Sm (f i)) (x v : E) : dd v (fun x => ∑ i ∈ s, f i x) x = ∑ i ∈ s, dd v (f i) x :=
  dd_eq (Differentiable.fun_sum fun i _ => (h i).df) (HasDerivAt.fun_sum fun i _ => dd_line (h i).df x v)
lemma Sm.sum {ι : Type} (s : Finset ι) {f : ι → E → ℝ} (h : ∀ i, Sm (f i)) : Sm (fun x => ∑ i ∈ s, f i x) :=
  ⟨ContDiff.sum fun i _ => (h i).1,.sum' fun i => (h i).2,fun v => by simp only [dd_sum s h]; /-> ⊢ Dc fun x => ∑ i ∈ s, dd v (f i) x -/ exact .sum' fun i => (h i).d v⟩
variable [FiniteDimensional ℝ E] [MeasureSpace E] [BorelSpace E] [(volume : Measure E).IsAddHaarMeasure]
lemma int_w : Integrable (fun x : E => ((1+‖x‖)^(Module.finrank ℝ E+1))⁻¹) := by
  refine (integrable_one_add_norm (E := E) (μ := volume) (r := (Module.finrank ℝ E+1:ℕ)) (by simp)).congr (.of_forall fun x => ?_)
  simp only []; rw [rpow_neg (by positivity),rpow_natCast]
lemma Dc.int {f : E → F} (a : Dc f) : Integrable f := by
  obtain ⟨C,h⟩ := a.2 (Module.finrank ℝ E+1)
  --> C : ℝ;  h : ∀ (x : E), ‖f x‖ * (1 + ‖x‖) ^ (Module.finrank ℝ E + 1) ≤ C
  exact (int_w.const_mul C).mono' a.1.aestronglyMeasurable (.of_forall fun x => (le_mul_inv_iff₀ (by positivity)).2 (h x))
lemma iadd {f g : E → K} (a : Dc f) (b : Dc g) : ∫ x, f x+g x = (∫ x, f x)+∫ x, g x := integral_add a.int b.int
lemma isub {f g : E → K} (a : Dc f) (b : Dc g) : ∫ x, f x-g x = (∫ x, f x)-∫ x, g x := integral_sub a.int b.int
lemma isum {ι : Type} {s : Finset ι} {f : ι → E → K} (a : ∀ i, Dc (fun x => f i x)) : ∫ x, ∑ i ∈ s, f i x = ∑ i ∈ s, ∫ x, f i x := integral_finset_sum _ fun i _ => (a i).int
lemma imono {f g : E → ℝ} (h : ∀ x, f x ≤ g x) (a : Dc f) (b : Dc g) : ∫ x, f x ≤ ∫ x, g x := integral_mono a.int b.int h
lemma icg {α : Type} [MeasureSpace α] {f g : α → K} (h : ∀ x, f x = g x) : ∫ x, f x = ∫ x, g x := by simp only [h]
lemma ire {f : E → ℂ} (a : Dc f) : ∫ x, (f x).re = (∫ x, f x).re := integral_re a.int
lemma iim {f : E → ℂ} (a : Dc f) : ∫ x, (f x).im = (∫ x, f x).im := integral_im a.int
lemma ibp {f g : E → ℝ} (h : Sm f) (k : Differentiable ℝ g) (v : E) (a : Pb g) (b : Pb (fun x => dd v g x)) : ∫ x, g x*dd v f x = -∫ x, dd v g x*f x :=
  integral_mul_fderiv_eq_neg_fderiv_mul_of_integrable (h.dc.mul b).int ((h.d v).mul a).int (h.dc.mul a).int (fun x _ => k x) (fun x _ => h.df x)
end cls
instance : (volume : Measure (Space × Space)).IsAddHaarMeasure := Measure.prod.instIsAddHaarMeasure _ _
instance (n : ℕ) : (volume : Measure (Space × (Fin n → Space))).IsAddHaarMeasure := Measure.prod.instIsAddHaarMeasure _ _
macro "fp" : tactic => `(tactic| (intros; fun_prop (disch := first | assumption | positivity)))
macro "ilin" loc:(Lean.Parser.Tactic.location)? : tactic => `(tactic| simp (disch := fp) only [iadd,isub,isum,integral_const_mul] $[$loc]?)
macro "sc" i:(ppSpace colGt ident)+ : tactic => do
  let mut t ← `(tactic| skip)
  for x in i do t ← `(tactic| ($t; refine Finset.sum_congr rfl fun $x _ => ?_))
  return t
def ee (k : Fin 3) : Space := EuclideanSpace.single k 1
def ax (z : ℝ) : Space := !₂[0,0,z]
lemma nsq (x : Space) : ‖x‖^2 = x 0^2+x 1^2+x 2^2 := by simp [EuclideanSpace.norm_sq_eq,Fin.sum_univ_three]
@[fun_prop] lemma Pb.co (k : Fin 3) : Pb (fun x : Space => x k) := Pb.clm (EuclideanSpace.proj k)
@[fun_prop] lemma ga_cd (a : ℝ) (c : Space) : ContDiff ℝ (⊤:ℕ∞) (fun x => ga a c x) := by simp only [ga,nsq,PiLp.sub_apply]; /-> ⊢ ContDiff ℝ ↑⊤ fun x => rexp (-a * ((x.ofLp 0 - c.ofLp 0) ^ 2 + (x.ofLp 1 - c.ofLp 1) ^ 2 + (x.ofLp 2 - c.ofLp 2) ^ 2)) -/ fun_prop
lemma ln_d (a b : ℝ) : HasDerivAt (fun t : ℝ => a+t*b) b 0 := by simpa using ((hasDerivAt_id (0:ℝ)).mul_const b).const_add a
def dt (v x : Space) : ℝ := v 0*x 0+v 1*x 1+v 2*x 2
@[fun_prop] lemma dt_pb (v : Space) : Pb (fun x => dt v x) := by unfold dt; /-> ⊢ Pb fun x => v.ofLp 0 * x.ofLp 0 + v.ofLp 1 * x.ofLp 1 + v.ofLp 2 * x.ofLp 2 -/ fp
@[fun_prop] lemma dt_cd (v : Space) : Differentiable ℝ (fun x => dt v x) := by unfold dt; /-> ⊢ Differentiable ℝ fun x => v.ofLp 0 * x.ofLp 0 + v.ofLp 1 * x.ofLp 1 + v.ofLp 2 * x.ofLp 2 -/ fp
lemma dt_ee (k : Fin 3) (x : Space) : dt (ee k) x = x k := by fin_cases k <;> simp [dt,ee]
lemma dt_dd (u v c x : Space) : dd v (fun x => dt u (x-c)) x = dt u v := by
  apply dd_eq (by fp); convert ln_d (dt u (x-c)) (dt u v) using 2; simp [dt]; /-> x✝ : ℝ  ⊢ u.ofLp 0 * (x.ofLp 0 + x✝ * v.ofLp 0 - c.ofLp 0) + u.ofLp 1 * (x.ofLp 1 + x✝ * v.ofLp 1 - c.ofLp 1) + u.ofLp 2 * (x.ofLp 2 + x✝ * v.ofLp 2 - c.ofLp 2) = u.ofLp 0 * (x.ofLp 0 - c.ofLp 0) + u.ofLp 1 * (x.ofLp 1 - c.ofLp 1) + u.ofLp 2 * (x.ofLp 2 - c.ofLp 2) + x✝ * (u.ofLp 0 * v.ofLp 0 + u.ofLp 1 * v.ofLp 1 + u.ofLp 2 * v.ofLp 2) -/ ring
lemma nsq_d (x v : Space) : HasDerivAt (fun t : ℝ => ‖x+t•v‖^2) (2*dt v x) 0 := by
  have h := fun k => (ln_d (x k) (v k)).fun_pow 2
  --> h : ∀ (k : Fin 3), HasDerivAt (fun i => (x.ofLp k + i * v.ofLp k) ^ 2) (↑2 * (x.ofLp k + 0 * v.ofLp k) ^ (2 - 1) * v.ofLp k) 0
  simp only [nsq]
  --> ⊢ HasDerivAt (fun t => (x + t • v).ofLp 0 ^ 2 + (x + t • v).ofLp 1 ^ 2 + (x + t • v).ofLp 2 ^ 2) (2 * dt v x) 0
  exact (((h 0).fun_add (h 1)).fun_add (h 2)).congr_deriv (by simp [dt]; /-> ⊢ 2 * x.ofLp 0 * v.ofLp 0 + 2 * x.ofLp 1 * v.ofLp 1 + 2 * x.ofLp 2 * v.ofLp 2 = 2 * (v.ofLp 0 * x.ofLp 0 + v.ofLp 1 * x.ofLp 1 + v.ofLp 2 * x.ofLp 2) -/ ring)
@[fun_prop] lemma ga_df (a : ℝ) (c : Space) : Differentiable ℝ (fun x => ga a c x) := (ga_cd a c).differentiable (by simp)
lemma ga_dd (a : ℝ) (c v x : Space) : dd v (ga a c) x = -2*a*dt v (x-c)*ga a c x := by
  apply dd_eq (ga_df a c)
  --> ⊢ HasDerivAt (fun t => ga a c (x + t • v)) (-2 * a * dt v (x - c) * ga a c x) 0
  simp only [ga,add_sub_right_comm]
  --> ⊢ HasDerivAt (fun t => rexp (-a * ‖x - c + t • v‖ ^ 2)) (-2 * a * dt v (x - c) * rexp (-a * ‖x - c‖ ^ 2)) 0
  exact ((nsq_d (x-c) v).const_mul (-a)).exp.congr_deriv (by simp; /-> ⊢ rexp (-(a * ‖x - c‖ ^ 2)) * (a * (2 * dt v (x - c))) = 2 * a * dt v (x - c) * rexp (-(a * ‖x - c‖ ^ 2)) -/ ring)
lemma ga_sm {a : ℝ} (h : 0 < a) (c : Space) : Sm (ga a c) := ⟨ga_cd a c,ga_dc h c,fun v => by simp only [ga_dd]; /-> ⊢ Dc fun x => -2 * a * dt v (x - c) * ga a c x -/ fp⟩
def nu (p : ℝ) : ℝ := π/p*√(π/p)
lemma nu_pos {p : ℝ} (h : 0 < p) : 0 < nu p := by unfold nu; positivity
lemma ga_int {p : ℝ} (h : 0 < p) (c : Space) : ∫ x, ga p c x = nu p := by
  unfold ga
  --> ⊢ ∫ (x : Space), rexp (-p * ‖x - c‖ ^ 2) = nu p
  rw [integral_sub_right_eq_self (fun x : Space => exp (-p*‖x‖^2)),GaussianFourier.integral_rexp_neg_mul_sq_norm h,nu,sqrt_eq_rpow,← rpow_one_add' (by positivity)] <;> norm_num
lemma ga_mul {a b : ℝ} (h : a+b ≠ 0) (c d x : Space) : ga a c x*ga b d x = exp (-(a*b/(a+b))*‖c-d‖^2)*ga (a+b) ((a/(a+b))•c+(b/(a+b))•d) x := by
  simp only [ga,← exp_add,nsq]; congr 1; simp; field_simp; ring
def gr2 (u : Space → ℝ) (x : Space) : ℝ := ∑ k, dd (ee k) u x^2
lemma Sm.g2 {u : Space → ℝ} (h : Sm u) : Dc (fun x => gr2 u x) := .sum' fun _ => (h.d _).sq
end
noncomputable section
open MeasureTheory Finset Real
def rt (t : ℝ) (p : Space × Space) : Space × Space := (cos t•p.1+sin t•p.2, (-sin t)•p.1+cos t•p.2)
lemma rt_mp (t : ℝ) (h : 0 ≤ cos t) : MeasurePreserving (rt t) := …  -- left out, as it's proved elsewhere
lemma mom2 {t : ℝ} (h : 0 < t) (v : Space) : ∫ x, dt v x^2*ga t 0 x = dt v v*nu t/(2*t) := by
  have := ibp (ga_sm h 0) (g := fun x => dt v (x-0)) (by fp) v (by fp) (by simp only [dt_dd]; /-> ⊢ Pb fun x => dt v v -/ fp)
  --> this : ∫ (x : Space), dt v (x - 0) * dd v (ga t 0) x = -∫ (x : Space), dd v (fun x => dt v (x - 0)) x * ga t 0 x
  simp only [dt_dd,ga_dd] at this
  --> this : ∫ (x : Space), dt v (x - 0) * (-2 * t * dt v (x - 0) * ga t 0 x) = -∫ (x : Space), dt v v * ga t 0 x
  rw [icg (g := fun x => (-2*t)*(dt v x^2*ga t 0 x)) (by intro x; simp; ring)] at this
  --> this : ∫ (x : Space), -2 * t * (dt v x ^ 2 * ga t 0 x) = -∫ (x : Space), dt v v * ga t 0 x
  simp only [integral_const_mul,ga_int h] at this
  --> this : -2 * t * ∫ (a : Space), dt v a ^ 2 * ga t 0 a = -(dt v v * nu t)
  rw [eq_div_iff (by positivity)]; /-> ⊢ (∫ (x : Space), dt v x ^ 2 * ga t 0 x) * (2 * t) = dt v v * nu t -/ linarith
lemma dd_dt (u : Space → ℝ) (v x : Space) : dd v u x = dt !₂[dd (ee 0) u x,dd (ee 1) u x,dd (ee 2) u x] v := by
  have : v = v 0•ee 0+v 1•ee 1+v 2•ee 2 := by ext i; /-> i : Fin 3  ⊢ v.ofLp i = (v.ofLp 0 • ee 0 + v.ofLp 1 • ee 1 + v.ofLp 2 • ee 2).ofLp i -/ fin_cases i <;> simp [ee]
  conv_lhs => rw [this]
  --> ⊢ dd (v.ofLp 0 • ee 0 + v.ofLp 1 • ee 1 + v.ofLp 2 • ee 2) u x = …
  simp [dd,dt]; /-> ⊢ v.ofLp 0 * (fderiv ℝ u x) (ee 0) + v.ofLp 1 * (fderiv ℝ u x) (ee 1) + v.ofLp 2 * (fderiv ℝ u x) (ee 2) = (fderiv ℝ u x) (ee 0) * v.ofLp 0 + (fderiv ℝ u x) (ee 1) * v.ofLp 1 + (fderiv ℝ u x) (ee 2) * v.ofLp 2 -/ ring
lemma iprod {f : Space × Space → ℝ} (h : Dc f) : ∫ p, f p = ∫ x, ∫ y, f (x,y) := integral_prod f h.int
lemma poin0 {u : Space → ℝ} (h : Sm u) {t : ℝ} (ht : 0 < t) (c : Space) :
    ∫ x, u (x+c)^2*ga t 0 x ≤ (∫ x, u (x+c)*ga t 0 x)^2/nu t+0.62/t*∫ x, gr2 u (x+c)*ga t 0 x := by
  have := h.dc.pb; have := fun v => (h.d v).pb
  --> this✝ : Pb u;  this : ∀ (v : Space), Pb fun x => dd v u x
  let w (p : Space × Space) := ga t 0 p.1*ga t 0 p.2
  have dw : Dc w := (ga_dc ht 0).tens (ga_dc ht 0)
  have w0 (p) : 0 ≤ w p := (mul_pos (ga_pos _ _ _) (ga_pos _ _ _)).le
  have wr (s p) : w (rt s p) = w p := by
    simp only [w,ga,← exp_add,nsq]; congr 1; simp [rt]; have := sin_sq_add_cos_sq s; /-> this : sin s ^ 2 + cos s ^ 2 = 1  ⊢ (long) -/ grind
  let D (p : Space × Space) := dd p.2 u (p.1+c)
  have pD : Pb D := by simp only [D]; conv => { enter [1,p]; rw [dd_dt] }; simp [dt]; /-> ⊢ Pb fun p => dd (ee 0) u (p.1 + c) * p.2.ofLp 0 + dd (ee 1) u (p.1 + c) * p.2.ofLp 1 + dd (ee 2) u (p.1 + c) * p.2.ofLp 2 -/ fp
  let F (p) := D p^2*w p
  have dF : Dc F := dw.mul (pD.pow 2)
  have cF := dF.1; have cD := pD.1
  --> cF : Continuous F;  cD : Continuous D
  set G := ∫ x, gr2 u (x+c)*ga t 0 x
  --> ⊢ ∫ (x : Space), u (x + c) ^ 2 * ga t 0 x ≤ (∫ (x : Space), u (x + c) * ga t 0 x) ^ 2 / nu t + 0.62 / t * G
  have G0 : 0 ≤ G := integral_nonneg fun x => by unfold gr2 ga; /-> x : Space  ⊢ 0 x ≤ (∑ k, dd (ee k) u (x + c) ^ 2) * rexp (-t * ‖x - 0‖ ^ 2) -/ positivity
  have iF : ∫ p, F p = nu t/(2*t)*G := by
    rw [iprod dF,← integral_const_mul]; refine icg fun x => ?_
    --> x : Space  ⊢ ∫ (y : Space), F (x, y) = nu t / (2 * t) * (gr2 u (x + c) * ga t 0 x)
    simp only [F,D,w]
    --> ⊢ ∫ (y : Space), dd y u (x + c) ^ 2 * (ga t 0 x * ga t 0 y) = nu t / (2 * t) * (gr2 u (x + c) * ga t 0 x)
    conv_lhs => enter [2,y]; rw [dd_dt,mul_left_comm]
    --> ⊢ ∫ (y : Space), ga t 0 x * (dt !₂[dd (ee 0) u (x + c), dd (ee 1) u (x + c), dd (ee 2) u (x + c)] y ^ 2 * ga t 0 y) = …
    rw [integral_const_mul,mom2 ht]; simp [dt,gr2,Fin.sum_univ_three]; /-> ⊢ ga t 0 x * ((dd (ee 0) u (x + c) * dd (ee 0) u (x + c) + dd (ee 1) u (x + c) * dd (ee 1) u (x + c) + dd (ee 2) u (x + c) * dd (ee 2) u (x + c)) * nu t / (2 * t)) = nu t / (2 * t) * ((dd (ee 0) u (x + c) ^ 2 + dd (ee 1) u (x + c) ^ 2 + dd (ee 2) u (x + c) ^ 2) * ga t 0 x) -/ ring
  have hp : 0 ≤ π/2 := by positivity
  have mp (s) (hs : s ∈ Set.Ioc 0 (π/2)) := rt_mp s (cos_nonneg_of_mem_Icc ⟨by linarith [hs.1],hs.2⟩)
  --> mp : ∀ s ∈ Set.Ioc 0 (π / 2), MeasurePreserving (rt s) volume volume
  have ir (s) (hs : s ∈ Set.Ioc 0 (π/2)) : ∫ p, F (rt s p) = ∫ p, F p := by
    rw [← integral_map (mp s hs).aemeasurable cF.aestronglyMeasurable,(mp s hs).map_eq]
  have I : Integrable (Function.uncurry fun s p => F (rt s p)) ((volume.restrict (Set.Ioc 0 (π/2))).prod volume) := by
    rw [integrable_prod_iff (f := Function.uncurry fun s p => F (rt s p)) (cF.comp (by unfold rt; fun_prop : Continuous fun q : ℝ × _ => rt q.1 q.2)).aestronglyMeasurable]
    --> ⊢ (∀ᵐ (x : ℝ) ∂volume.restrict (Set.Ioc 0 (π / 2)), Integrable (fun y => Function.uncurry (fun s p => F (rt s p)) (x, y)) volume) ∧ Integrable (fun x => ∫ (y : Space × Space), ‖Function.uncurry (fun s p => F (rt s p)) (x, y)‖ ∂volume) …
    refine ⟨ae_restrict_of_forall_mem measurableSet_Ioc fun s hs => (mp s hs).integrable_comp_of_integrable dF.int,(integrable_const (∫ p, F p)).congr (ae_restrict_of_forall_mem measurableSet_Ioc fun s hs => ?_)⟩
    --> s : ℝ;  hs : s ∈ Set.Ioc 0 (π / 2)  ⊢ (fun x => ∫ (p : Space × Space), F p) s = … s
    rw [← ir s hs]; /-> ⊢ (fun x => ∫ (p : Space × Space), F (rt s p)) s = … -/ exact icg fun p => (abs_of_nonneg (mul_nonneg (sq_nonneg _) (w0 _))).symm
  have k (p : Space × Space) : (u (p.2+c)-u (p.1+c))^2*w p ≤ π/2*∫ s in Set.Ioc 0 (π/2), F (rt s p) := by
    simp only [F,wr,integral_mul_const,← mul_assoc]
    --> ⊢ (u (p.2 + c) - u (p.1 + c)) ^ 2 * w p ≤ (π / 2 * ∫ (a : ℝ) in Set.Ioc 0 (π / 2), D (rt a p) ^ 2) * w p
    refine mul_le_mul_of_nonneg_right ?_ (w0 p)
    --> ⊢ (u (p.2 + c) - u (p.1 + c)) ^ 2 ≤ π / 2 * ∫ (a : ℝ) in Set.Ioc 0 (π / 2), D (rt a p) ^ 2
    rw [← intervalIntegral.integral_of_le hp]
    --> ⊢ (u (p.2 + c) - u (p.1 + c)) ^ 2 ≤ π / 2 * ∫ (x : ℝ) in 0..π / 2, D (rt x p) ^ 2
    obtain ⟨m,hm⟩ : ∃ m, u (p.2+c)-u (p.1+c) = π/2*m := ⟨_,(mul_div_cancel₀ _ (by positivity)).symm⟩
    have d (s) : HasDerivAt (fun s => u ((rt s p).1+c)) (D (rt s p)) s :=
      (h.df _).hasFDerivAt.comp_hasDerivAt s ((((hasDerivAt_cos s).smul_const p.1).add ((hasDerivAt_sin s).smul_const p.2)).add_const c)
    have cc : Continuous fun s => D (rt s p) := cD.comp (by unfold rt; /-> ⊢ Continuous fun s => (cos s • p.1 + sin s • p.2, -sin s • p.1 + cos s • p.2) -/ fun_prop)
    have e := intervalIntegral.integral_eq_sub_of_hasDerivAt (a := 0) (b := π/2) (fun s _ => ((d s).const_mul (2*m)).fun_sub ((hasDerivAt_id' s).const_mul (m^2))) (Continuous.intervalIntegrable ((continuous_const.mul cc).sub continuous_const) _ _)
    --> e : ∫ (y : ℝ) in 0..π / 2, 2 * m * D (rt y p) - m ^ 2 * 1 = 2 * m * u ((rt (π / 2) p).1 + c) - m ^ 2 * (π / 2) - (2 * m * u ((rt 0 p).1 + c) - m ^ 2 * 0)
    have l := e.symm.le.trans (intervalIntegral.integral_mono (g := fun s => D (rt s p)^2) hp (Continuous.intervalIntegrable ((continuous_const.mul cc).sub continuous_const) _ _) ((cc.pow 2).intervalIntegrable _ _) fun s => by dsimp only; /-> s : ℝ  ⊢ 2 * m * D (rt s p) - m ^ 2 * 1 ≤ D (rt s p) ^ 2 -/ nlinarith [sq_nonneg (D (rt s p)-m)])
    --> l : 2 * m * u ((rt (π / 2) p).1 + c) - m ^ 2 * (π / 2) - (2 * m * u ((rt 0 p).1 + c) - m ^ 2 * 0) ≤ ∫ (u : ℝ) in 0..π / 2, D (rt u p) ^ 2
    grw [← l]; simp [rt]; rw [eq_add_of_sub_eq hm]; apply le_of_eq; /-> ⊢ (π / 2 * m + u (p.1 + c) - u (p.1 + c)) ^ 2 = π / 2 * (2 * m * (π / 2 * m + u (p.1 + c)) - m ^ 2 * (π / 2) - 2 * m * u (p.1 + c)) -/ ring
  have d2 : Dc fun p : Space × Space => (u (p.2+c)-u (p.1+c))^2*w p := dw.mul (by fp)
  have l := integral_mono d2.int (I.integral_prod_right.const_mul (π/2)) k
  --> l : ∫ (x : Space × Space), (u (x.2 + c) - u (x.1 + c)) ^ 2 * w x ≤ ∫ (x : Space × Space), π / 2 * ∫ (x_1 : ℝ) in Set.Ioc 0 (π / 2), Function.uncurry (fun s p => F (rt s p)) (x_1, x)
  simp only [Function.uncurry] at l
  --> l : … ≤ ∫ (x : Space × Space), π / 2 * ∫ (x_1 : ℝ) in Set.Ioc 0 (π / 2), F (rt x_1 x)
  rw [integral_const_mul,← integral_integral_swap I,setIntegral_congr_fun measurableSet_Ioc ir,iF,iprod d2] at l
  --> l : ∫ (x : Space) (y : Space), (u ((x, y).2 + c) - u ((x, y).1 + c)) ^ 2 * w (x, y) ≤ π / 2 * ∫ (x : ℝ) in Set.Ioc 0 (π / 2), nu t / (2 * t) * G ∂volume
  set A := ∫ x, u (x+c)^2*ga t 0 x
  --> ⊢ A ≤ (∫ (x : Space), u (x + c) * ga t 0 x) ^ 2 / nu t + 0.62 / t * G
  set B := ∫ x, u (x+c)*ga t 0 x
  --> ⊢ A ≤ B ^ 2 / nu t + 0.62 / t * G
  have e (x) : ∫ y, (u (y+c)-u (x+c))^2*w (x,y) = A*ga t 0 x-2*B*(u (x+c)*ga t 0 x)+nu t*(u (x+c)^2*ga t 0 x) := by
    rw [icg (g := fun y => ga t 0 x*(u (y+c)^2*ga t 0 y)-2*u (x+c)*ga t 0 x*(u (y+c)*ga t 0 y)+u (x+c)^2*ga t 0 x*ga t 0 y) (by intro y; simp only [w]; /-> y : Space  ⊢ (u (y + c) - u (x + c)) ^ 2 * (ga t 0 x * ga t 0 y) = ga t 0 x * (u (y + c) ^ 2 * ga t 0 y) - 2 * u (x + c) * ga t 0 x * (u (y + c) * ga t 0 y) + u (x + c) ^ 2 * ga t 0 x * ga t 0 y -/ ring)]
    --> ⊢ ∫ (x_1 : Space), ga t 0 x * (u (x_1 + c) ^ 2 * ga t 0 x_1) - 2 * u (x + c) * ga t 0 x * (u (x_1 + c) * ga t 0 x_1) + u (x + c) ^ 2 * ga t 0 x * ga t 0 x_1 = …
    ilin; rw [ga_int ht]; /-> ⊢ ((ga t 0 x * ∫ (a : Space), u (a + c) ^ 2 * ga t 0 a) - 2 * u (x + c) * ga t 0 x * ∫ (a : Space), u (a + c) * ga t 0 a) + u (x + c) ^ 2 * ga t 0 x * nu t = … -/ ring
  simp only [e] at l
  --> l : ∫ (x : Space), A * ga t 0 x - 2 * B * (u (x + c) * ga t 0 x) + nu t * (u (x + c) ^ 2 * ga t 0 x) ≤ …
  ilin at l
  --> l : ((A * ∫ (a : Space), ga t 0 a) - 2 * B * ∫ (a : Space), u (a + c) * ga t 0 a) + nu t * ∫ (a : Space), u (a + c) ^ 2 * ga t 0 a ≤ π / 2 * (nu t / (2 * t) * ∫ (a : ℝ) in Set.Ioc 0 (π / 2), G ∂volume)
  simp [ga_int ht,hp] at l
  --> l : (A * nu t - …) + … ≤ π / 2 * (nu t / (2 * t) * (π / 2 * G))
  have n := nu_pos ht
  --> n : 0 < nu t
  have : π/2*(π/2*(nu t/(2*t)*G)) ≤ 2*nu t*(0.62/t*G) := by
    have : π^2 ≤ 9.92 := by nlinarith [pi_lt_d4,pi_pos]
    linear_combination mul_le_mul_of_nonneg_right this (by positivity : 0 ≤ nu t*G/t/8)
  have e : B^2/nu t*nu t = B^2 := by field_simp
  apply le_of_mul_le_mul_left _ n
  --> ⊢ nu t * A ≤ nu t * (B ^ 2 / nu t + 0.62 / t * G)
  change A*nu t-2*B*B+nu t*A ≤ _ at l
  --> l : A * nu t - 2 * B * B + nu t * A ≤ π / 2 * (nu t / (2 * t) * (π / 2 * G))
  linarith
lemma poin {u : Space → ℝ} (h : Sm u) {t : ℝ} (ht : 0 < t) (c : Space) :
    ∫ x, ga t c x*u x^2 ≤ (∫ x, ga t c x*u x)^2/nu t+0.62/t*∫ x, ga t c x*gr2 u x := by
  have e (f : Space → ℝ) : ∫ x, ga t c x*f x = ∫ x, f (x+c)*ga t 0 x := by
    rw [← integral_add_right_eq_self _ c]; /-> ⊢ ∫ (x : Space), ga t c (x + c) * f (x + c) ∂volume = ∫ (x : Space), f (x + c) * ga t 0 x -/ simp [ga,mul_comm]
  simpa only [e] using poin0 h ht c

section hardy
open Filter Topology
variable {E : Type} [NormedAddCommGroup E] [NormedSpace ℝ E] [FiniteDimensional ℝ E] [MeasureSpace E] [BorelSpace E] [(volume : Measure E).IsAddHaarMeasure]
variable (L : E →L[ℝ] Space) (c : Space) (v : Fin 3 → E) (hv : ∀ k, L (v k) = ee k)
include hv
lemma ae_ne : ∀ᵐ x, 0 < ‖L x-c‖ := by
  have := Measure.addHaar_affineSubspace volume ((affineSpan ℝ {c}).comap L.toLinearMap.toAffineMap) (by
    --> ⊢ AffineSubspace.comap (↑L).toAffineMap (affineSpan ℝ {c}) ≠ ⊤
    intro h
    --> h : AffineSubspace.comap (↑L).toAffineMap (affineSpan ℝ {c}) = ⊤  ⊢ False
    have a (x) : L x = c := by simpa using (SetLike.ext_iff.1 h x)
    have := (a (v 0)).trans (a 0).symm
    --> this : L (v 0) = L 0
    simp [hv,ee] at this)
  --> this : volume ↑(AffineSubspace.comap (↑L).toAffineMap (affineSpan ℝ {c})) = 0
  rw [ae_iff]; convert this; ext x; /-> x : E  ⊢ x ∈ {a | ¬0 < ‖L a - c‖} ↔ x ∈ ↑(AffineSubspace.comap (↑L).toAffineMap (affineSpan ℝ {c})) -/ simp [sub_eq_zero]
def hx (s l : ℝ) (y : Space) : ℝ := s*ga (s^2/2) 0 y+l*ga (2*s^2) 0 y
omit hv in
@[fun_prop] lemma hx_pb (s l : ℝ) : Pb (fun y => hx s l y) := by unfold hx; /-> ⊢ Pb fun y => s * ga (s ^ 2 / 2) 0 y + l * ga (2 * s ^ 2) 0 y -/ fp
lemma hardy0 {u : E → ℝ} (h : Sm u) (cs : HasCompactSupport u) {s l e : ℝ} (hs : 0 ≤ s) (hl : 0 < l) (he : 0 < e) :
    ∫ x, ga (s^2) 0 (L x-c)/√(‖L x-c‖^2+e)*u x^2 ≤ (∫ x, hx s l (L x-c)*u x^2)+1/(4*l)*∑ k, ∫ x, dd (v k) u x^2 := by
  let F (k) (y : Space) := dt (ee k) y*ga (s^2) 0 y/√(‖y‖^2+e)
  have cF (k) : ContDiff ℝ (⊤:ℕ∞) (fun x => F k (L x-c)) := by
    refine ContDiff.comp (g := F k) (ContDiff.div (by unfold dt; fp) (((contDiff_norm_sq ℝ).add contDiff_const).sqrt fun _ => by positivity) fun _ => by positivity) (by fp)
  have dF (k x) : dd (v k) (fun x => F k (L x-c)) x = ga (s^2) 0 (L x-c)/√(‖L x-c‖^2+e)*(1-2*s^2*(L x-c) k^2-(L x-c) k^2/√(‖L x-c‖^2+e)^2) := by
    apply dd_eq ((cF k).differentiable (by simp))
    --> ⊢ HasDerivAt (fun t => F k (L (x + t • v k) - c)) (… * …) 0
    simp only [map_add,map_smul,hv,add_sub_right_comm,F,dt_ee]
    --> ⊢ HasDerivAt (fun t => (L x - c + t • ee k).ofLp k * ga (s ^ 2) 0 (L x - c + t • ee k) / √(‖L x - c + t • ee k‖ ^ 2 + e)) … 0
    generalize L x-c = y
    --> y : Space
    --> ⊢ HasDerivAt (fun t => (y + t • ee k).ofLp k * ga (s ^ 2) 0 (y + t • ee k) / √(‖y + t • ee k‖ ^ 2 + e)) (ga (s ^ 2) 0 y / √(‖y‖ ^ 2 + e) * (1 - 2 * s ^ 2 * y.ofLp k ^ 2 - y.ofLp k ^ 2 / √(‖y‖ ^ 2 + e) ^ 2)) 0
    refine (((ln_d (y k) (ee k k)).fun_mul (dd_line (ga_df (s^2) 0) y (ee k))).fun_div (((nsq_d y (ee k)).add_const e).sqrt (by positivity)) (by positivity)).congr_deriv ?_
    --> ⊢ (((ee k).ofLp k * ga (s ^ 2) 0 (y + 0 • ee k) + (y.ofLp k + 0 * (ee k).ofLp k) * dd (ee k) (fun x => ga (s ^ 2) 0 x) y) * √(‖y + 0 • ee k‖ ^ 2 + e) - (y.ofLp k + 0 * (ee k).ofLp k) * ga (s ^ 2) 0 (y + 0 • ee k) * (2 * dt (ee k) y / (2 * √(‖y + 0 • ee k‖ ^ 2 + e)))) / √(‖y + 0 • ee k‖ ^ 2 + e) ^ 2 = ga (s ^ 2) 0 y / √(‖y‖ ^ 2 + e) * …
    simp only [ga_dd,dt_ee,zero_smul,add_zero,sub_zero,show ee k k = 1 by simp [ee]]
    --> ⊢ ((1 * ga (s ^ 2) 0 y + (y.ofLp k + 0 * 1) * (-2 * s ^ 2 * y.ofLp k * ga (s ^ 2) 0 y)) * √(‖y‖ ^ 2 + e) - (y.ofLp k + 0 * 1) * ga (s ^ 2) 0 y * (2 * y.ofLp k / (2 * √(‖y‖ ^ 2 + e)))) / √(‖y‖ ^ 2 + e) ^ 2 = …
    field_simp; /-> ⊢ ga (s ^ 2) 0 y * ((1 + -(s ^ 2 * y.ofLp k * (y.ofLp k + 0) * 2)) * √(‖y‖ ^ 2 + e) ^ 2 - y.ofLp k * (y.ofLp k + 0)) = ga (s ^ 2) 0 y * (√(‖y‖ ^ 2 + e) ^ 2 * (1 - s ^ 2 * y.ofLp k ^ 2 * 2) - y.ofLp k ^ 2) -/ ring
  let P (k) (x) := F k (L x-c)*(u x*u x)
  have sP (k) : Sm (P k) := .of_cs ((cF k).mul (h.1.mul h.1)) cs.mul_left.mul_left
  have z (k) : ∫ x, dd (v k) (P k) x = 0 := by simpa using ibp (sP k) (differentiable_const 1) (v k) (by fp) (by simp; fp)
  have := h.dc; have := h.d; have := Pb.clm L; have := fun k => (sP k).d (v k)
  --> this✝² : Dc u;  this✝¹ : ∀ (v : E), Dc fun x => dd v u x;  this✝ : Pb fun x => L x
  --> this : ∀ (k : Fin 3), Dc fun x => dd (v k) (P k) x
  have := integral_mono_of_nonneg (μ := volume) (f := fun x => ga (s^2) 0 (L x-c)/√(‖L x-c‖^2+e)*u x^2) (g := fun x => hx s l (L x-c)*u x^2+1/(4*l)*∑ k, dd (v k) u x^2+1/2*∑ k, dd (v k) (P k) x)
    (.of_forall fun x => by unfold ga; positivity) (Dc.int (by fp)) (.of_forall fun x => ?_)
  --> this : ∫ (a : E), ga (s ^ 2) 0 (L a - c) / √(‖L a - c‖ ^ 2 + e) * u a ^ 2 ≤ ∫ (a : E), hx s l (L a - c) * u a ^ 2 + 1 / (4 * l) * ∑ k, dd (v k) u a ^ 2 + 1 / 2 * ∑ k, dd (v k) (P k) a
  · ilin at this; /-> this : … ≤ ((∫ (x : E), hx s l (L x - c) * u x ^ 2) + 1 / (4 * l) * ∑ i, ∫ (x : E), dd (v i) u x ^ 2) + 1 / 2 * ∑ i, ∫ (x : E), dd (v i) (P i) x -/ simpa [z] using this
  --> x : E
  --> ⊢ (fun x => …) x ≤ (fun x => hx s l (L x - c) * u x ^ 2 + 1 / (4 * l) * ∑ k, dd (v k) u x ^ 2 + 1 / 2 * ∑ k, dd (v k) (P k) x) x
  simp only [P,dd_mul ((cF _).differentiable (by simp)) (h.df.fun_mul h.df),dd_mul h.df h.df,dF]
  --> ⊢ … ≤ … + 1 / 2 * ∑ x_1, (ga (s ^ 2) 0 (L x - c) / √(‖L x - c‖ ^ 2 + e) * (1 - 2 * s ^ 2 * (L x - c).ofLp x_1 ^ 2 - (L x - c).ofLp x_1 ^ 2 / √(‖L x - c‖ ^ 2 + e) ^ 2) * (u x * u x) + F x_1 (L x - c) * (dd (v x_1) u x * u x + u x * dd (v x_1) u x))
  simp only [F,dt_ee,hx]
  --> ⊢ … ≤ (s * ga (s ^ 2 / 2) 0 (L x - c) + l * ga (2 * s ^ 2) 0 (L x - c)) * u x ^ 2 + 1 / (4 * l) * ∑ k, dd (v k) u x ^ 2 + 1 / 2 * ∑ x_1, (… + (L x - c).ofLp x_1 * ga (s ^ 2) 0 (L x - c) / √(‖L x - c‖ ^ 2 + e) * …)
  generalize L x-c = y
  --> y : Space
  --> ⊢ ga (s ^ 2) 0 y / √(‖y‖ ^ 2 + e) * u x ^ 2 ≤ (s * ga (s ^ 2 / 2) 0 y + l * ga (2 * s ^ 2) 0 y) * u x ^ 2 + 1 / (4 * l) * ∑ k, dd (v k) u x ^ 2 + 1 / 2 * ∑ x_1, (ga (s ^ 2) 0 y / √(‖y‖ ^ 2 + e) * (1 - 2 * s ^ 2 * y.ofLp x_1 ^ 2 - y.ofLp x_1 ^ 2 / √(‖y‖ ^ 2 + e) ^ 2) * (u x * u x) + y.ofLp x_1 * ga (s ^ 2) 0 y / √(‖y‖ ^ 2 + e) * …)
  have r0 : 0 < √(‖y‖^2+e) := by positivity
  have r1 : ‖y‖/√(‖y‖^2+e) ≤ 1 := (div_le_one r0).2 (le_sqrt_of_sq_le (by linarith))
  generalize √(‖y‖^2+e) = r at *
  --> r : ℝ;  r0 : 0 < r;  r1 : ‖y‖ / r ≤ 1
  --> ⊢ ga (s ^ 2) 0 y / r * u x ^ 2 ≤ … + 1 / 2 * ∑ x_1, (ga (s ^ 2) 0 y / r * (1 - 2 * s ^ 2 * y.ofLp x_1 ^ 2 - y.ofLp x_1 ^ 2 / r ^ 2) * (u x * u x) + y.ofLp x_1 * ga (s ^ 2) 0 y / r * …)
  have g0 := ga_pos (s^2) 0 y
  --> g0 : 0 < ga (s ^ 2) 0 y
  have g1 : s*‖y‖*ga (s^2) 0 y ≤ ga (s^2/2) 0 y := by
    have : s*‖y‖ ≤ exp ((s*‖y‖)^2/2) := by nlinarith [add_one_le_exp ((s*‖y‖)^2/2),sq_nonneg (s*‖y‖-1)]
    refine (mul_le_mul_of_nonneg_right this g0.le).trans ?_
    --> ⊢ rexp ((s * ‖y‖) ^ 2 / 2) * ga (s ^ 2) 0 y ≤ ga (s ^ 2 / 2) 0 y
    simp only [ga,← exp_add,exp_le_exp,sub_zero]; /-> ⊢ (s * ‖y‖) ^ 2 / 2 + -s ^ 2 * ‖y‖ ^ 2 ≤ -(s ^ 2 / 2) * ‖y‖ ^ 2 -/ linarith
  rw [show ga (2*s^2) 0 y = ga (s^2) 0 y*ga (s^2) 0 y by simp only [ga,← exp_add]; congr 1; /-> ⊢ -(2 * s ^ 2) * ‖y - 0‖ ^ 2 = -s ^ 2 * ‖y - 0‖ ^ 2 + -s ^ 2 * ‖y - 0‖ ^ 2 -/ ring]
  --> ⊢ ga (s ^ 2) 0 y / r * u x ^ 2 ≤ (s * ga (s ^ 2 / 2) 0 y + l * (ga (s ^ 2) 0 y * ga (s ^ 2) 0 y)) * u x ^ 2 + 1 / (4 * l) * ∑ k, dd (v k) u x ^ 2 + …
  generalize ga (s^2) 0 y = g at *
  --> g : ℝ;  g0 : 0 < g;  g1 : s * ‖y‖ * g ≤ ga (s ^ 2 / 2) 0 y
  --> ⊢ g / r * u x ^ 2 ≤ (s * ga (s ^ 2 / 2) 0 y + l * (g * g)) * u x ^ 2 + 1 / (4 * l) * ∑ k, dd (v k) u x ^ 2 + 1 / 2 * ∑ x_1, (g / r * … * (u x * u x) + y.ofLp x_1 * g / r * …)
  have a (k) : 0 ≤ 1/(4*l)*dd (v k) u x^2+dd (v k) u x*(y k*g/r*u x)+l*(y k*g/r*u x)^2 := by
    convert (by positivity : 0 ≤ (dd (v k) u x+2*l*(y k*g/r*u x))^2/(4*l)) using 1; field_simp; /-> ⊢ dd (v k) u x * r * (dd (v k) u x * r + 4 * l * y.ofLp k * g * u x) + 4 * l ^ 2 * y.ofLp k ^ 2 * g ^ 2 * u x ^ 2 = (dd (v k) u x * r + l * y.ofLp k * g * u x * 2) ^ 2 -/ ring
  have b := mul_le_mul_of_nonneg_left (pow_le_one₀ (n := 2) (by positivity) r1) (by positivity : 0 ≤ (l*g^2+g/r/2)*u x^2)
  --> b : (l * g ^ 2 + g / r / 2) * u x ^ 2 * (‖y‖ / r) ^ 2 ≤ (l * g ^ 2 + g / r / 2) * u x ^ 2 * 1
  have d := mul_le_mul_of_nonneg_left r1 (by positivity : 0 ≤ s^2*‖y‖*g*u x^2)
  --> d : s ^ 2 * ‖y‖ * g * u x ^ 2 * (‖y‖ / r) ≤ s ^ 2 * ‖y‖ * g * u x ^ 2 * 1
  have f := mul_le_mul_of_nonneg_left g1 (by positivity : 0 ≤ s*u x^2)
  --> f : s * u x ^ 2 * (s * ‖y‖ * g) ≤ s * u x ^ 2 * ga (s ^ 2 / 2) 0 y
  simp only [Fin.sum_univ_three]
  linear_combination a 0+a 1+a 2+b+d+f-((l*g^2+g/r/2)*u x^2/r^2+s^2*g*u x^2/r)*nsq y
lemma hardy1 {u : E → ℝ} (h : Sm u) (cs : HasCompactSupport u) {s l : ℝ} (hs : 0 ≤ s) (hl : 0 < l) :
    Integrable (fun x => ga (s^2) 0 (L x-c)/‖L x-c‖*u x^2) ∧
    ∫ x, ga (s^2) 0 (L x-c)/‖L x-c‖*u x^2 ≤ (∫ x, hx s l (L x-c)*u x^2)+1/(4*l)*∑ k, ∫ x, dd (v k) u x^2 := by
  let f (n : ℕ) (x) := ga (s^2) 0 (L x-c)/√(‖L x-c‖^2+1/(n+1))*u x^2
  have cu := h.dc.1
  --> cu : Continuous[PseudoMetricSpace.toUniformSpace.toTopologicalSpace, _] u
  have f0 (n x) : 0 ≤ f n x := by simp only [f,ga]; /-> ⊢ 0 ≤ rexp (-s ^ 2 * ‖L x - c - 0‖ ^ 2) / √(‖L x - c‖ ^ 2 + 1 / (↑n + 1)) * u x ^ 2 -/ positivity
  have I (n) : Integrable (f n) := Continuous.integrable_of_hasCompactSupport (by simp only [f,ga]; fun_prop (disch := intros; positivity)) (by simp only [f,pow_two (u _)]; /-> n : ℕ  ⊢ HasCompactSupport fun x => ga (s ^ 2) 0 (L x - c) / √(‖L x - c‖ ^ 2 + 1 / (↑n + 1)) * (u x * u x) -/ exact cs.mul_left.mul_left)
  have b (n : ℕ) := hardy0 L c v hv h cs hs hl (e := 1/(n+1)) (by positivity)
  --> b : ∀ (n : ℕ), ∫ (x : E), ga (s ^ 2) 0 (L x - c) / √(‖L x - c‖ ^ 2 + 1 / (↑n + 1)) * u x ^ 2 ≤ (∫ (x : E), hx s l (L x - c) * u x ^ 2) + 1 / (4 * l) * ∑ k, ∫ (x : E), dd (v k) u x ^ 2
  have T : ∀ᵐ x, Tendsto (fun n => f n x) atTop (𝓝 (ga (s^2) 0 (L x-c)/‖L x-c‖*u x^2)) := by
    filter_upwards [ae_ne L c v hv] with x hx
    --> x : E;  hx : 0 < ‖L x - c‖
    refine (tendsto_const_nhds.div ?_ hx.ne').mul_const _
    --> ⊢ Tendsto (fun n => √(‖L x - c‖ ^ 2 + 1 / (↑n + 1))) atTop (𝓝 ‖L x - c‖)
    have := ((tendsto_one_div_add_atTop_nhds_zero_nat (𝕜 := ℝ)).const_add (‖L x-c‖^2)).sqrt
    --> this : Tendsto (fun x_1 => √(‖L x - c‖ ^ 2 + 1 / (↑x_1 + 1))) atTop (𝓝 √(‖L x - c‖ ^ 2 + 0))
    rwa [add_zero,sqrt_sq hx.le] at this
  have J : Integrable (fun x => ga (s^2) 0 (L x-c)/‖L x-c‖*u x^2) := by
    refine ⟨aestronglyMeasurable_of_tendsto_ae _ (fun n => (I n).1) T,?_⟩
    --> ⊢ HasFiniteIntegral (fun x => ga (s ^ 2) 0 (L x - c) / ‖L x - c‖ * u x ^ 2) volume
    refine lt_of_le_of_lt (le_trans (lintegral_congr_ae (T.mono fun x h => h.enorm.liminf_eq.symm)).le ((lintegral_liminf_le' fun n => (I n).1.enorm).trans (liminf_le_of_frequently_le' (.of_forall fun n => le_trans ?_ (ENNReal.ofReal_le_ofReal (b n)))))) ENNReal.ofReal_lt_top
    --> n : ℕ
    --> ⊢ ∫⁻ (a : E), ‖f n a‖ₑ ≤ ENNReal.ofReal (∫ (x : E), ga (s ^ 2) 0 (L x - c) / √(‖L x - c‖ ^ 2 + 1 / (↑n + 1)) * u x ^ 2)
    rw [← ofReal_integral_norm_eq_lintegral_enorm (I n)]
    --> ⊢ ENNReal.ofReal (∫ (x : E), ‖f n x‖) ≤ …
    simp only [norm_of_nonneg (f0 _ _)]; /-> ⊢ ENNReal.ofReal (∫ (x : E), f n x) ≤ … -/ rfl
  refine ⟨J,le_of_tendsto' (integral_tendsto_of_tendsto_of_monotone I J (.of_forall fun x n m h => ?_) T) b⟩
  --> x : E;  n m : ℕ;  h : n ≤ m  ⊢ (fun n => f n x) n ≤ (fun n => f n x) m
  simp only [f,ga]; /-> ⊢ rexp (-s ^ 2 * ‖L x - c - 0‖ ^ 2) / √(‖L x - c‖ ^ 2 + 1 / (↑n + 1)) * u x ^ 2 ≤ rexp (-s ^ 2 * ‖L x - c - 0‖ ^ 2) / √(‖L x - c‖ ^ 2 + 1 / (↑m + 1)) * u x ^ 2 -/ gcongr
lemma coul_int {u : E → ℝ} (h : Sm u) (cs : HasCompactSupport u) : Integrable (fun x => u x^2/‖L x-c‖) := by
  simpa [ga,inv_mul_eq_div] using (hardy1 L c v hv h cs le_rfl one_pos).1
def hd (s l : ℝ) (y : Space) : ℝ := (1-1.05*ga (s^2) 0 y)/‖y‖+1.05*hx s l y
omit hv in
lemma dc_pot {u : E → ℝ} (h : Sm u) {G : Space → ℝ} (p : Pb G) : Dc fun x => G (L x-c)*u x^2 := h.dc.sq.mul (p.comp ((Pb.clm L).sub (.const c)))
lemma coul_up {u : E → ℝ} (h : Sm u) (cs : HasCompactSupport u) {s l : ℝ} (hs : 0 ≤ s) (hl : 0 < l) {G : Space → ℝ} (p : Pb G) (k : ∀ y, 0 < ‖y‖ → hd s l y ≤ G y) :
    ∫ x, u x^2/‖L x-c‖ ≤ (∫ x, G (L x-c)*u x^2)+1.05/(4*l)*∑ k, ∫ x, dd (v k) u x^2 := by
  obtain ⟨I,b⟩ := hardy1 L c v hv h cs hs hl
  --> I : Integrable (fun x => ga (s ^ 2) 0 (L x - c) / ‖L x - c‖ * u x ^ 2) volume
  --> b : ∫ (x : E), ga (s ^ 2) 0 (L x - c) / ‖L x - c‖ * u x ^ 2 ≤ (∫ (x : E), hx s l (L x - c) * u x ^ 2) + 1 / (4 * l) * ∑ k, ∫ (x : E), dd (v k) u x ^ 2
  have A := (dc_pot L c h p).int; have B := (dc_pot L c h (hx_pb s l)).int
  --> A : Integrable (fun x => G (L x - c) * u x ^ 2) volume
  --> B : Integrable (fun x => hx s l (L x - c) * u x ^ 2) volume
  have C := coul_int L c v hv h cs
  --> C : Integrable (fun x => u x ^ 2 / ‖L x - c‖) volume
  have := integral_mono_ae (C.add (B.const_mul 1.05)) (A.add (I.const_mul 1.05)) ((ae_ne L c v hv).mono fun x hx => by
    --> x : E;  hx : 0 < ‖L x - c‖
    --> ⊢ ((fun x => u x ^ 2 / ‖L x - c‖) + fun x => 1.05 * (_root_.hx s l (L x - c) * u x ^ 2)) x ≤ ((fun x => G (L x - c) * u x ^ 2) + fun x => 1.05 * (ga (s ^ 2) 0 (L x - c) / ‖L x - c‖ * u x ^ 2)) x
    have := mul_le_mul_of_nonneg_right (k _ hx) (sq_nonneg (u x))
    --> this : hd s l (L x - c) * u x ^ 2 ≤ G (L x - c) * u x ^ 2
    simp only [hd,Pi.add_apply] at *; /-> k : ∀ (y : Space), 0 < ‖y‖ → (1 - 1.05 * ga (s ^ 2) 0 y) / ‖y‖ + 1.05 * _root_.hx s l y ≤ G y;  this : ((1 - 1.05 * ga (s ^ 2) 0 (L x - c)) / ‖L x - c‖ + 1.05 * _root_.hx s l (L x - c)) * u x ^ 2 ≤ G (L x - c) * u x ^ 2  ⊢ u x ^ 2 / ‖L x - c‖ + … ≤ G (L x - c) * u x ^ 2 + … -/ linear_combination this)
  --> this : ∫ (x : E), ((fun x => u x ^ 2 / ‖L x - c‖) + fun x => 1.05 * (hx s l (L x - c) * u x ^ 2)) x ≤ ∫ (x : E), ((fun x => G (L x - c) * u x ^ 2) + fun x => 1.05 * (ga (s ^ 2) 0 (L x - c) / ‖L x - c‖ * u x ^ 2)) x
  rw [integral_add' C (B.const_mul _),integral_add' A (I.const_mul _),integral_const_mul,integral_const_mul] at this
  --> this : (∫ (a : E), u a ^ 2 / ‖L a - c‖) + 1.05 * ∫ (a : E), hx s l (L a - c) * u a ^ 2 ≤ (∫ (a : E), G (L a - c) * u a ^ 2) + 1.05 * ∫ (a : E), ga (s ^ 2) 0 (L a - c) / ‖L a - c‖ * u a ^ 2
  linear_combination this+1.05*b
lemma coul_lo {u : E → ℝ} (h : Sm u) (cs : HasCompactSupport u) {G : Space → ℝ} (p : Pb G) (k : ∀ y, 0 < ‖y‖ → G y ≤ 1/‖y‖) :
    ∫ x, G (L x-c)*u x^2 ≤ ∫ x, u x^2/‖L x-c‖ :=
  integral_mono_ae (dc_pot L c h p).int (coul_int L c v hv h cs) ((ae_ne L c v hv).mono fun x hx => by
    --> ⊢ (fun x => G (L x - c) * u x ^ 2) x ≤ (fun x => u x ^ 2 / ‖L x - c‖) x
    dsimp only; /-> ⊢ G (L x - c) * u x ^ 2 ≤ u x ^ 2 / ‖L x - c‖ -/ linear_combination mul_le_mul_of_nonneg_right (k _ hx) (sq_nonneg (u x)))
end hardy
end
noncomputable section
open MeasureTheory Finset Real
open scoped ComplexConjugate Nat
def ww (x : Space) : ℂ := x 0+x 1*Complex.I
def mo (A B : ℕ) (x : Space) : ℂ := ww x^A*conj (ww x)^B
@[fun_prop] lemma ww_pb : Pb (fun x => ww x) := by unfold ww; /-> ⊢ Pb fun x => ↑(x.ofLp 0) + ↑(x.ofLp 1) * Complex.I -/ fp
@[fun_prop] lemma mo_pb (A B) : Pb (fun x => mo A B x) := by unfold mo; /-> ⊢ Pb fun x => ww x ^ A * (starRingEnd ℂ) (ww x) ^ B -/ fp
@[simp] lemma ww_ax (z) : ww (ax z) = 0 := by simp [ww,ax]
@[simp] lemma ww_add (x y) : ww (x+y) = ww x+ww y := by simp [ww]; /-> ⊢ ↑(x.ofLp 0) + ↑(y.ofLp 0) + (↑(x.ofLp 1) + ↑(y.ofLp 1)) * Complex.I = ↑(x.ofLp 0) + ↑(x.ofLp 1) * Complex.I + (↑(y.ofLp 0) + ↑(y.ofLp 1) * Complex.I) -/ ring
@[simp] lemma ww_smul (a : ℝ) (x) : ww (a•x) = a*ww x := by simp [ww]; /-> ⊢ ↑a * ↑(x.ofLp 0) + ↑a * ↑(x.ofLp 1) * Complex.I = ↑a * (↑(x.ofLp 0) + ↑(x.ofLp 1) * Complex.I) -/ ring
lemma mo_mul (A B C D x) : mo A B x*mo C D x = mo (A+C) (B+D) x := by unfold mo; ring
lemma mo_cj (A B x) : conj (mo A B x) = mo B A x := by simp [mo,mul_comm]
lemma ax_d (a b) : ‖ax a-ax b‖^2 = (a-b)^2 := by rw [nsq]; simp [ax]
lemma cmom (A B : ℕ) {p : ℝ} (h : 0 < p) : ∫ w : ℂ, w^A*conj w^B*(exp (-p*‖w‖^2):ℝ) = if A = B then ((π/p*A !/p^A:ℝ):ℂ) else 0 := by
  split_ifs with e
  --> e : A = B
  --> ⊢ ∫ (w : ℂ), w ^ A * (starRingEnd ℂ) w ^ B * ↑(rexp (-p * ‖w‖ ^ 2)) = ↑(π / p * ↑A ! / p ^ A)
  · subst e
    --> ⊢ ∫ (w : ℂ), w ^ A * (starRingEnd ℂ) w ^ A * ↑(rexp (-p * ‖w‖ ^ 2)) = ↑(π / p * ↑A ! / p ^ A)
    rw [icg (g := fun w : ℂ => ((‖w‖^((2*A:ℕ):ℝ)*exp (-p*‖w‖^(2:ℝ)):ℝ):ℂ)) (by intro w; rw [rpow_natCast,← mul_pow,Complex.mul_conj']; simp [pow_mul]),integral_complex_ofReal,
      Complex.integral_rpow_mul_exp_neg_mul_rpow (by norm_num) (lt_of_lt_of_le (by norm_num) (Nat.cast_nonneg _)) h]
    --> ⊢ ↑(2 * π / 2 * p ^ (-(↑(2 * A) + 2) / 2) * Gamma ((↑(2 * A) + 2) / 2)) = ↑(π / p * ↑A ! / p ^ A)
    congr 1
    --> ⊢ 2 * π / 2 * p ^ (-(↑(2 * A) + 2) / 2) * Gamma ((↑(2 * A) + 2) / 2) = π / p * ↑A ! / p ^ A
    rw [neg_div,show (((2*A:ℕ):ℝ)+2)/2 = A+1 by push_cast; ring,Gamma_nat_eq_factorial,rpow_neg h.le,rpow_add h]; simp; /-> ⊢ π * (p⁻¹ * (p ^ A)⁻¹) * ↑A ! = π / p * ↑A ! / p ^ A -/ field_simp
  --> e : ¬A = B  ⊢ ∫ (w : ℂ), w ^ A * (starRingEnd ℂ) w ^ B * ↑(rexp (-p * ‖w‖ ^ 2)) = 0
  · let z := Circle.exp (π/(A-B))
    have k := (rotation z).measurePreserving.integral_comp (rotation z).toHomeomorph.measurableEmbedding (fun w : ℂ => w^A*conj w^B*(exp (-p*‖w‖^2):ℝ))
    --> k : ∫ (x : ℂ), (rotation z) x ^ A * (starRingEnd ℂ) ((rotation z) x) ^ B * ↑(rexp (-p * ‖(rotation z) x‖ ^ 2)) ∂volume = ∫ (y : ℂ), y ^ A * (starRingEnd ℂ) y ^ B * ↑(rexp (-p * ‖y‖ ^ 2)) ∂volume
    have : (z:ℂ)^A*conj (z:ℂ)^B = -1 := by
      have : (A:ℂ)-B ≠ 0 := sub_ne_zero.2 (mod_cast e)
      simp only [z,Circle.coe_exp,← Complex.exp_conj,← Complex.exp_nat_mul,← Complex.exp_add]
      --> ⊢ Complex.exp (↑A * (↑(π / (↑A - ↑B)) * Complex.I) + ↑B * (starRingEnd ℂ) (↑(π / (↑A - ↑B)) * Complex.I)) = -1
      rw [← Complex.exp_pi_mul_I]; congr 1; simp; field_simp; /-> ⊢ ↑A + -↑B = ↑A - ↑B -/ ring
    rw [icg (g := fun w : ℂ => -(w^A*conj w^B*(exp (-p*‖w‖^2):ℝ))) (by
      --> ⊢ ∀ (x : ℂ), (rotation z) x ^ A * (starRingEnd ℂ) ((rotation z) x) ^ B * ↑(rexp (-p * ‖(rotation z) x‖ ^ 2)) = -(x ^ A * (starRingEnd ℂ) x ^ B * ↑(rexp (-p * ‖x‖ ^ 2)))
      intro w; simp only [rotation_apply,norm_mul,Circle.norm_coe,one_mul,map_mul]; linear_combination (w^A*conj w^B*(exp (-p*‖w‖^2):ℝ))*this),integral_neg] at k
    --> k : -∫ (a : ℂ), a ^ A * (starRingEnd ℂ) a ^ B * ↑(rexp (-p * ‖a‖ ^ 2)) = …
    linear_combination -k/2
lemma mom0 (A B : ℕ) {p : ℝ} (h : 0 < p) : ∫ x, mo A B x*ga p 0 x = if A = B then ((nu p*A !/p^A:ℝ):ℂ) else 0 := by
  let e : Space ≃ᵐ ℝ × ℂ := ((MeasurableEquiv.toLp 2 (Fin 3 → ℝ)).symm.trans (MeasurableEquiv.piFinSuccAbove _ 2)).trans ((MeasurableEquiv.refl ℝ).prodCongr Complex.measurableEquivPi.symm)
  have m : MeasurePreserving e := ((MeasurePreserving.id volume).prod Complex.volume_preserving_equiv_pi.symm).comp ((volume_preserving_piFinSuccAbove (fun _ : Fin 3 => ℝ) 2).comp (PiLp.volume_preserving_ofLp _))
  have k := (m.integral_comp' _).trans (integral_prod_mul (fun z : ℝ => ((exp (-p*z^2):ℝ):ℂ)) (fun w : ℂ => w^A*conj w^B*(exp (-p*‖w‖^2):ℝ)))
  --> k : ∫ (x : Space), ↑(rexp (-p * (e x).1 ^ 2)) * ((e x).2 ^ A * (starRingEnd ℂ) (e x).2 ^ B * ↑(rexp (-p * ‖(e x).2‖ ^ 2))) ∂volume = (∫ (x : ℝ), ↑(rexp (-p * x ^ 2)) ∂volume) * ∫ (y : ℂ), y ^ A * (starRingEnd ℂ) y ^ B * ↑(rexp (-p * ‖y‖ ^ 2)) ∂volume
  rw [cmom A B h,integral_complex_ofReal,integral_gaussian] at k
  --> k : … = ↑√(π / p) * if A = B then ↑(π / p * ↑A ! / p ^ A) else 0
  refine ((icg fun x => ?_).trans k).trans ?_
  --> x : Space
  --> ⊢ mo A B x * ↑(ga p 0 x) = ↑(rexp (-p * (e x).1 ^ 2)) * ((e x).2 ^ A * (starRingEnd ℂ) (e x).2 ^ B * ↑(rexp (-p * ‖(e x).2‖ ^ 2)))
  · rw [show e x = (x 2,ww x) from rfl,show ga p 0 x = exp (-p*x 2^2)*exp (-p*‖ww x‖^2) by rw [ga,← exp_add,nsq,Complex.sq_norm,ww,Complex.normSq_add_mul_I]; simp; /-> ⊢ -(p * (x.ofLp 0 ^ 2 + x.ofLp 1 ^ 2 + x.ofLp 2 ^ 2)) = -(p * x.ofLp 2 ^ 2) + -(p * (x.ofLp 0 ^ 2 + x.ofLp 1 ^ 2)) -/ ring]
    --> ⊢ mo A B x * ↑(rexp (-p * x.ofLp 2 ^ 2) * rexp (-p * ‖ww x‖ ^ 2)) = ↑(rexp (-p * (x.ofLp 2, ww x).1 ^ 2)) * ((x.ofLp 2, ww x).2 ^ A * (starRingEnd ℂ) (x.ofLp 2, ww x).2 ^ B * ↑(rexp (-p * ‖(x.ofLp 2, ww x).2‖ ^ 2)))
    simp only [mo,Complex.ofReal_mul]; /-> ⊢ ww x ^ A * (starRingEnd ℂ) (ww x) ^ B * (↑(rexp (-p * x.ofLp 2 ^ 2)) * ↑(rexp (-p * ‖ww x‖ ^ 2))) = ↑(rexp (-p * x.ofLp 2 ^ 2)) * (ww x ^ A * (starRingEnd ℂ) (ww x) ^ B * ↑(rexp (-p * ‖ww x‖ ^ 2))) -/ ring
  --> ⊢ (↑√(π / p) * if A = B then ↑(π / p * ↑A ! / p ^ A) else 0) = if A = B then ↑(nu p * ↑A ! / p ^ A) else 0
  · split_ifs <;> simp [nu]; /-> h✝ : A = B  ⊢ ↑√(π / p) * (↑π / ↑p * ↑A ! / ↑p ^ A) = ↑π / ↑p * ↑√(π / p) * ↑A ! / ↑p ^ A -/ ring
lemma mast (C D : ℕ) {p : ℝ} (h : 0 < p) (P : Space) : ∫ x, mo C D x*ga p P x = ∑ k ∈ range (C+1), ((nu p*(C.choose k*D.choose k*k !)/p^k:ℝ):ℂ)*mo (C-k) (D-k) P := by
  rw [← integral_add_right_eq_self _ P,icg (g := fun x => ∑ k ∈ range (C+1), ∑ l ∈ range (D+1), (C.choose k*D.choose l*mo (C-k) (D-l) P)*(mo k l x*ga p 0 x))]
  --> ⊢ ∫ (x : Space), ∑ k ∈ range (C + 1), ∑ l ∈ range (D + 1), ↑(C.choose k) * ↑(D.choose l) * mo (C - k) (D - l) P * (mo k l x * ↑(ga p 0 x)) = …
  · ilin; sc k; simp only [mom0 _ _ h,mul_ite,mul_zero,sum_ite_eq]
    --> k : ℕ;  x✝ : k ∈ range (C + 1)
    --> ⊢ (if k ∈ range (D + 1) then ↑(C.choose k) * ↑(D.choose k) * mo (C - k) (D - k) P * ↑(nu p * ↑k ! / p ^ k) else 0) = …
    split_ifs with e
    --> e : k ∈ range (D + 1)
    --> ⊢ ↑(C.choose k) * ↑(D.choose k) * mo (C - k) (D - k) P * ↑(nu p * ↑k ! / p ^ k) = ↑(nu p * (↑(C.choose k) * ↑(D.choose k) * ↑k !) / p ^ k) * mo (C - k) (D - k) P
    · push_cast; /-> ⊢ … * (↑(nu p) * ↑k ! / ↑p ^ k) = ↑(nu p) * … / ↑p ^ k * mo (C - k) (D - k) P -/ ring
    --> e : k ∉ range (D + 1)
    --> ⊢ 0 = ↑(nu p * (↑(C.choose k) * ↑(D.choose k) * ↑k !) / p ^ k) * mo (C - k) (D - k) P
    · simp [Nat.choose_eq_zero_of_lt (n := D) (k := k) (by simpa using e)]
  --> ⊢ ∀ (x : Space), mo C D (x + P) * ↑(ga p P (x + P)) = ∑ k ∈ range (C + 1), ∑ l ∈ range (D + 1), ↑(C.choose k) * ↑(D.choose l) * mo (C - k) (D - l) P * (mo k l x * ↑(ga p 0 x))
  · intro x; simp only [mo,ww_add,map_add,add_pow]; rw [sum_mul_sum]; simp only [sum_mul,ga,add_sub_cancel_right,sub_zero]; sc k l; /-> x : Space;  k : ℕ;  x✝¹ : k ∈ range (C + 1);  l : ℕ;  x✝ : l ∈ range (D + 1)  ⊢ ww x ^ k * ww P ^ (C - k) * ↑(C.choose k) * ((starRingEnd ℂ) (ww x) ^ l * (starRingEnd ℂ) (ww P) ^ (D - l) * ↑(D.choose l)) * ↑(rexp (-p * ‖x‖ ^ 2)) = ↑(C.choose k) * ↑(D.choose l) * (ww P ^ (C - k) * (starRingEnd ℂ) (ww P) ^ (D - l)) * (ww x ^ k * (starRingEnd ℂ) (ww x) ^ l * ↑(rexp (-p * ‖x‖ ^ 2))) -/ ring
def cc (a b c d : ℝ) := (a*c+b*d)/(a+b)
def ek (a b d : ℝ) := exp (-(a*b/(a+b))*d)
lemma ga_ax {a b : ℝ} (h : a+b ≠ 0) (c d x) : ga a (ax c) x*ga b (ax d) x = ek a b ((c-d)^2)*ga (a+b) (ax (cc a b c d)) x := by
  rw [ga_mul h,ax_d]; congr 2; ext i; fin_cases i <;> simp [ax,cc]; /-> ⊢ a / (a + b) * c + b / (a + b) * d = (a * c + b * d) / (a + b) -/ ring
def ov (n : ℕ) (a b d : ℝ) := nu (a+b)*ek a b d/(a+b)^n
lemma ovc (A B : ℕ) {a b : ℝ} (h : 0 < a+b) (c d) : ∫ x, mo A B x*((ga a (ax c) x*ga b (ax d) x:ℝ):ℂ) = if A = B then ((A !*ov A a b ((c-d)^2):ℝ):ℂ) else 0 := by
  simp only [ga_ax h.ne']
  --> ⊢ ∫ (x : Space), mo A B x * ↑(ek a b ((c - d) ^ 2) * ga (a + b) (ax (cc a b c d)) x) = …
  rw [← integral_add_right_eq_self _ (ax (cc a b c d)),icg (g := fun x => (ek a b ((c-d)^2):ℂ)*(mo A B x*ga (a+b) 0 x)) (by intro x; simp [mo,ga]; ring),integral_const_mul,mom0 _ _ h]
  --> ⊢ (↑(ek a b ((c - d) ^ 2)) * if A = B then ↑(nu (a + b) * ↑A ! / (a + b) ^ A) else 0) = …
  split_ifs <;> simp [ov]; /-> h✝ : A = B  ⊢ ↑(ek a b ((c - d) ^ 2)) * (↑(nu (a + b)) * ↑A ! / (↑a + ↑b) ^ A) = ↑A ! * (↑(nu (a + b)) * ↑(ek a b ((c - d) ^ 2)) / (↑a + ↑b) ^ A) -/ ring
lemma ovs (C D : ℕ) {a b : ℝ} (h : 0 < a+b) (z c) : ∫ x, mo C D x*((ga a (ax z) x*ga b c x:ℝ):ℂ) = ∑ k ∈ range (C+1), ((nu (a+b)*ek a b (‖c-ax z‖^2)*(C.choose k*D.choose k*k !)/(a+b)^k*(b/(a+b))^(C-k+(D-k)):ℝ):ℂ)*mo (C-k) (D-k) c := by
  simp only [ga_mul h.ne',norm_sub_rev c]
  --> ⊢ ∫ (x : Space), mo C D x * ↑(rexp (-(a * b / (a + b)) * ‖ax z - c‖ ^ 2) * ga (a + b) ((a / (a + b)) • ax z + (b / (a + b)) • c) x) = ∑ x ∈ range (C + 1), ↑(nu (a + b) * ek a b (‖ax z - c‖ ^ 2) * (↑(C.choose x) * ↑(D.choose x) * ↑x !) / (a + b) ^ x * (b / (a + b)) ^ (C - x + (D - x))) * mo (C - x) (D - x) c
  simp only [Complex.ofReal_mul,mul_left_comm (mo C D _),integral_const_mul,mast _ _ h,mul_sum]; sc k
  --> k : ℕ;  x✝ : k ∈ range (C + 1)
  --> ⊢ ↑(rexp …) * (↑(nu (a + b) * (↑(C.choose k) * ↑(D.choose k) * ↑k !) / (a + b) ^ k) * mo (C - k) (D - k) …) = ↑(… * (↑(C.choose k) * ↑(D.choose k) * ↑k !) / (a + b) ^ k) * ↑((b / (a + b)) ^ (C - k + (D - k))) * mo (C - k) (D - k) c
  simp only [mo,ww_add,ww_smul,ww_ax,mul_zero,zero_add,map_mul,Complex.conj_ofReal,ek]
  --> ⊢ … * (… * ((↑(b / (a + b)) * ww c) ^ (C - k) * (↑(b / (a + b)) * (starRingEnd ℂ) (ww c)) ^ (D - k))) = ↑(nu (a + b) * rexp (-(a * b / (a + b)) * ‖ax z - c‖ ^ 2) * … / (a + b) ^ k) * … * (ww c ^ (C - k) * (starRingEnd ℂ) (ww c) ^ (D - k))
  generalize b/(a+b) = r
  --> r : ℝ
  --> ⊢ … * (… * ((↑r * ww c) ^ (C - k) * (↑r * (starRingEnd ℂ) (ww c)) ^ (D - k))) = … * ↑(r ^ (C - k + (D - k))) * …
  push_cast; /-> ⊢ Complex.exp (-(↑a * ↑b / (↑a + ↑b)) * ↑‖ax z - c‖ ^ 2) * (↑(nu (a + b)) * … / (↑a + ↑b) ^ k * …) = ↑(nu (a + b)) * Complex.exp (-(↑a * ↑b / (↑a + ↑b)) * ↑‖ax z - c‖ ^ 2) * … / (↑a + ↑b) ^ k * ↑r ^ (C - k + (D - k)) * … -/ ring
def Kk (W : Space → ℝ) (f g : Space → ℂ) : ℂ := ∫ p : Space × Space, W (p.1-p.2)*(f p.1*g p.2)
lemma Kk_dc {W : Space → ℝ} {f g : Space → ℂ} (w : Pb W) (a : Dc f) (b : Dc g) : Dc fun p : Space × Space => W (p.1-p.2)*(f p.1*g p.2) := (a.tens b).mul (by fp)
def e2 (A C D : ℕ) (p q t d : ℝ) : ℝ := ∑ k ∈ range (C+1), nu (q+t)*(C.choose k*D.choose k*k !)/(q+t)^k*(t/(q+t))^(C-k+(D-k))*((A+(C-k))!*ov (A+(C-k)) p (q*t/(q+t)) d)
lemma Kk_ga (A B C D : ℕ) {p q t : ℝ} (hp : 0 < p) (hq : 0 < q) (ht : 0 ≤ t) (P Q) :
    Kk (ga t 0) (fun x => mo A B x*ga p (ax P) x) (fun x => mo C D x*ga q (ax Q) x) = ((if A+C = B+D then e2 A C D p q t ((P-Q)^2) else 0:ℝ):ℂ) := by
  refine (integral_prod _ (Kk_dc (f := fun x => mo A B x*ga p (ax P) x) (g := fun x => mo C D x*ga q (ax Q) x) (ga_pb ht 0) (by fp) (by fp)).int).trans ?_
  --> ⊢ ∫ (x : Space) (y : Space), ↑(ga t 0 ((x, y).1 - (x, y).2)) * (mo A B (x, y).1 * ↑(ga p (ax P) (x, y).1) * (mo C D (x, y).2 * ↑(ga q (ax Q) (x, y).2))) = …
  rw [icg (g := fun x => ∑ k ∈ range (C+1), ((nu (q+t)*(C.choose k*D.choose k*k !)/(q+t)^k*(t/(q+t))^(C-k+(D-k)):ℝ):ℂ)*(mo (A+(C-k)) (B+(D-k)) x*((ga p (ax P) x*ga (q*t/(q+t)) (ax Q) x:ℝ):ℂ)))]
  --> ⊢ ∫ (x : Space), ∑ k ∈ range (C + 1), ↑(nu (q + t) * (↑(C.choose k) * ↑(D.choose k) * ↑k !) / (q + t) ^ k * (t / (q + t)) ^ (C - k + (D - k))) * (mo (A + (C - k)) (B + (D - k)) x * ↑(ga p (ax P) x * ga (q * t / (q + t)) (ax Q) x)) = …
  · ilin; simp only [ovc _ _ (by positivity : 0 < p+q*t/(q+t))]
    --> ⊢ (∑ x ∈ range (C + 1), ↑(nu (q + t) * (↑(C.choose x) * ↑(D.choose x) * ↑x !) / (q + t) ^ x * (t / (q + t)) ^ (C - x + (D - x))) * if A + (C - x) = B + (D - x) then ↑(↑(A + (C - x))! * ov (A + (C - x)) p (q * t / (q + t)) ((P - Q) ^ 2)) else 0) = …
    split_ifs with e
    --> e : A + C = B + D  ⊢ … = ↑(e2 A C D p q t ((P - Q) ^ 2))
    · rw [e2,Complex.ofReal_sum]; refine sum_congr rfl fun k hk => ?_
      --> k : ℕ;  hk : k ∈ range (C + 1)
      --> ⊢ (↑(nu (q + t) * (↑(C.choose k) * ↑(D.choose k) * ↑k !) / (q + t) ^ k * (t / (q + t)) ^ (C - k + (D - k))) * if A + (C - k) = B + (D - k) then ↑(↑(A + (C - k))! * ov (A + (C - k)) p (q * t / (q + t)) ((P - Q) ^ 2)) else 0) = ↑(nu (q + t) * (↑(C.choose k) * ↑(D.choose k) * ↑k !) / (q + t) ^ k * (t / (q + t)) ^ (C - k + (D - k)) * (↑(A + (C - k))! * ov (A + (C - k)) p (q * t / (q + t)) ((P - Q) ^ 2)))
      by_cases l : D < k
      --> l : D < k
      · simp [Nat.choose_eq_zero_of_lt l]
      --> l : ¬D < k
      · rw [if_pos (by grind),← Complex.ofReal_mul]
    --> e : ¬A + C = B + D
    --> ⊢ (∑ x ∈ range (C + 1), ↑(nu (q + t) * (↑(C.choose x) * ↑(D.choose x) * ↑x !) / (q + t) ^ x * (t / (q + t)) ^ (C - x + (D - x))) * if A + (C - x) = B + (D - x) then ↑(↑(A + (C - x))! * ov (A + (C - x)) p (q * t / (q + t)) ((P - Q) ^ 2)) else 0) = ↑0
    · refine sum_eq_zero fun k hk => ?_
      --> k : ℕ;  hk : k ∈ range (C + 1)
      --> ⊢ (↑(nu (q + t) * (↑(C.choose k) * ↑(D.choose k) * ↑k !) / (q + t) ^ k * (t / (q + t)) ^ (C - k + (D - k))) * if A + (C - k) = B + (D - k) then ↑(↑(A + (C - k))! * ov (A + (C - k)) p (q * t / (q + t)) ((P - Q) ^ 2)) else 0) = 0
      by_cases l : D < k
      --> l : D < k
      · simp [Nat.choose_eq_zero_of_lt l]
      --> l : ¬D < k
      · rw [if_neg (by grind),mul_zero]
  --> ⊢ ∀ (x : Space), ∫ (y : Space), … = ∑ k ∈ range (C + 1), ↑(nu (q + t) * (↑(C.choose k) * ↑(D.choose k) * ↑k !) / (q + t) ^ k * (t / (q + t)) ^ (C - k + (D - k))) * (mo (A + (C - k)) (B + (D - k)) x * ↑(ga p (ax P) x * ga (q * t / (q + t)) (ax Q) x))
  · intro x
    --> x : Space
    rw [icg (g := fun y => (mo A B x*ga p (ax P) x)*(mo C D y*((ga q (ax Q) y*ga t x y:ℝ):ℂ))) (by intro y; simp [ga,norm_sub_rev x y]; ring),integral_const_mul,ovs _ _ (by positivity),mul_sum]
    --> ⊢ ∑ i ∈ range (C + 1), mo A B x * ↑(ga p (ax P) x) * (↑(nu (q + t) * ek q t (‖x - ax Q‖ ^ 2) * (↑(C.choose i) * ↑(D.choose i) * ↑i !) / (q + t) ^ i * (t / (q + t)) ^ (C - i + (D - i))) * mo (C - i) (D - i) x) = …
    sc k; simp only [← mo_mul,ek,ga]; generalize t/(q+t) = r; push_cast; ring
def Wm (m : ℤ) (x : Space) : ℂ := mo m.toNat (-m).toNat x
lemma Wm_cj (m x) : conj (Wm m x) = Wm (-m) x := by simp [Wm,mo_cj]
def Yh (z : ℂ) (n : ℕ) (x : Space) : ℝ := (z*ww x^n).re
def cas (m : ℤ) (x : Space) : ℝ := (Wm m x).re+(Wm m x).im
lemma cas_Y (m : ℤ) : cas m = Yh (if 0 ≤ m then 1-Complex.I else 1+Complex.I) m.natAbs := by
  ext x; unfold cas Wm mo Yh; split_ifs
  --> x : Space;  h✝ : 0 ≤ m
  --> ⊢ (ww x ^ m.toNat * (starRingEnd ℂ) (ww x) ^ (-m).toNat).re + (ww x ^ m.toNat * (starRingEnd ℂ) (ww x) ^ (-m).toNat).im = ((1 - Complex.I) * ww x ^ m.natAbs).re
  · rw [show (-m).toNat = 0 by omega,show m.toNat = m.natAbs by omega]; /-> ⊢ (ww x ^ m.natAbs * (starRingEnd ℂ) (ww x) ^ 0).re + (ww x ^ m.natAbs * (starRingEnd ℂ) (ww x) ^ 0).im = … -/ simp
  --> x : Space;  h✝ : ¬0 ≤ m
  --> ⊢ (ww x ^ m.toNat * (starRingEnd ℂ) (ww x) ^ (-m).toNat).re + (ww x ^ m.toNat * (starRingEnd ℂ) (ww x) ^ (-m).toNat).im = ((1 + Complex.I) * ww x ^ m.natAbs).re
  · rw [show m.toNat = 0 by omega,show (-m).toNat = m.natAbs by omega,← map_pow]; simp [-map_pow]; /-> ⊢ (ww x ^ m.natAbs).re + -(ww x ^ m.natAbs).im = (ww x ^ m.natAbs).re - (ww x ^ m.natAbs).im -/ ring
@[simp] lemma cas_0 (x) : cas 0 x = 1 := by simp [cas,Wm,mo]
@[fun_prop] lemma Wm_pb (m) : Pb (fun x => Wm m x) := mo_pb _ _
@[fun_prop] lemma cas_pb (m) : Pb (fun x => cas m x) := (Wm_pb m).re.add (Wm_pb m).im
@[fun_prop] lemma Yh_pb (z n) : Pb (fun x => Yh z n x) := Pb.re (by fp)
lemma Yh_cd (z n) : ContDiff ℝ (⊤:ℕ∞) (Yh z n) := by
  have h (k : Fin 3) : ContDiff ℝ (⊤:ℕ∞) (fun x : Space => (x k:ℂ)) := Complex.ofRealCLM.contDiff.comp (EuclideanSpace.proj k : Space →L[ℝ] ℝ).contDiff
  exact Complex.reCLM.contDiff.comp (contDiff_const.mul (((h 0).add ((h 1).mul contDiff_const)).pow n))
@[fun_prop] lemma Yh_df (z n) : Differentiable ℝ (fun x => Yh z n x) := (Yh_cd z n).differentiable (by simp)
lemma Yh_dd (z n v x) : dd v (Yh z n) x = Yh (z*n*ww v) (n-1) x := by
  apply dd_eq (Yh_df z n)
  --> ⊢ HasDerivAt (fun t => Yh z n (x + t • v)) (Yh (z * ↑n * ww v) (n - 1) x) 0
  simp only [Yh,ww_add,ww_smul]
  --> ⊢ HasDerivAt (fun t => (z * (ww x + ↑t * ww v) ^ n).re) (z * ↑n * ww v * ww x ^ (n - 1)).re 0
  have h := (((((hasDerivAt_id' ((0:ℝ):ℂ)).mul_const (ww v)).const_add (ww x)).fun_pow n).const_mul z).real_of_complex
  --> h : HasDerivAt (fun x_1 => (z * (ww x + ↑x_1 * ww v) ^ n).re) (z * (↑n * (ww x + ↑0 * ww v) ^ (n - 1) * (1 * ww v))).re 0
  refine h.congr_deriv ?_
  --> ⊢ (z * (↑n * (ww x + ↑0 * ww v) ^ (n - 1) * (1 * ww v))).re = (z * ↑n * ww v * ww x ^ (n - 1)).re
  congr 1; simp; /-> ⊢ z * (↑n * ww x ^ (n - 1) * ww v) = z * ↑n * ww v * ww x ^ (n - 1) -/ ring
lemma Yg_dd (z n a c v x) : dd v (fun x => Yh z n x*ga a c x) x = Yh (z*n*ww v) (n-1) x*ga a c x-2*a*(dt v (x-c)*(Yh z n x*ga a c x)) := by
  rw [dd_mul (Yh_df z n) (ga_df a c),Yh_dd,ga_dd]; /-> ⊢ … + Yh z n x * (-2 * a * dt v (x - c) * ga a c x) = Yh (z * ↑n * ww v) (n - 1) x * ga a c x - … -/ ring
lemma Yg_sm (z n) {a : ℝ} (h : 0 < a) (c) : Sm (fun x => Yh z n x*ga a c x) := ⟨(Yh_cd z n).mul (ga_cd a c),by fp,fun v => by simp only [Yg_dd]; /-> ⊢ Dc fun x => Yh (z * ↑n * ww v) (n - 1) x * ga a c x - 2 * a * (dt v (x - c) * (Yh z n x * ga a c x)) -/ fp⟩
def lf (n : ℕ) (a : ℝ) (c x : Space) := 4*a^2*‖x-c‖^2-(6+4*n)*a
@[fun_prop] lemma lf_pb (n a c) : Pb (fun x => lf n a c x) := by unfold lf; /-> ⊢ Pb fun x => 4 * a ^ 2 * ‖x - c‖ ^ 2 - (6 + 4 * ↑n) * a -/ fp
def Dq (f u : Space → ℝ) := ∑ k, ∫ x, dd (ee k) f x*dd (ee k) u x
structure IsL (f L : Space → ℝ) : Prop where
  s : Sm f
  d : Dc L
  e : ∀ u, Sm u → Dq f u = -∫ x, L x*u x
def bb (m : ℤ) (a : ℝ) (c x : Space) := cas m x*ga a c x
def bl (m : ℤ) (a : ℝ) (c x : Space) := lf m.natAbs a c x*bb m a c x
@[fun_prop] lemma bb_dc (m) {a : ℝ} (h : 0 < a) (c) : Dc (fun x => bb m a c x) := by unfold bb; /-> ⊢ Dc fun x => cas m x * ga a c x -/ fp
@[fun_prop] lemma bl_dc (m) {a : ℝ} (h : 0 < a) (c) : Dc (fun x => bl m a c x) := by unfold bl; /-> ⊢ Dc fun x => lf m.natAbs a c x * bb m a c x -/ fp
lemma bb_L (m : ℤ) {a : ℝ} (h : 0 < a) {c : Space} (hc : m = 0 ∨ ww c = 0) : IsL (bb m a c) (bl m a c) := by
  replace hc : m.natAbs = 0 ∨ ww c = 0 := by simpa using hc
  unfold bl bb; rw [cas_Y]
  --> ⊢ IsL (fun x => Yh (if 0 ≤ m then 1 - Complex.I else 1 + Complex.I) m.natAbs x * ga a c x) fun x => lf m.natAbs a c x * (Yh (if 0 ≤ m then 1 - Complex.I else 1 + Complex.I) m.natAbs x * ga a c x)
  generalize m.natAbs = n at *; generalize ite (0 ≤ m) _ _ = z
  --> n : ℕ;  hc : n = 0 ∨ ww c = 0;  z : ℂ
  --> ⊢ IsL (fun x => Yh z n x * ga a c x) fun x => lf n a c x * (Yh z n x * ga a c x)
  refine ⟨Yg_sm z n h c,by fp,fun u hu => ?_⟩
  --> u : Space → ℝ;  hu : Sm u
  --> ⊢ Dq (fun x => Yh z n x * ga a c x) u = -∫ (x : Space), lf n a c x * (Yh z n x * ga a c x) * u x
  have := hu.dc
  --> this : Dc u
  simp only [Dq,Yg_dd]
  --> ⊢ ∑ x, ∫ (x_1 : Space), (Yh (z * ↑n * ww (ee x)) (n - 1) x_1 * ga a c x_1 - 2 * a * (dt (ee x) (x_1 - c) * (Yh z n x_1 * ga a c x_1))) * dd (ee x) u x_1 = …
  have d (v x) : dd v (fun x => Yh (z*n*ww v) (n-1) x*ga a c x-2*a*(dt v (x-c)*(Yh z n x*ga a c x))) x = (Yh (z*n*ww v*(n-1:ℕ)*ww v) (n-1-1) x-4*a*dt v (x-c)*Yh (z*n*ww v) (n-1) x+(4*a^2*dt v (x-c)^2-2*a*dt v v)*Yh z n x)*ga a c x := by
    rw [dd_sub (by fp) (by fp),Yg_dd,dd_cm (by fp),dd_mul (by fp) (by fp),Yg_dd,dt_dd]; /-> ⊢ … * ga a c x - 2 * a * (dt v (x - c) * (Yh (z * ↑n * ww v) (n - 1) x * ga a c x)) - 2 * a * (dt v v * (Yh z n x * ga a c x) + dt v (x - c) * (Yh (z * ↑n * ww v) (n - 1) x * ga a c x - 2 * a * (dt v (x - c) * (Yh z n x * ga a c x)))) = (Yh (z * ↑n * ww v * ↑(n - 1) * ww v) (n - 1 - 1) x - … + …) * ga a c x -/ ring
  rw [sum_congr rfl fun k _ => ibp hu (by fp) (ee k) (by fp) (by simp only [d]; /-> k : Fin 3;  x✝ : k ∈ univ  ⊢ Pb fun x => (Yh (z * ↑n * ww (ee k) * ↑(n - 1) * ww (ee k)) (n - 1 - 1) x - 4 * a * dt (ee k) (x - c) * Yh (z * ↑n * ww (ee k)) (n - 1) x + (4 * a ^ 2 * dt (ee k) (x - c) ^ 2 - 2 * a * dt (ee k) (ee k)) * Yh z n x) * ga a c x -/ fp)]
  --> ⊢ ∑ k, -∫ (x : Space), dd (ee k) (fun x => Yh (z * ↑n * ww (ee k)) (n - 1) x * ga a c x - 2 * a * (dt (ee k) (x - c) * (Yh z n x * ga a c x))) x * u x = …
  simp only [d,sum_neg_distrib]
  --> ⊢ -∑ x, ∫ (x_1 : Space), (Yh (z * ↑n * ww (ee x) * ↑(n - 1) * ww (ee x)) (n - 1 - 1) x_1 - 4 * a * dt (ee x) (x_1 - c) * Yh (z * ↑n * ww (ee x)) (n - 1) x_1 + (4 * a ^ 2 * dt (ee x) (x_1 - c) ^ 2 - 2 * a * dt (ee x) (ee x)) * Yh z n x_1) * ga a c x_1 * u x_1 = …
  rw [← isum (by fp)]; congr 1; refine icg fun x => ?_
  --> x : Space
  --> ⊢ ∑ i, (Yh (z * ↑n * ww (ee i) * ↑(n - 1) * ww (ee i)) (n - 1 - 1) x - 4 * a * dt (ee i) (x - c) * Yh (z * ↑n * ww (ee i)) (n - 1) x + (4 * a ^ 2 * dt (ee i) (x - c) ^ 2 - 2 * a * dt (ee i) (ee i)) * Yh z n x) * ga a c x * u x = …
  have e : (x-c) 0*Yh (z*n) (n-1) x+(x-c) 1*Yh (z*n*Complex.I) (n-1) x = n*Yh z n x := by
    rcases n with _|n
    --> hc : 0 = 0 ∨ ww c = 0
    --> d : ∀ (v x : Space), dd v (fun x => Yh (z * ↑0 * ww v) (0 - 1) x * ga a c x - 2 * a * (dt v (x - c) * (Yh z 0 x * ga a c x))) x = (Yh (z * ↑0 * ww v * ↑(0 - 1) * ww v) (0 - 1 - 1) x - 4 * a * dt v (x - c) * Yh (z * ↑0 * ww v) (0 - 1) x + … * Yh z 0 x) * ga a c x
    --> ⊢ (x - c).ofLp 0 * Yh (z * ↑0) (0 - 1) x + (x - c).ofLp 1 * Yh (z * ↑0 * Complex.I) (0 - 1) x = ↑0 * Yh z 0 x
    · simp [Yh]
    --> hc : n + 1 = 0 ∨ ww c = 0
    --> d : ∀ (v x : Space), dd v (fun x => Yh (z * ↑(n + 1) * ww v) (n + 1 - 1) x * ga a c x - 2 * a * (dt v (x - c) * (Yh z (n + 1) x * ga a c x))) x = (Yh (z * ↑(n + 1) * ww v * ↑(n + 1 - 1) * ww v) (n + 1 - 1 - 1) x - 4 * a * dt v (x - c) * Yh (z * ↑(n + 1) * ww v) (n + 1 - 1) x + … * Yh z (n + 1) x) * ga a c x
    --> ⊢ (x - c).ofLp 0 * Yh (z * ↑(n + 1)) (n + 1 - 1) x + (x - c).ofLp 1 * Yh (z * ↑(n + 1) * Complex.I) (n + 1 - 1) x = ↑(n + 1) * Yh z (n + 1) x
    · have : c 0 = 0 ∧ c 1 = 0 := by simpa [ww,Complex.ext_iff] using hc
      simp only [Yh,pow_succ,Nat.add_sub_cancel]; generalize ww x^n = y; simp [ww,this]; /-> y : ℂ  ⊢ x.ofLp 0 * (z.re * (↑n + 1) * y.re - z.im * (↑n + 1) * y.im) + x.ofLp 1 * (-(z.im * (↑n + 1) * y.re) - z.re * (↑n + 1) * y.im) = (↑n + 1) * (z.re * (y.re * x.ofLp 0 - y.im * x.ofLp 1) - z.im * (y.re * x.ofLp 1 + y.im * x.ofLp 0)) -/ ring
  simp only [Fin.sum_univ_three,dt_ee,lf,nsq,show ww (ee 0) = 1 by simp [ww,ee],show ww (ee 1) = Complex.I by simp [ww,ee],show ww (ee 2) = 0 by simp [ww,ee]]
  simp [Yh,ee] at e ⊢
  --> e : (x.ofLp 0 - c.ofLp 0) * (z.re * ↑n * (ww x ^ (n - 1)).re - z.im * ↑n * (ww x ^ (n - 1)).im) + (x.ofLp 1 - c.ofLp 1) * (-(z.im * ↑n * (ww x ^ (n - 1)).re) - z.re * ↑n * (ww x ^ (n - 1)).im) = ↑n * (z.re * (ww x ^ n).re - z.im * (ww x ^ n).im)
  --> ⊢ (long)
  linear_combination (-4*a*ga a c x*u x)*e
lemma IsL.sym {f F g G} (a : IsL f F) (b : IsL g G) : ∫ x, F x*g x = ∫ x, f x*G x := by
  have h := a.e g b.s; have k := b.e f a.s
  --> h : Dq f g = -∫ (x : Space), F x * g x;  k : Dq g f = -∫ (x : Space), G x * f x
  simp only [Dq,mul_comm] at h k ⊢; /-> h : ∑ k, ∫ (x : Space), dd (ee k) f x * dd (ee k) g x = -∫ (x : Space), F x * g x;  k : ∑ x, ∫ (x_1 : Space), dd (ee x) f x_1 * dd (ee x) g x_1 = -∫ (x : Space), f x * G x -/ linarith
lemma dpar {g : Space → ℝ} (h : Pb g) (m c) {a F' : ℝ} (ha : 0 < a) {F : ℝ → ℝ} (k : ∀ a > 0, ∫ x, bb m a c x*g x = F a) (d : HasDerivAt F F' a) :
    ∫ x, bl m a c x*g x = -4*a^2*F'-(6+4*m.natAbs)*a*F a := by
  have hs := Ioi_mem_nhds (half_lt_self ha)
  --> hs : Set.Ioi (a / 2) ∈ nhds a
  have D := (hasDerivAt_integral_of_dominated_loc_of_deriv_le (μ := volume) (F := fun a x => bb m a c x*g x) (F' := fun a x => -‖x-c‖^2*(bb m a c x*g x)) (bound := fun x => ‖-‖x-c‖^2*(bb m (a/2) c x*g x)‖) hs
    ((lt_mem_nhds ha).mono fun b hb => (Dc.int (by fp)).1) (Dc.int (by fp)) (Dc.int (by fp)).1 (.of_forall fun x b hb => by
      --> x : Space;  b : ℝ;  hb : b ∈ Set.Ioi (a / 2)
      --> ⊢ ‖-‖x - c‖ ^ 2 * (bb m b c x * g x)‖ ≤ ‖-‖x - c‖ ^ 2 * (bb m (a / 2) c x * g x)‖
      simp only [norm_mul,bb,ga,norm_eq_abs,abs_exp]; gcongr; exact le_of_lt hb) (Dc.int (by fp))
    (.of_forall fun x b _ => ((((hasDerivAt_neg' b).mul_const (‖x-c‖^2)).exp.const_mul (cas m x)).mul_const (g x)).congr_deriv (by simp only [bb,ga]; ring))).2
  --> D : HasDerivAt (fun n => ∫ (a : Space), bb m n c a * g a) (∫ (a_1 : Space), -‖a_1 - c‖ ^ 2 * (bb m a c a_1 * g a_1)) a
  rw [← D.unique (d.congr_of_eventuallyEq ((lt_mem_nhds ha).mono k)),← k a ha,← integral_const_mul,← integral_const_mul,← isub (by fp) (by fp)]
  --> ⊢ ∫ (x : Space), bl m a c x * g x = ∫ (x : Space), -4 * a ^ 2 * (-‖x - c‖ ^ 2 * (bb m a c x * g x)) - (6 + 4 * ↑m.natAbs) * a * (bb m a c x * g x)
  refine icg fun x => ?_; simp only [bl,lf]; /-> x : Space  ⊢ (4 * a ^ 2 * ‖x - c‖ ^ 2 - (6 + 4 * ↑m.natAbs) * a) * bb m a c x * g x = … -/ ring
def L1 (n : ℕ) (u d : ℝ) := 4*u^2*d-(6+4*n)*u
def L2 (n : ℕ) (u d : ℝ) := L1 n u d^2+4*u^2*(6+4*n-8*u*d)
lemma mu_d {a b : ℝ} (h : 0 < a+b) : HasDerivAt (fun a => a*b/(a+b)) ((b/(a+b))^2) a :=
  (((hasDerivAt_id' a).mul_const b).fun_div ((hasDerivAt_id' a).add_const b) h.ne').congr_deriv (by field_simp; /-> ⊢ b * (a + b - a) = b ^ 2 -/ ring)
lemma ov_d (n : ℕ) {a b : ℝ} (h : 0 < a+b) (d) : HasDerivAt (fun a => ov n a b d) (ov n a b d*(-(n+3/2)/(a+b)-(b/(a+b))^2*d)) a := by
  have p := (hasDerivAt_id' a).add_const b
  --> p : HasDerivAt (fun x => x + b) 1 a
  have q := (hasDerivAt_const a π).fun_div p h.ne'
  --> q : HasDerivAt (fun y => π / (y + b)) ((0 * (a + b) - π * 1) / (a + b) ^ 2) a
  have s : HasDerivAt (fun a => √(π/(a+b))) (-√(π/(a+b))/(2*(a+b))) a := (q.sqrt (by positivity)).congr_deriv (by field_simp; rw [sq_sqrt (by positivity)]; field_simp; /-> ⊢ 0 * (a + b) - π = -π -/ ring)
  have r : HasDerivAt (fun a => (a+b)^n) (n*(a+b)^n/(a+b)) a := (p.fun_pow n).congr_deriv (by cases n <;> simp [pow_succ]; /-> ⊢ (↑n✝ + 1) * (a + b) ^ n✝ = (↑n✝ + 1) * ((a + b) ^ n✝ * (a + b)) / (a + b) -/ field_simp)
  refine (((q.fun_mul s).fun_mul ((mu_d h).fun_neg.mul_const d).exp).fun_div r (by positivity)).congr_deriv ?_
  --> ⊢ ((((0 * (a + b) - π * 1) / (a + b) ^ 2 * √(π / (a + b)) + π / (a + b) * (-√(π / (a + b)) / (2 * (a + b)))) * rexp (-(a * b / (a + b)) * d) + π / (a + b) * √(π / (a + b)) * (rexp (-(a * b / (a + b)) * d) * (-(b / (a + b)) ^ 2 * d))) * (a + b) ^ n - π / (a + b) * √(π / (a + b)) * rexp (-(a * b / (a + b)) * d) * (↑n * (a + b) ^ n / (a + b))) / ((a + b) ^ n) ^ 2 = ov n a b d * …
  simp only [ov,nu,ek]; generalize exp _ = e; generalize (a+b) = p at *; field_simp; /-> e p : ℝ;  h : 0 < p;  q : HasDerivAt (fun y => π / (y + b)) ((0 * p - π * 1) / p ^ 2) a;  s : HasDerivAt (fun a => √(π / (a + b))) (-√(π / p) / (2 * p)) a;  r : HasDerivAt (fun a => (a + b) ^ n) (↑n * p ^ n / p) a  ⊢ e * (p * ((0 * p - π) * 2 + -π) + -(π * 2 * b ^ 2 * d) - p * π * 2 * ↑n) = π * e * (-(p * (2 * ↑n + 3)) - 2 * b ^ 2 * d) -/ ring
lemma pairs {m : ℤ} {c g G} (hc : m = 0 ∨ ww c = 0) (L : IsL g G) {a b C d : ℝ} (ha : 0 < a) (hb : 0 < b) (k : ∀ a > 0, ∫ x, bb m a c x*g x = C*ov m.natAbs a b d) (p q r s : ℝ) :
    ∫ x, (p*bb m a c x+q*bl m a c x)*(r*g x+s*G x) = C*ov m.natAbs a b d*(p*r+(p*s+q*r)*L1 m.natAbs (a*b/(a+b)) d+q*s*L2 m.natAbs (a*b/(a+b)) d) := by
  have dg := L.s.dc; have dG := L.d
  --> dg : Dc g;  dG : Dc G
  have k1 (a) (ha : a > 0) : ∫ x, bl m a c x*g x = C*ov m.natAbs a b d*L1 m.natAbs (a*b/(a+b)) d := by
    rw [dpar dg.pb m c ha k ((ov_d _ (by positivity) d).const_mul C),L1]; field_simp; /-> ⊢ C * ov m.natAbs a b d * (-(4 * a * (-((↑m.natAbs * 2 + 3) * (a + b)) - 2 * b ^ 2 * d)) - 2 * (a + b) ^ 2 * (6 + 4 * ↑m.natAbs)) = C * ov m.natAbs a b d * 2 * b * (4 * a * b * d - (a + b) * (6 + 4 * ↑m.natAbs)) -/ ring
  have k2 (a) (ha : a > 0) := ((bb_L m ha hc).sym L).symm.trans (k1 a ha)
  --> k2 : ∀ a > 0, ∫ (x : Space), bb m a c x * G x = C * ov m.natAbs a b d * L1 m.natAbs (a * b / (a + b)) d
  have u := mu_d (add_pos ha hb)
  --> u : HasDerivAt (fun a => a * b / (a + b)) ((b / (a + b)) ^ 2) a
  have k3 := dpar dG.pb m c ha k2 (((ov_d _ (add_pos ha hb) d).const_mul C).fun_mul ((((u.fun_pow 2).const_mul 4).mul_const d).fun_sub (u.const_mul (6+4*(m.natAbs:ℝ)))))
  --> k3 : ∫ (x : Space), bl m a c x * G x = -4 * a ^ 2 * (C * (ov m.natAbs a b d * (-(↑m.natAbs + 3 / 2) / (a + b) - (b / (a + b)) ^ 2 * d)) * L1 m.natAbs (a * b / (a + b)) d + C * ov m.natAbs a b d * (4 * (↑2 * (a * b / (a + b)) ^ (2 - 1) * (b / (a + b)) ^ 2) * d - (6 + 4 * ↑m.natAbs) * (b / (a + b)) ^ 2)) - (6 + 4 * ↑m.natAbs) * a * (C * ov m.natAbs a b d * L1 m.natAbs (a * b / (a + b)) d)
  rw [icg (g := fun x => p*r*(bb m a c x*g x)+q*r*(bl m a c x*g x)+p*s*(bb m a c x*G x)+q*s*(bl m a c x*G x)) (by intro x; /-> x : Space  ⊢ … = p * r * (bb m a c x * g x) + q * r * (bl m a c x * g x) + p * s * (bb m a c x * G x) + q * s * (bl m a c x * G x) -/ ring)]
  --> ⊢ ∫ (x : Space), p * r * (bb m a c x * g x) + q * r * (bl m a c x * g x) + p * s * (bb m a c x * G x) + q * s * (bl m a c x * G x) = …
  ilin; rw [k a ha,k1 a ha,k2 a ha,k3]; simp only [L2,L1,Nat.reduceSub]; push_cast; field_simp; ring
lemma ovW (m n : ℤ) {a b : ℝ} (h : 0 < a+b) (c d) : ∫ x, conj (Wm m x)*Wm n x*((ga a (ax c) x*ga b (ax d) x:ℝ):ℂ) = (((if m = n then (m.natAbs ! :ℝ) else 0)*ov m.natAbs a b ((c-d)^2):ℝ):ℂ) := by
  simp only [Wm,mo_cj,mo_mul,ovc _ _ h]
  --> ⊢ (if (-m).toNat + n.toNat = m.toNat + (-n).toNat then ↑(↑((-m).toNat + n.toNat)! * ov ((-m).toNat + n.toNat) a b ((c - d) ^ 2)) else 0) = …
  by_cases e : m = n
  --> e : m = n
  · rw [if_pos (by omega),if_pos e,show (-m).toNat+n.toNat = m.natAbs by omega]
  --> e : ¬m = n
  · rw [if_neg (by omega)]; /-> ⊢ 0 = ↑((if m = n then ↑m.natAbs ! else 0) * ov m.natAbs a b ((c - d) ^ 2)) -/ simp [e]
lemma bb_ax (m n : ℤ) {a b : ℝ} (ha : 0 < a) (hb : 0 < b) (c d) : ∫ x, bb m a (ax c) x*bb n b (ax d) x = (if m = n then (m.natAbs ! :ℝ) else 0)*ov m.natAbs a b ((c-d)^2) := by
  rw [icg (g := fun x => (conj (Wm m x)*Wm n x*((ga a (ax c) x*ga b (ax d) x:ℝ):ℂ)).re+(conj (Wm (-m) x)*Wm n x*((ga a (ax c) x*ga b (ax d) x:ℝ):ℂ)).im) (by intro x; simp [← Wm_cj,bb,cas]; ring),iadd (Dc.re (by fp)) (Dc.im (by fp)),ire (by fp),iim (by fp)]
  --> ⊢ (∫ (x : Space), (starRingEnd ℂ) (Wm m x) * Wm n x * ↑(ga a (ax c) x * ga b (ax d) x)).re + (∫ (x : Space), (starRingEnd ℂ) (Wm (-m) x) * Wm n x * ↑(ga a (ax c) x * ga b (ax d) x)).im = …
  simp only [ovW _ _ (add_pos ha hb),Complex.ofReal_re,Complex.ofReal_im,add_zero]
lemma bb_off (m : ℤ) {a b : ℝ} (ha : 0 < a) (hb : 0 < b) (z c) : ∫ x, bb m a (ax z) x*bb 0 b c x = cas m c*b^m.natAbs*ov m.natAbs a b (‖c-ax z‖^2) := by
  simp only [bb,cas_0,one_mul]; rw [cas_Y]; generalize ite (0 ≤ m) _ _ = y; generalize m.natAbs = n
  --> y : ℂ;  n : ℕ
  --> ⊢ ∫ (x : Space), Yh y n x * ga a (ax z) x * ga b c x = Yh y n c * b ^ n * ov n a b (‖c - ax z‖ ^ 2)
  rw [icg (g := fun x => (y*(mo n 0 x*((ga a (ax z) x*ga b c x:ℝ):ℂ))).re) (by intro x; simp [Yh,mo]; ring),ire (by fp),integral_const_mul,ovs _ _ (add_pos ha hb),sum_eq_single 0 (fun k _ h => by simp [Nat.choose_eq_zero_of_lt (Nat.pos_of_ne_zero h)]) (by simp),mul_left_comm,Complex.re_ofReal_mul]
  --> ⊢ nu (a + b) * ek a b (‖c - ax z‖ ^ 2) * (↑(n.choose 0) * ↑(Nat.choose 0 0) * ↑0!) / (a + b) ^ 0 * (b / (a + b)) ^ (n - 0 + (0 - 0)) * (y * mo (n - 0) (0 - 0) c).re = …
  simp [Yh,mo,ov,div_pow]; /-> ⊢ … * (b ^ n / (a + b) ^ n) * (y.re * (ww c ^ n).re - y.im * (ww c ^ n).im) = (y.re * (ww c ^ n).re - y.im * (ww c ^ n).im) * b ^ n * (nu (a + b) * ek a b (‖c - ax z‖ ^ 2) / (a + b) ^ n) -/ ring
lemma bb_00 {a b : ℝ} (h : 0 < a+b) (c d) : ∫ x, bb 0 a c x*bb 0 b d x = 1*ov 0 a b (‖c-d‖^2) := by
  simp [bb,ga_mul h.ne',integral_const_mul,ga_int h,ov,ek,mul_comm (nu _)]
end
noncomputable section
open MeasureTheory Finset Real
open scoped Nat
def DS : Submodule ℝ (Space → ℝ) where
  carrier := {f | Dc f}
  add_mem' := Dc.add
  zero_mem' := Dc.zero
  smul_mem' c _ h := Dc.mul h (.const c)
def ip : DS →ₗ[ℝ] DS →ₗ[ℝ] ℝ := LinearMap.mk₂ ℝ (fun f g => ∫ x, f.1 x*g.1 x)
  (fun f g h => by simp [add_mul]; exact iadd (Dc.mul h.2 (Dc.pb f.2)) (Dc.mul h.2 (Dc.pb g.2))) (fun c f g => by simp [mul_assoc,integral_const_mul])
  (fun f g h => by simp [mul_add]; exact iadd (Dc.mul g.2 (Dc.pb f.2)) (Dc.mul h.2 (Dc.pb f.2))) (fun c f g => by simp [mul_left_comm,integral_const_mul])
lemma ip_def (f g : DS) : ip f g = ∫ x, f.1 x*g.1 x := rfl
lemma ip_c (f g : DS) : ip f g = ip g f := by simp only [ip_def,mul_comm]
lemma ip_nn (f : DS) : 0 ≤ ip f f := integral_nonneg fun _ => mul_self_nonneg _
macro "ipx" loc:(Lean.Parser.Tactic.location)? : tactic => `(tactic| simp only [map_add,map_sub,map_smul,map_sum,LinearMap.add_apply,LinearMap.sub_apply,LinearMap.smul_apply,LinearMap.sum_apply,smul_eq_mul] $[$loc]?)
lemma ip_am (f g : DS) {k : ℝ} (h : 0 < k) : 2*ip f g ≤ ip f f/k+k*ip g g := by
  have := ip_nn (f-k•g); ipx at this; rw [ip_c g f] at this; field_simp; /-> this : 0 ≤ (ip f) f - k * (ip f) g - k * ((ip f) g - k * (ip g) g)  ⊢ 2 * (ip f) g * k ≤ (ip f) f + k ^ 2 * (ip g) g -/ linarith
def LS : Submodule ℝ (DS × DS) where
  carrier := {f | IsL f.1.1 f.2.1}
  add_mem' {f g} a b := ⟨a.s.add b.s,(f+g).2.2,fun u h => by
    --> ⊢ Dq (↑(f + g).1) u = -∫ (x : Space), ↑(f + g).2 x * u x
    show Dq (fun x => f.1.1 x+g.1.1 x) u = -∫ x, (f.2.1 x+g.2.1 x)*u x
    simp only [add_mul]
    --> ⊢ Dq (fun x => ↑f.1 x + ↑g.1 x) u = -∫ (x : Space), ↑f.2 x * u x + ↑g.2 x * u x
    rw [iadd (h.dc.mul a.d.pb) (h.dc.mul b.d.pb),neg_add,← a.e u h,← b.e u h]
    --> ⊢ Dq (fun x => ↑f.1 x + ↑g.1 x) u = Dq (↑f.1) u + Dq (↑g.1) u
    simp only [Dq,dd_add a.s.df b.s.df,add_mul,← sum_add_distrib]; sc k
    --> k : Fin 3;  x✝ : k ∈ univ
    --> ⊢ ∫ (x : Space), dd (ee k) (↑f.1) x * dd (ee k) u x + dd (ee k) (↑g.1) x * dd (ee k) u x = (∫ (x : Space), dd (ee k) (↑f.1) x * dd (ee k) u x) + ∫ (x : Space), dd (ee k) (↑g.1) x * dd (ee k) u x
    exact iadd ((h.d _).mul (a.s.d _).pb) ((h.d _).mul (b.s.d _).pb)⟩
  zero_mem' := ⟨.zero,.zero,fun u _ => by simp [Dq,dd]⟩
  smul_mem' c f a := ⟨a.s.cm c,(c•f).2.2,fun u h => by
    --> ⊢ Dq (↑(c • f).1) u = -∫ (x : Space), ↑(c • f).2 x * u x
    show Dq (fun x => c*f.1.1 x) u = -∫ x, (c*f.2.1 x)*u x
    simp only [Dq,dd_cm a.s.df,mul_assoc,integral_const_mul,← mul_sum,← mul_neg]; congr 1; /-> ⊢ ∑ i, ∫ (a : Space), dd (ee i) (↑f.1) a * dd (ee i) u a = -∫ (a : Space), ↑f.2 a * u a -/ exact a.e u h⟩
def Lw : LS →ₗ[ℝ] DS := (LinearMap.fst ℝ DS DS).comp LS.subtype
def Ll : LS →ₗ[ℝ] DS := (LinearMap.snd ℝ DS DS).comp LS.subtype
lemma LS.is (w : LS) : IsL (Lw w).1 (Ll w).1 := w.2
lemma Ll_c (v w : LS) : ip (Lw v) (Ll w) = ip (Ll v) (Lw w) := ((LS.is v).sym (LS.is w)).symm
lemma Dq_nn (u) : 0 ≤ Dq u u := sum_nonneg fun _ _ => integral_nonneg fun _ => mul_self_nonneg _
lemma Dq_gr {u} (h : Sm u) : Dq u u = ∫ x, gr2 u x := by simp only [gr2,Dq,← sq]; /-> ⊢ ∑ x, ∫ (x_1 : Space), dd (ee x) u x_1 ^ 2 = ∫ (x : Space), ∑ k, dd (ee k) u x ^ 2 -/ exact (isum fun _ => (h.d _).sq).symm
lemma Dq_sub (u : DS) (h : Sm u.1) (w : LS) : Dq (u-Lw w).1 (u-Lw w).1 = Dq u.1 u.1+2*ip (Ll w) u-ip (Ll w) (Lw w) := by
  have k := LS.is w
  --> k : IsL ↑(Lw w) ↑(Ll w)
  have e (u w : Space → ℝ) (a : Sm u) (b : Sm w) : Dq (fun x => u x-w x) (fun x => u x-w x) = Dq u u-2*Dq w u+Dq w w := by
    have := a.d; have := b.d
    --> this✝ : ∀ (v : Space), Dc fun x => dd v u x;  this : ∀ (v : Space), Dc fun x => dd v w x
    simp only [Dq,mul_sum,← sum_sub_distrib,← sum_add_distrib,dd_sub a.df b.df]; sc k
    --> k : Fin 3;  x✝ : k ∈ univ
    --> ⊢ ∫ (x : Space), (dd (ee k) u x - dd (ee k) w x) * (dd (ee k) u x - dd (ee k) w x) = ((∫ (x : Space), dd (ee k) u x * dd (ee k) u x) - 2 * ∫ (x : Space), dd (ee k) w x * dd (ee k) u x) + ∫ (x : Space), dd (ee k) w x * dd (ee k) w x
    rw [icg (g := fun x => dd (ee k) u x*dd (ee k) u x-2*(dd (ee k) w x*dd (ee k) u x)+dd (ee k) w x*dd (ee k) w x) (by intro; ring)]; /-> ⊢ ∫ (x : Space), dd (ee k) u x * dd (ee k) u x - 2 * (dd (ee k) w x * dd (ee k) u x) + dd (ee k) w x * dd (ee k) w x = … -/ ilin
  refine (e _ _ h k.s).trans ?_
  --> ⊢ Dq ↑u ↑u - 2 * Dq ↑(Lw w) ↑u + Dq ↑(Lw w) ↑(Lw w) = Dq ↑u ↑u + 2 * (ip (Ll w)) u - (ip (Ll w)) (Lw w)
  rw [k.e _ h,k.e _ k.s]; simp only [ip_def]; /-> ⊢ (Dq ↑u ↑u - 2 * -∫ (x : Space), ↑(Ll w) x * ↑u x) + -∫ (x : Space), ↑(Ll w) x * ↑(Lw w) x = (Dq ↑u ↑u + 2 * ∫ (x : Space), ↑(Ll w) x * ↑u x) - ∫ (x : Space), ↑(Ll w) x * ↑(Lw w) x -/ ring
def Ee (k : ℝ) : LS × LS →ₗ[ℝ] DS := Lw.comp (.fst ℝ LS LS)+k•Ll.comp (.snd ℝ LS LS)
def NF (k c : ℝ) : LS × LS →ₗ[ℝ] LS × LS →ₗ[ℝ] ℝ := c⁻¹•ip.compl₁₂ (Ee k) (Ee k)+(-k)•ip.compl₁₂ (Ll.comp (.snd ℝ LS LS)) (Lw.comp (.snd ℝ LS LS))
lemma NF_def (k c X Y) : NF k c X Y = c⁻¹*ip (Lw X.1+k•Ll X.2) (Lw Y.1+k•Ll Y.2)+(-k)*ip (Ll X.2) (Lw Y.2) := rfl
lemma NF_c (k c X Y) : NF k c X Y = NF k c Y X := by rw [NF_def,NF_def,ip_c,← Ll_c,ip_c (Lw X.2)]
lemma NF_le {k c : ℝ} (hk : 0 ≤ k) (hc : 0 < c) (u : DS) (h : Sm u.1) (X : LS × LS) : 2*ip (Lw X.1) u ≤ k*Dq u.1 u.1+c*ip u u+NF k c X X := by
  have a := mul_nonneg hk (Dq_nn (u-Lw X.2).1)
  --> a : 0 ≤ k * Dq ↑(u - Lw X.2) ↑(u - Lw X.2)
  rw [Dq_sub u h] at a
  --> a : 0 ≤ k * (Dq ↑u ↑u + 2 * (ip (Ll X.2)) u - (ip (Ll X.2)) (Lw X.2))
  have b := ip_am (Lw X.1+k•Ll X.2) u hc
  --> b : 2 * (ip (Lw X.1 + k • Ll X.2)) u ≤ (ip (Lw X.1 + k • Ll X.2)) (Lw X.1 + k • Ll X.2) / c + c * (ip u) u
  conv_lhs at b => simp only [map_add,map_smul,LinearMap.add_apply,LinearMap.smul_apply,smul_eq_mul]
  --> b : 2 * ((ip (Lw X.1)) u + k * (ip (Ll X.2)) u) ≤ …
  rw [NF_def]; /-> ⊢ 2 * (ip (Lw X.1)) u ≤ k * Dq ↑u ↑u + c * (ip u) u + (c⁻¹ * (ip (Lw X.1 + k • Ll X.2)) (Lw X.1 + k • Ll X.2) + -k * (ip (Ll X.2)) (Lw X.2)) -/ linear_combination a+b
def Mu (V : Space → ℝ) (h : Pb V) : DS →ₗ[ℝ] DS where
  toFun f := ⟨fun x => V x*f.1 x,Dc.mul f.2 h⟩
  map_add' f g := by ext x; /-> x : Space  ⊢ ↑⟨fun x => V x * ↑(f + g) x, ⋯⟩ x = ↑(⟨fun x => V x * ↑f x, ⋯⟩ + ⟨fun x => V x * ↑g x, ⋯⟩) x -/ exact mul_add _ _ _
  map_smul' c f := by ext x; /-> x : Space  ⊢ ↑⟨fun x => V x * ↑(c • f) x, ⋯⟩ x = ↑((RingHom.id ℝ) c • ⟨fun x => V x * ↑f x, ⋯⟩) x -/ exact mul_left_comm _ _ _
lemma Mu_v (V h f x) : (Mu V h f).1 x = V x*f.1 x := rfl
lemma Mu_c (V h f g) : ip (Mu V h f) g = ip f (Mu V h g) := icg fun x => by simp only [Mu_v]; /-> ⊢ V x * ↑f x * ↑g x = ↑f x * (V x * ↑g x) -/ ring
def qf (k : ℝ) (V u : Space → ℝ) := k*Dq u u+∫ x, V x*u x^2
lemma qf_eq (k V h) (u : DS) : qf k V u.1 = k*Dq u.1 u.1+ip (Mu V h u) u := by simp only [qf,ip_def,Mu_v,sq,mul_assoc]
def Hh (k : ℝ) (V : Space → ℝ) (h : Pb V) : LS →ₗ[ℝ] DS := (-k)•Ll+(Mu V h).comp Lw
lemma Hh_def (k V h w) : Hh k V h w = (-k)•Ll w+Mu V h (Lw w) := rfl
lemma qf_sub (k V h) (u : DS) (s : Sm u.1) (w : LS) : qf k V u.1 = qf k V (u-Lw w).1+2*ip (Hh k V h w) u-ip (Hh k V h w) (Lw w) := by
  rw [qf_eq k V h,qf_eq k V h,Dq_sub u s,Hh_def]; ipx; rw [Mu_c V h u (Lw w),ip_c u]; /-> ⊢ k * Dq ↑u ↑u + (ip ((Mu V h) u)) u = k * (Dq ↑u ↑u + 2 * (ip (Ll w)) u - (ip (Ll w)) (Lw w)) + ((ip ((Mu V h) u)) u - (ip ((Mu V h) (Lw w))) u - ((ip ((Mu V h) (Lw w))) u - (ip ((Mu V h) (Lw w))) (Lw w))) + 2 * (-k * (ip (Ll w)) u + (ip ((Mu V h) (Lw w))) u) - (-k * (ip (Ll w)) (Lw w) + (ip ((Mu V h) (Lw w))) (Lw w)) -/ ring
lemma qf_L (k V h) (w : LS) : qf k V (Lw w).1 = ip (Hh k V h w) (Lw w) := by
  rw [qf_eq k V h,(LS.is w).e _ (LS.is w).s,← ip_def,Hh_def]; ipx; /-> ⊢ k * -(ip (Ll w)) (Lw w) + (ip ((Mu V h) (Lw w))) (Lw w) = -k * (ip (Ll w)) (Lw w) + (ip ((Mu V h) (Lw w))) (Lw w) -/ ring
def PA (m : ℤ) {a : ℝ} (h : 0 < a) (z : ℝ) : LS := ⟨(⟨_,bb_dc m h (ax z)⟩,⟨_,bl_dc m h (ax z)⟩),bb_L m h (.inr (ww_ax z))⟩
def PG {a : ℝ} (h : 0 < a) (c : Space) : LS := ⟨(⟨_,bb_dc 0 h c⟩,⟨_,bl_dc 0 h c⟩),bb_L 0 h (.inl rfl)⟩
lemma PA_v (m) {a} (h : 0 < a) (z x) : (Lw (PA m h z)).1 x = cas m x*ga a (ax z) x := rfl
lemma PG_v {a} (h : 0 < a) (c x) : (Lw (PG h c)).1 x = ga a c x := by show cas 0 x*_ = _; /-> ⊢ cas 0 x * ga a c x = ga a c x -/ simp
structure Rl (X Y : LS) (n : ℕ) (C a b d : ℝ) : Prop where
  s : ip (Lw X) (Lw Y) = C*ov n a b d
  l : ip (Ll X) (Lw Y) = C*(ov n a b d*L1 n (a*b/(a+b)) d)
  ll : ip (Ll X) (Ll Y) = C*(ov n a b d*L2 n (a*b/(a+b)) d)
lemma Rl.mk' {X Y : LS} {n C a b d} (h : ∀ p q r s : ℝ, ip (p•Lw X+q•Ll X) (r•Lw Y+s•Ll Y) = C*ov n a b d*(p*r+(p*s+q*r)*L1 n (a*b/(a+b)) d+q*s*L2 n (a*b/(a+b)) d)) : Rl X Y n C a b d := by
  ipx at h
  --> h : ∀ (p q r s : ℝ), r * (p * (ip (Lw X)) (Lw Y) + q * (ip (Ll X)) (Lw Y)) + s * (p * (ip (Lw X)) (Ll Y) + q * (ip (Ll X)) (Ll Y)) = …
  exact ⟨by linarith [h 1 0 1 0],by linarith [h 0 1 1 0],by linarith [h 0 1 0 1]⟩
lemma RlAA (m n) {a b} (h : 0 < a) (k : 0 < b) (c d) : Rl (PA m h c) (PA n k d) m.natAbs (if m = n then (m.natAbs ! :ℝ) else 0) a b ((c-d)^2) :=
  .mk' (pairs (.inr (ww_ax c)) (LS.is (PA n k d)) h k fun _ h => bb_ax m n h k c d)
lemma RlAG (m) {a b} (h : 0 < a) (k : 0 < b) (c d) : Rl (PA m h c) (PG k d) m.natAbs (cas m d*b^m.natAbs) a b (‖d-ax c‖^2) :=
  .mk' (pairs (.inr (ww_ax c)) (LS.is (PG k d)) h k fun _ h => bb_off m h k c d)
lemma RlGG {a b} (h : 0 < a) (k : 0 < b) (c d) : Rl (PG h c) (PG k d) 0 1 a b (‖c-d‖^2) :=
  .mk' (pairs (m := 0) (.inl rfl) (LS.is (PG k d)) h k fun _ h => bb_00 (add_pos h k) c d)
lemma tri2 (n : ℕ) (f : ℕ → ℕ → ℝ) : ∑ i ∈ range n, ∑ j ∈ range n, f i j = ∑ i ∈ range n, (f i i+∑ j ∈ range i, (f i j+f j i)) := …  -- left out, as it's much like another proof
lemma tri (n : ℕ) (f : ℕ → ℕ → ℝ) (h : ∀ i j, f i j = f j i) : ∑ i ∈ range n, ∑ j ∈ range n, f i j = ∑ i ∈ range n, (f i i+2*∑ j ∈ range i, f i j) := by
  rw [tri2]; sc i; simp only [h _ i,← two_mul,mul_sum]
lemma symeq (n : ℕ) {f g : ℕ → ℕ → ℝ} (h : ∀ i < n, ∀ j < n, f i j+f j i = g i j+g j i) : ∑ i ∈ range n, ∑ j ∈ range n, f i j = ∑ i ∈ range n, ∑ j ∈ range n, g i j := by
  have := sum_congr rfl fun i hi => sum_congr rfl fun j hj => h i (mem_range.1 hi) j (mem_range.1 hj)
  simp only [sum_add_distrib] at this
  rw [sum_comm (f := fun i j => f j i),sum_comm (f := fun i j => g j i)] at this; linarith
def mv (n : ℕ) (A : ℕ → ℕ → ℝ) (x : ℕ → ℝ) (a : ℕ) := ∑ j ∈ range n, A a j*x j
def QF (n : ℕ) (x : ℕ → ℝ) (A : ℕ → ℕ → ℝ) := ∑ i ∈ range n, ∑ j ∈ range n, x i*A i j*x j
lemma mv_mv (n k A W x a) : mv n (fun a j => ∑ b ∈ range k, A a b*W b j) x a = mv k A (mv n W x) a := by
  simp only [mv,sum_mul,mul_sum,mul_assoc]; /-> ⊢ ∑ x_1 ∈ range n, ∑ x_2 ∈ range k, A a x_2 * (W x_2 x_1 * x x_1) = ∑ j ∈ range k, ∑ i ∈ range n, A a j * (W j i * x i) -/ exact sum_comm
lemma QF_sum (n x) {ι : Type} (s : Finset ι) (A : ι → ℕ → ℕ → ℝ) : QF n x (fun i j => ∑ a ∈ s, A a i j) = ∑ a ∈ s, QF n x (A a) := by
  simp only [QF,sum_mul,mul_sum]; exact sum_comm_cycle
lemma QF_add (n x) (A B : ℕ → ℕ → ℝ) : QF n x (fun i j => A i j+B i j) = QF n x A+QF n x B := by simp only [QF,mul_add,add_mul,sum_add_distrib]
lemma QF_sub (n x) (A B : ℕ → ℕ → ℝ) : QF n x (fun i j => A i j-B i j) = QF n x A-QF n x B := by simp only [QF,mul_sub,sub_mul,sum_sub_distrib]
lemma QF_cm (n x c) (A : ℕ → ℕ → ℝ) : QF n x (fun i j => c*A i j) = c*QF n x A := by simp only [QF,mul_sum]; sc i j; ring
lemma QF_r1 (n x) (A B : ℕ → ℕ → ℝ) (a) : QF n x (fun i j => A a i*B a j) = mv n A x a*mv n B x a := by simp only [QF,mv,sum_mul_sum]; sc i j; /-> i : ℕ;  x✝¹ : i ∈ range n;  j : ℕ;  x✝ : j ∈ range n  ⊢ x i * (A a i * B a j) * x j = A a i * x i * (B a j * x j) -/ ring
lemma QF_dg (n x) (d : ℕ → ℝ) : QF n x (fun i j => if i = j then d i else 0) = ∑ i ∈ range n, d i*x i^2 := by
  refine sum_congr rfl fun i h => ?_; simp only [mul_ite,ite_mul,mul_zero,zero_mul,sum_ite_eq,h,if_true]; ring
lemma bil_ss {V : Type} [AddCommMonoid V] [Module ℝ V] (B : V →ₗ[ℝ] V →ₗ[ℝ] ℝ) {ι κ : Type} (s : Finset ι) (t : Finset κ) (f : ι → V) (g : κ → V) : B (∑ i ∈ s, f i) (∑ j ∈ t, g j) = ∑ i ∈ s, ∑ j ∈ t, B (f i) (g j) := by
  rw [map_sum B,LinearMap.sum_apply]; /-> ⊢ ∑ d ∈ s, (B (f d)) (∑ j ∈ t, g j) = ∑ i ∈ s, ∑ j ∈ t, (B (f i)) (g j) -/ simp only [map_sum]
lemma bil_mv {V : Type} [AddCommMonoid V] [Module ℝ V] (B : V →ₗ[ℝ] V →ₗ[ℝ] ℝ) (n k : ℕ → ℕ) (f g : ℕ → ℕ → V) (A : ℕ → ℕ → ℕ → ℝ) (h : ∀ m l a b, B (f m a) (g l b) = if m = l then A m a b else 0) (x y : ℕ → ℕ → ℝ) :
    B (∑ m ∈ range 17, ∑ a ∈ range (n m), x m a•f m a) (∑ m ∈ range 17, ∑ a ∈ range (k m), y m a•g m a) = ∑ m ∈ range 17, ∑ a ∈ range (n m), x m a*mv (k m) (A m) (y m) a := by
  simp only [bil_ss]; refine sum_congr rfl fun m hm => ?_
  --> m : ℕ;  hm : m ∈ range 17
  --> ⊢ ∑ x_1 ∈ range 17, ∑ i ∈ range (n m), ∑ j ∈ range (k x_1), (B (x m i • f m i)) (y x_1 j • g x_1 j) = …
  rw [sum_eq_single_of_mem m hm fun l _ e => by simp [h,e.symm]]; simp only [mv,mul_sum]; sc a b; simp [h]; /-> a : ℕ;  x✝¹ : a ∈ range (n m);  b : ℕ;  x✝ : b ∈ range (k m)  ⊢ y m b * (x m a * A m a b) = x m a * (A m a b * y m b) -/ ring
end
noncomputable section
open MeasureTheory Finset Real Equiv
open scoped ComplexConjugate
abbrev Cf (n : ℕ) := Fin n → Space
abbrev Sp (n : ℕ) := Fin n → Fin 2
variable {n : ℕ} {K : Type} [RCLike K]
lemma ncons (x : Space) (y : Cf n) : ‖x‖ ≤ ‖(Fin.cons x y : Cf (n+1))‖ ∧ ‖y‖ ≤ ‖(Fin.cons x y : Cf (n+1))‖ :=
  ⟨norm_le_pi_norm (Fin.cons x y : Cf (n+1)) 0,(pi_norm_le_iff_of_nonneg (norm_nonneg _)).2 fun i => norm_le_pi_norm (Fin.cons x y : Cf (n+1)) i.succ⟩
lemma Dc.uc {f : Cf (n+1) → K} (h : Dc f) : Dc fun p : Space × Cf n => f (Fin.cons p.1 p.2) := h.cmp (by fun_prop) fun p => norm_prod_le_iff.2 (ncons _ _)
lemma Dc.sl {f : Cf (n+1) → K} (h : Dc f) (y : Cf n) : Dc fun x => f (Fin.cons x y) := h.cmp (by fun_prop) fun p => (ncons _ _).1
lemma Dc.ht {f : Space → K} {g : Cf n → K} (a : Dc f) (b : Dc g) : Dc fun x : Cf (n+1) => f (x 0)*g (Fin.tail x) :=
  (a.tens b).cmp (g := fun x : Cf (n+1) => (x 0,Fin.tail x)) (by fun_prop) fun x => (pi_norm_le_iff_of_nonneg (norm_nonneg _)).2 (Fin.cases (norm_fst_le (x 0,Fin.tail x)) fun i => (norm_le_pi_norm (Fin.tail x) i).trans (norm_snd_le (x 0,Fin.tail x)))
lemma Dc.si {f : Cf (n+1) → K} (h : Dc f) : Dc fun y : Cf n => ∫ x, f (Fin.cons x y) := by
  have b (m : ℕ) : ∃ g : Space → ℝ, Integrable g ∧ ∀ x (y : Cf n), ‖f (Fin.cons x y)‖*(1+‖y‖)^m ≤ g x := by
    obtain ⟨C,k⟩ := h.2 (m+(Module.finrank ℝ Space+1))
    --> C : ℝ;  k : ∀ (x : Cf (n + 1)), ‖f x‖ * (1 + ‖x‖) ^ (m + (Module.finrank ℝ Space + 1)) ≤ C
    refine ⟨_,int_w.const_mul C,fun x y => (le_mul_inv_iff₀ (by positivity)).2 (le_trans ?_ (k (Fin.cons x y)))⟩
    --> x : Space;  y : Cf n
    --> ⊢ ‖f (Fin.cons x y)‖ * (1 + ‖y‖) ^ m * (1 + ‖x‖) ^ (Module.finrank ℝ Space + 1) ≤ ‖f (Fin.cons x y)‖ * (1 + ‖Fin.cons x y‖) ^ (m + (Module.finrank ℝ Space + 1))
    obtain ⟨u,v⟩ := ncons x y
    --> u : ‖x‖ ≤ ‖Fin.cons x y‖;  v : ‖y‖ ≤ ‖Fin.cons x y‖
    rw [pow_add _ m,mul_assoc]; /-> ⊢ ‖f (Fin.cons x y)‖ * ((1 + ‖y‖) ^ m * …) ≤ ‖f (Fin.cons x y)‖ * ((1 + ‖Fin.cons x y‖) ^ m * (1 + ‖Fin.cons x y‖) ^ (Module.finrank ℝ Space + 1)) -/ gcongr
  constructor
  --> ⊢ Continuous fun y => ∫ (x : Space), f (Fin.cons x y)
  · obtain ⟨g,i,k⟩ := b 0
    --> g : Space → ℝ;  i : Integrable g volume
    --> k : ∀ (x : Space) (y : Cf n), ‖f (Fin.cons x y)‖ * (1 + ‖y‖) ^ 0 ≤ g x
    exact continuous_of_dominated (fun y => (h.sl y).int.1) (fun y => .of_forall fun x => by simpa using k x y) i (.of_forall fun x => h.1.comp (by fun_prop))
  --> ⊢ ∀ (n_1 : ℕ), ∃ C, ∀ (x : Cf n), ‖(fun y => ∫ (x : Space), f (Fin.cons x y)) x‖ * (1 + ‖x‖) ^ n_1 ≤ C
  · intro m; obtain ⟨g,i,k⟩ := b m
    --> m : ℕ;  g : Space → ℝ;  i : Integrable g volume
    --> k : ∀ (x : Space) (y : Cf n), ‖f (Fin.cons x y)‖ * (1 + ‖y‖) ^ m ≤ g x
    --> ⊢ ∃ C, ∀ (x : Cf n), ‖(fun y => ∫ (x : Space), f (Fin.cons x y)) x‖ * (1 + ‖x‖) ^ m ≤ C
    refine ⟨∫ x, g x,fun y => ?_⟩
    --> y : Cf n  ⊢ ‖(fun y => ∫ (x : Space), f (Fin.cons x y)) y‖ * (1 + ‖y‖) ^ m ≤ ∫ (x : Space), g x
    dsimp only; grw [norm_integral_le_integral_norm]; rw [← integral_mul_const]
    --> ⊢ ∫ (a : Space), ‖f (Fin.cons a y)‖ * (1 + ‖y‖) ^ m ≤ ∫ (x : Space), g x
    exact integral_mono ((h.sl y).int.norm.mul_const _) i fun x => k x y
lemma icons {f : Cf (n+1) → K} (h : Dc f) : ∫ x, f x = ∫ y : Cf n, ∫ x, f (Fin.cons x y) := by
  rw [← (volume_preserving_piFinSuccAbove (fun _ : Fin (n+1) => Space) 0).symm.integral_comp']
  --> ⊢ ∫ (x : Space × (Fin n → Space)), f ((MeasurableEquiv.piFinSuccAbove (fun x => Space) 0).symm x) ∂volume = …
  refine Eq.trans (icg fun p => ?_) (integral_prod_symm _ h.uc.int)
  --> p : Space × (Fin n → Space)
  --> ⊢ f ((MeasurableEquiv.piFinSuccAbove (fun x => Space) 0).symm p) = f (Fin.cons p.1 p.2)
  simp [Fin.consEquiv]
lemma scons (f : Sp (n+1) → ℝ) : ∑ s, f s = ∑ a, ∑ s : Sp n, f (Fin.cons a s) := by
  rw [← (Fin.consEquiv fun _ => Fin 2).sum_comp,Fintype.sum_prod_type]; /-> ⊢ ∑ x, ∑ y, f ((Fin.consEquiv fun x => Fin 2) (x, y)) = ∑ a, ∑ s, f (Fin.cons a s) -/ rfl
lemma iperm (p : Perm (Fin n)) (f : Cf n → ℝ) : ∫ x : Cf n, f (x ∘ p) = ∫ x, f x :=
  (volume_measurePreserving_piCongrLeft (fun _ : Fin n => Space) p).symm.integral_comp' f
lemma sperm (p : Perm (Fin n)) (f : Sp n → ℝ) : ∑ s : Sp n, f (s ∘ p) = ∑ s, f s := (Equiv.arrowCongr p.symm (.refl _)).sum_comp f
lemma Dc.pm {f : Cf n → K} (h : Dc f) (p : Perm (Fin n)) : Dc fun x : Cf n => f (x ∘ p) :=
  h.cmp (by fun_prop) fun x => (pi_norm_le_iff_of_nonneg (norm_nonneg _)).2 fun i => by simpa using norm_le_pi_norm (x ∘ p) (p.symm i)
def sg (p : Perm (Fin n)) : ℝ := ((Perm.sign p : ℤ) : ℝ)
@[simp] lemma sg_1 : sg (1 : Perm (Fin n)) = 1 := by simp [sg]
lemma sg_m (p q : Perm (Fin n)) : sg (p*q) = sg p*sg q := by simp [sg]
lemma sg_s (p : Perm (Fin n)) : sg p^2 = 1 := by rcases Int.units_eq_one_or (Perm.sign p) with h|h <;> simp [sg,h]
lemma sg_w {i j : Fin n} (h : i ≠ j) : sg (swap i j) = -1 := by simp [sg,h]
def WS (n : ℕ) : Submodule ℝ (Sp n → Cf n → ℂ) where
  carrier := {f | ∀ s, Dc (f s)}
  add_mem' a b s := (a s).add (b s)
  zero_mem' _ := Dc.zero
  smul_mem' c _ h s := (h s).mul (.const (c:ℂ))
lemma wdc (F : WS n) (s) : Dc fun x => F.1 s x := F.2 s
def rr (a b : ℂ) : ℝ := a.re*b.re+a.im*b.im
lemma rr_e (a b) : rr a b = (conj a*b).re := by simp [rr]
lemma rdc (F G : WS n) (s) : Dc fun x => rr (F.1 s x) (G.1 s x) := ((wdc F s).re.mul' (wdc G s).re.pb).add ((wdc F s).im.mul' (wdc G s).im.pb)
def hp : WS n →ₗ[ℝ] WS n →ₗ[ℝ] ℝ := LinearMap.mk₂ ℝ (fun F G => ∑ s, ∫ x, rr (F.1 s x) (G.1 s x))
  (fun f g h => by simp only [← sum_add_distrib,← iadd (rdc _ _ _) (rdc _ _ _)]; sc s; /-> s : Sp n;  x✝ : s ∈ univ  ⊢ ∫ (x : Cf n), rr (↑(f + g) s x) (↑h s x) = ∫ (x : Cf n), rr (↑f s x) (↑h s x) + rr (↑g s x) (↑h s x) -/ exact icg fun x => by simp [rr]; /-> x : Cf n  ⊢ ((↑f s x).re + (↑g s x).re) * (↑h s x).re + ((↑f s x).im + (↑g s x).im) * (↑h s x).im = (↑f s x).re * (↑h s x).re + (↑f s x).im * (↑h s x).im + ((↑g s x).re * (↑h s x).re + (↑g s x).im * (↑h s x).im) -/ ring)
  (fun c f g => by simp only [smul_eq_mul,mul_sum,← integral_const_mul]; sc s; /-> s : Sp n;  x✝ : s ∈ univ  ⊢ ∫ (x : Cf n), rr (↑(c • f) s x) (↑g s x) = ∫ (a : Cf n), c * rr (↑f s a) (↑g s a) -/ exact icg fun x => by simp [rr]; /-> x : Cf n  ⊢ c * (↑f s x).re * (↑g s x).re + c * (↑f s x).im * (↑g s x).im = c * ((↑f s x).re * (↑g s x).re + (↑f s x).im * (↑g s x).im) -/ ring)
  (fun f g h => by simp only [← sum_add_distrib,← iadd (rdc _ _ _) (rdc _ _ _)]; sc s; /-> s : Sp n;  x✝ : s ∈ univ  ⊢ ∫ (x : Cf n), rr (↑f s x) (↑(g + h) s x) = ∫ (x : Cf n), rr (↑f s x) (↑g s x) + rr (↑f s x) (↑h s x) -/ exact icg fun x => by simp [rr]; /-> x : Cf n  ⊢ (↑f s x).re * ((↑g s x).re + (↑h s x).re) + (↑f s x).im * ((↑g s x).im + (↑h s x).im) = (↑f s x).re * (↑g s x).re + (↑f s x).im * (↑g s x).im + ((↑f s x).re * (↑h s x).re + (↑f s x).im * (↑h s x).im) -/ ring)
  (fun c f g => by simp only [smul_eq_mul,mul_sum,← integral_const_mul]; sc s; /-> s : Sp n;  x✝ : s ∈ univ  ⊢ ∫ (x : Cf n), rr (↑f s x) (↑(c • g) s x) = ∫ (a : Cf n), c * rr (↑f s a) (↑g s a) -/ exact icg fun x => by simp [rr]; /-> x : Cf n  ⊢ (↑f s x).re * (c * (↑g s x).re) + (↑f s x).im * (c * (↑g s x).im) = c * ((↑f s x).re * (↑g s x).re + (↑f s x).im * (↑g s x).im) -/ ring)
lemma hp_def (F G : WS n) : hp F G = ∑ s, ∫ x, rr (F.1 s x) (G.1 s x) := rfl
lemma hp_c (F G : WS n) : hp F G = hp G F := by simp only [hp_def,rr,mul_comm]
lemma hp_nn (F : WS n) : 0 ≤ hp F F := sum_nonneg fun _ _ => integral_nonneg fun _ => add_nonneg (mul_self_nonneg _) (mul_self_nonneg _)
def Rp (p : Perm (Fin n)) : WS n →ₗ[ℝ] WS n where
  toFun F := ⟨fun s x => sg p*F.1 (s ∘ p) (x ∘ p),fun s => ((wdc F _).pm p).mul (.const _)⟩
  map_add' f g := by ext s x; /-> s : Sp n;  x : Cf n  ⊢ ↑⟨fun s x => ↑(sg p) * ↑(f + g) (s ∘ ⇑p) (x ∘ ⇑p), ⋯⟩ s x = ↑(⟨fun s x => ↑(sg p) * ↑f (s ∘ ⇑p) (x ∘ ⇑p), ⋯⟩ + ⟨fun s x => ↑(sg p) * ↑g (s ∘ ⇑p) (x ∘ ⇑p), ⋯⟩) s x -/ simp [mul_add]
  map_smul' c f := by ext s x; /-> s : Sp n;  x : Cf n  ⊢ ↑⟨fun s x => ↑(sg p) * ↑(c • f) (s ∘ ⇑p) (x ∘ ⇑p), ⋯⟩ s x = ↑((RingHom.id ℝ) c • ⟨fun s x => ↑(sg p) * ↑f (s ∘ ⇑p) (x ∘ ⇑p), ⋯⟩) s x -/ simp [mul_left_comm]
lemma Rp_v (p : Perm (Fin n)) (F s x) : (Rp p F).1 s x = sg p*F.1 (s ∘ p) (x ∘ p) := rfl
lemma Rp_m (p q : Perm (Fin n)) (F) : Rp (p*q) F = Rp p (Rp q F) := by ext s x; /-> s : Sp n;  x : Cf n  ⊢ ↑((Rp (p * q)) F) s x = ↑((Rp p) ((Rp q) F)) s x -/ simp [Rp_v,sg_m,mul_assoc,Function.comp_assoc]
lemma Rp_1 (F : WS n) : Rp 1 F = F := by ext s x; /-> s : Sp n;  x : Cf n  ⊢ ↑((Rp 1) F) s x = ↑F s x -/ simp [Rp_v]
lemma Rp_i (p : Perm (Fin n)) (F G) : hp (Rp p F) (Rp p G) = hp F G := by
  rw [hp_def F,← sperm p,hp_def]; sc s; symm; rw [← iperm p]
  --> s : Sp n;  x✝ : s ∈ univ
  --> ⊢ ∫ (x : Cf n), rr (↑F (s ∘ ⇑p) (x ∘ ⇑p)) (↑G (s ∘ ⇑p) (x ∘ ⇑p)) = ∫ (x : Cf n), rr (↑((Rp p) F) s x) (↑((Rp p) G) s x)
  refine icg fun x => ?_; simp [Rp_v,rr]; have := sg_s p; /-> x : Cf n;  this : sg p ^ 2 = 1  ⊢ (↑F (s ∘ ⇑p) (x ∘ ⇑p)).re * (↑G (s ∘ ⇑p) (x ∘ ⇑p)).re + (↑F (s ∘ ⇑p) (x ∘ ⇑p)).im * (↑G (s ∘ ⇑p) (x ∘ ⇑p)).im = sg p * (↑F (s ∘ ⇑p) (x ∘ ⇑p)).re * (sg p * (↑G (s ∘ ⇑p) (x ∘ ⇑p)).re) + sg p * (↑F (s ∘ ⇑p) (x ∘ ⇑p)).im * (sg p * (↑G (s ∘ ⇑p) (x ∘ ⇑p)).im) -/ grind
structure Ob where
  f : Space → ℂ
  d : Dc f
lemma an_dc (o : Ob) (F : WS (n+1)) (s) : Dc fun x : Cf (n+1) => conj (o.f (x 0))*F.1 s x := (wdc F s).mul (o.d.cj.pb.comp (Pb.app 0))
def an (o : Ob) (a : Fin 2) : WS (n+1) →ₗ[ℝ] WS n where
  toFun F := ⟨fun s y => ∫ x, conj (o.f x)*F.1 (Fin.cons a s) (Fin.cons x y),fun s => (an_dc o F _).si⟩
  map_add' f g := by ext s x; simp [mul_add]; /-> s : Sp n;  x : Cf n  ⊢ ∫ (x_1 : Space), (starRingEnd ℂ) (o.f x_1) * ↑f (Fin.cons a s) (Fin.cons x_1 x) + (starRingEnd ℂ) (o.f x_1) * ↑g (Fin.cons a s) (Fin.cons x_1 x) = (∫ (x_1 : Space), (starRingEnd ℂ) (o.f x_1) * ↑f (Fin.cons a s) (Fin.cons x_1 x)) + ∫ (x_1 : Space), (starRingEnd ℂ) (o.f x_1) * ↑g (Fin.cons a s) (Fin.cons x_1 x) -/ exact iadd ((an_dc o f _).sl x) ((an_dc o g _).sl x)
  map_smul' c f := by ext s x; /-> s : Sp n;  x : Cf n  ⊢ ↑⟨fun s y => ∫ (x : Space), (starRingEnd ℂ) (o.f x) * ↑(c • f) (Fin.cons a s) (Fin.cons x y), ⋯⟩ s x = ↑((RingHom.id ℝ) c • ⟨fun s y => ∫ (x : Space), (starRingEnd ℂ) (o.f x) * ↑f (Fin.cons a s) (Fin.cons x y), ⋯⟩) s x -/ simp [mul_left_comm,integral_const_mul]
lemma an_v (o a) (F : WS (n+1)) (s y) : (an o a F).1 s y = ∫ x, conj (o.f x)*F.1 (Fin.cons a s) (Fin.cons x y) := rfl
def te (o : Ob) (a : Fin 2) : WS n →ₗ[ℝ] WS (n+1) where
  toFun F := ⟨fun s x => if s 0 = a then o.f (x 0)*F.1 (Fin.tail s) (Fin.tail x) else 0,fun s => by dsimp only; split_ifs; /-> h✝ : s 0 = a  ⊢ Dc fun x => o.f (x 0) * ↑F (Fin.tail s) (Fin.tail x) -/ exacts [o.d.ht (wdc F _),.zero]⟩
  map_add' f g := by ext s x; /-> s : Sp (n + 1);  x : Cf (n + 1)  ⊢ ↑⟨fun s x => if s 0 = a then o.f (x 0) * ↑(f + g) (Fin.tail s) (Fin.tail x) else 0, ⋯⟩ s x = ↑(⟨fun s x => if s 0 = a then o.f (x 0) * ↑f (Fin.tail s) (Fin.tail x) else 0, ⋯⟩ + ⟨fun s x => if s 0 = a then o.f (x 0) * ↑g (Fin.tail s) (Fin.tail x) else 0, ⋯⟩) s x -/ by_cases h : s 0 = a <;> simp [h,mul_add]
  map_smul' c f := by ext s x; /-> s : Sp (n + 1);  x : Cf (n + 1)  ⊢ ↑⟨fun s x => if s 0 = a then o.f (x 0) * ↑(c • f) (Fin.tail s) (Fin.tail x) else 0, ⋯⟩ s x = ↑((RingHom.id ℝ) c • ⟨fun s x => if s 0 = a then o.f (x 0) * ↑f (Fin.tail s) (Fin.tail x) else 0, ⋯⟩) s x -/ by_cases h : s 0 = a <;> simp [h,mul_left_comm]
lemma te_v (o a) (F : WS n) (s x) : (te o a F).1 s x = if s 0 = a then o.f (x 0)*F.1 (Fin.tail s) (Fin.tail x) else 0 := rfl
lemma adj (o a) (F : WS n) (G) : hp (te o a F) G = hp F (an o a G) := by
  rw [hp_def,scons,sum_eq_single a (fun b _ h => by simp [te_v,h,rr]) (by simp),hp_def]; sc s
  --> s : Sp n;  x✝ : s ∈ univ
  --> ⊢ ∫ (x : Cf (n + 1)), rr (↑((te o a) F) (Fin.cons a s) x) (↑G (Fin.cons a s) x) = ∫ (x : Cf n), rr (↑F s x) (↑((an o a) G) s x)
  rw [icons (rdc _ _ _)]; refine icg fun y => ?_
  --> y : Cf n
  --> ⊢ ∫ (x : Space), rr (↑((te o a) F) (Fin.cons a s) (Fin.cons x y)) (↑G (Fin.cons a s) (Fin.cons x y)) = rr (↑F s y) (↑((an o a) G) s y)
  rw [rr_e,an_v,← integral_const_mul,← ire (by exact ((an_dc o G _).sl y).mul (.const _))]
  --> ⊢ … = ∫ (x : Space), ((starRingEnd ℂ) (↑F s y) * ((starRingEnd ℂ) (o.f x) * ↑G (Fin.cons a s) (Fin.cons x y))).re
  refine icg fun x => ?_; simp [te_v,rr]; /-> x : Space  ⊢ (long) -/ ring
lemma an_te {o o' : Ob} {S : ℝ} (h : ∫ x, conj (o.f x)*o'.f x = S) (a b) (F : WS n) : an o a (te o' b F) = (if a = b then S else 0)•F := by
  ext s x; /-> s : Sp n;  x : Cf n  ⊢ ↑((an o a) ((te o' b) F)) s x = ↑((if a = b then S else 0) • F) s x -/ by_cases e : a = b <;> simp [an_v,te_v,e,← mul_assoc,integral_mul_const,h]
lemma cons_sw {α : Type} (a b : α) (y : Fin n → α) : (Fin.cons a (Fin.cons b y) : Fin (n+2) → α) ∘ swap 0 1 = Fin.cons b (Fin.cons a y) := by
  ext i; /-> i : Fin (n + 1 + 1)  ⊢ (Fin.cons a (Fin.cons b y) ∘ ⇑(swap 0 1)) i = Fin.cons b (Fin.cons a y) i -/ refine Fin.cases ?_ (Fin.cases ?_ fun i => ?_) i <;> simp [swap_apply_def,Fin.succ_succ_ne_one]
lemma wext {F G : WS (n+1)} (h : ∀ a s x y, F.1 (Fin.cons a s) (Fin.cons x y) = G.1 (Fin.cons a s) (Fin.cons x y)) : F = G := by
  ext s x; /-> s : Sp (n + 1);  x : Cf (n + 1)  ⊢ ↑F s x = ↑G s x -/ simpa using h (s 0) (Fin.tail s) (x 0) (Fin.tail x)
lemma sw_v (F : WS (n+2)) (a b s x y z) : (Rp (swap 0 1) F).1 (Fin.cons a (Fin.cons b s)) (Fin.cons x (Fin.cons y z)) = -F.1 (Fin.cons b (Fin.cons a s)) (Fin.cons y (Fin.cons x z)) := by
  rw [Rp_v,cons_sw,cons_sw,sg_w (by simp)]; /-> ⊢ ↑(-1) * … = -↑F (Fin.cons b (Fin.cons a s)) (Fin.cons y (Fin.cons x z)) -/ simp
lemma an_sw (o o' a b) (F : WS (n+1)) : an o a (Rp (swap 0 1) (te o' b F)) = -te o' b (an o a F) := by
  refine wext fun c s x y => ?_
  --> c : Fin 2;  s : Fin n → Fin 2;  x : Space;  y : Fin n → Space
  --> ⊢ ↑((an o a) ((Rp (swap 0 1)) ((te o' b) F))) (Fin.cons c s) (Fin.cons x y) = ↑(-(te o' b) ((an o a) F)) (Fin.cons c s) (Fin.cons x y)
  by_cases e : c = b <;> simp [an_v,sw_v,te_v,e,integral_neg,mul_left_comm _ (o'.f x),integral_const_mul]
lemma te_sw (o o' a b) (F : WS n) : Rp (swap 0 1) (te o a (te o' b F)) = -te o' b (te o a F) := by
  refine wext fun c s x y => ?_
  --> c : Fin 2;  s : Fin (n + 1) → Fin 2;  x : Space;  y : Fin (n + 1) → Space
  --> ⊢ ↑((Rp (swap 0 1)) ((te o a) ((te o' b) F))) (Fin.cons c s) (Fin.cons x y) = ↑(-(te o' b) ((te o a) F)) (Fin.cons c s) (Fin.cons x y)
  rw [← Fin.cons_self_tail s,← Fin.cons_self_tail y,sw_v]; simp [te_v]; /-> ⊢ (if s 0 = a then if c = b then o.f (y 0) * (o'.f x * ↑F (Fin.tail s) (Fin.tail y)) else 0 else 0) = if c = b then if s 0 = a then o'.f x * (o.f (y 0) * ↑F (Fin.tail s) (Fin.tail y)) else 0 else 0 -/ split_ifs <;> ring
def lft (p : Perm (Fin n)) : Perm (Fin (n+1)) := Perm.decomposeFin.symm (0,p)
lemma cons_l {α : Type} (a : α) (y : Fin n → α) (p) : (Fin.cons a y : Fin (n+1) → α) ∘ lft p = Fin.cons a (y ∘ p) := by
  ext i; /-> i : Fin (n + 1)  ⊢ (Fin.cons a y ∘ ⇑(lft p)) i = Fin.cons a (y ∘ ⇑p) i -/ refine Fin.cases ?_ (fun i => ?_) i <;> simp [lft]
lemma sg_l (p : Perm (Fin n)) : sg (lft p) = sg p := by simp [sg,lft]
def Anti (F : WS n) := ∀ p, Rp p F = F
def Fx (F : WS (n+1)) := ∀ p : Perm _, p 0 = 0 → Rp p F = F
lemma Anti.an {F : WS (n+1)} (h : Anti F) (o a) : Anti (an o a F) := fun p => by
  --> ⊢ (Rp p) ((_root_.an o a) F) = (_root_.an o a) F
  conv_rhs => rw [← h (lft p)]
  --> ⊢ (Rp p) ((_root_.an o a) F) = (_root_.an o a) ((Rp (lft p)) F)
  ext s x; /-> s : Sp n;  x : Cf n  ⊢ ↑((Rp p) ((_root_.an o a) F)) s x = ↑((_root_.an o a) ((Rp (lft p)) F)) s x -/ simp [Rp_v,an_v,cons_l,sg_l,mul_left_comm,integral_const_mul]
lemma Anti.te {F : WS n} (h : Anti F) (o a) : Fx (te o a F) := fun p e => by
  --> ⊢ (Rp p) ((_root_.te o a) F) = (_root_.te o a) F
  obtain ⟨⟨i,q⟩,rfl⟩ := Perm.decomposeFin.symm.surjective p
  --> i : Fin n.succ;  q : Perm (Fin n);  e : (Perm.decomposeFin.symm (i, q)) 0 = 0
  --> ⊢ (Rp (Perm.decomposeFin.symm (i, q))) ((_root_.te o a) F) = (_root_.te o a) F
  obtain rfl : i = 0 := by simpa using e
  --> ⊢ (Rp (Perm.decomposeFin.symm (0, q))) ((_root_.te o a) F) = (_root_.te o a) F
  conv_rhs => rw [← h q]
  --> ⊢ (Rp (Perm.decomposeFin.symm (0, q))) ((_root_.te o a) F) = (_root_.te o a) ((Rp q) F)
  refine wext fun c s x y => ?_
  --> c : Fin 2;  s : Fin n → Fin 2;  x : Space;  y : Fin n → Space
  --> ⊢ ↑(… ((_root_.te o a) F)) (Fin.cons c s) (Fin.cons x y) = ↑((_root_.te o a) ((Rp q) F)) (Fin.cons c s) (Fin.cons x y)
  rw [← lft]; simp only [Rp_v,cons_l,sg_l,te_v]; /-> ⊢ (↑(sg q) * if Fin.cons c (s ∘ ⇑q) 0 = a then o.f (Fin.cons x (y ∘ ⇑q) 0) * ↑F (Fin.tail (Fin.cons c (s ∘ ⇑q))) (Fin.tail (Fin.cons x (y ∘ ⇑q))) else 0) = if Fin.cons c s 0 = a then o.f (Fin.cons x y 0) * (↑(sg q) * ↑F (Fin.tail (Fin.cons c s) ∘ ⇑q) (Fin.tail (Fin.cons x y) ∘ ⇑q)) else 0 -/ simp [mul_left_comm]
lemma Fx.cls {F : WS (n+2)} (h : Fx F) (p : Perm _) (e : p 0 ≠ 0) : ∃ q : Perm _, Rp q F = F ∧ Rp p F = Rp q (Rp (swap 0 1) F) := by
  refine ⟨swap 1 (p 0),h _ (swap_apply_of_ne_of_ne (by simp) e.symm),?_⟩
  --> ⊢ (Rp p) F = (Rp (swap 1 (p 0))) ((Rp (swap 0 1)) F)
  conv_rhs => rw [← h (swap 0 1*(swap 1 (p 0)*p)) (by simp)]
  --> ⊢ (Rp p) F = (Rp (swap 1 (p 0))) ((Rp (swap 0 1)) ((Rp (swap 0 1 * (swap 1 (p 0) * p))) F))
  simp [← Rp_m]
lemma Fx.pos {F : WS 14} (h : Fx F) : 0 ≤ hp F F+13*hp F (Rp (swap 0 1) F) := by
  have e (i j : Fin 14) : hp (Rp (swap 0 i) F) (Rp (swap 0 j) F) = hp F (Rp (swap 0 1) F)+if i = j then hp F F-hp F (Rp (swap 0 1) F) else 0 := by
    split_ifs with e
    --> e : i = j  ⊢ … = (hp F) ((Rp (swap 0 1)) F) + ((hp F) F - (hp F) ((Rp (swap 0 1)) F))
    · rw [e,Rp_i]; /-> ⊢ (hp F) F = (hp F) ((Rp (swap 0 1)) F) + ((hp F) F - (hp F) ((Rp (swap 0 1)) F)) -/ ring
    --> e : ¬i = j  ⊢ (hp ((Rp (swap 0 i)) F)) ((Rp (swap 0 j)) F) = (hp F) ((Rp (swap 0 1)) F) + 0
    · obtain ⟨q,a,b⟩ := h.cls (swap 0 i*swap 0 j) (by simp [swap_apply_eq_iff,Ne.symm e])
      --> q : Perm (Fin (12 + 2));  a : (Rp q) F = F
      --> b : (Rp (swap 0 i * swap 0 j)) F = (Rp q) ((Rp (swap 0 1)) F)
      rw [← Rp_i (swap 0 i),← Rp_m,← Rp_m,swap_mul_self,Rp_1,b,← Rp_i q F (Rp (swap 0 1) F),a,add_zero]
  have := hp_nn (∑ i, Rp (swap 0 i) F)
  --> this : 0 ≤ (hp (∑ i, (Rp (swap 0 i)) F)) (∑ i, (Rp (swap 0 i)) F)
  rw [bil_ss] at this; simp only [e] at this; simp [sum_add_distrib] at this; /-> this : 0 ≤ 14 * (14 * (hp F) ((Rp (swap 0 1)) F)) + 14 * ((hp F) F - (hp F) ((Rp (swap 0 1)) F)) -/ linarith
lemma an_an {F : WS (n+2)} (h : Anti F) (o o' a b) (G) : hp G (an o' b (an o a F)) = -hp G (an o a (an o' b F)) := by
  simp only [← adj]; rw [← Rp_i (swap 0 1),h,te_sw]; /-> ⊢ (hp (-(te o' b) ((te o a) G))) F = -(hp ((te o' b) ((te o a) G))) F -/ simp
lemma an_an' {F : WS (n+2)} (h : Anti F) (o o' a b) (G) : hp (an o' b (an o a F)) G = -hp (an o a (an o' b F)) G := by rw [hp_c,an_an h,hp_c]
def gam (F : WS 14) (o : ℕ → Ob) (p q : ℕ) := 14*∑ a, hp (an (o p) a F) (an (o q) a F)
def Gam (F : WS 14) (o : ℕ → Ob) (p q r s : ℕ) := 182*∑ a, ∑ b, hp (an (o q) b (an (o p) a F)) (an (o s) b (an (o r) a F))
lemma Gam_sw {F} (h : Anti F) (o p q r s) : Gam F o p q r s = Gam F o q p s r := by
  unfold Gam; rw [sum_comm]; congr 1; sc a b; /-> a : Fin 2;  x✝¹ : a ∈ univ;  b : Fin 2;  x✝ : b ∈ univ  ⊢ (hp ((an (o q) a) ((an (o p) b) F))) ((an (o s) a) ((an (o r) b) F)) = (hp ((an (o p) b) ((an (o q) a) F))) ((an (o r) b) ((an (o s) a) F)) -/ rw [an_an h,an_an' h,neg_neg]
def BG : WS 14 →ₗ[ℝ] WS 14 →ₗ[ℝ] ℝ := (14:ℝ)•(hp+(13:ℝ)•hp.compl₂ (Rp (swap 0 1)))
lemma BG_def (F G) : BG F G = 14*(hp F G+13*hp F (Rp (swap 0 1) G)) := by unfold BG; ipx; /-> ⊢ 14 * ((hp F) G + 13 * ((hp.compl₂ (Rp (swap 0 1))) F) G) = 14 * ((hp F) G + 13 * (hp F) ((Rp (swap 0 1)) G)) -/ rw [LinearMap.compl₂_apply]
lemma BG_nn {F} (h : Fx F) : 0 ≤ BG F F := mul_nonneg (by norm_num) h.pos
section
variable {F : WS 14} (h : Anti F) {o : ℕ → Ob} {S : ℕ → ℕ → ℝ} (hS : ∀ p q, ∫ x, conj ((o p).f x)*(o q).f x = S p q) (s : Finset (ℕ × ℕ)) (L : ℕ × ℕ → ℝ)
def EO (F : WS 14) (o : ℕ → Ob) (a b : Fin 2) (u : ℕ × ℕ) := te (o u.1) a (an (o u.2) b F)
include h hS
lemma BG_EE (a b c d u v) : BG (EO F o a b u) (EO F o c d v) = 14*((if a = c then S u.1 v.1 else 0)*hp (an (o u.2) b F) (an (o v.2) d F)+13*hp (an (o v.1) c (an (o u.2) b F)) (an (o v.2) d (an (o u.1) a F))) := by
  rw [BG_def,EO,EO,adj,adj,an_te (hS _ _),an_sw,map_neg,hp_c _ (te _ _ _),adj,hp_c (an _ _ (an _ _ _)),an_an h,neg_neg,map_smul,smul_eq_mul]
lemma G0_pos (n1 : hp F F = 1) (c : ℝ) : 0 ≤ ∑ u ∈ s, ∑ v ∈ s, L u*L v*(S u.1 v.1*gam F o u.2 v.2+Gam F o u.2 v.1 u.1 v.2)-2*∑ u ∈ s, L u*c*gam F o u.1 u.2+c*c := by
  let X := ∑ u ∈ s, L u•∑ a, EO F o a a u
  have k := BG_nn (F := X-(c/14)•F) fun p e => by simp only [X]; ipx; /-> p : Perm (Fin (13 + 1));  e : p 0 = 0  ⊢ ∑ x ∈ s, L x • ∑ x_1, (Rp p) (EO F o x_1 x_1 x) - (c / 14) • (Rp p) F = ∑ u ∈ s, L u • ∑ a, EO F o a a u - (c / 14) • F -/ simp only [EO,(h.an _ _).te _ _ p e,h p]
  --> k : 0 ≤ (BG (X - (c / 14) • F)) (X - (c / 14) • F)
  ipx at k
  --> k : 0 ≤ (BG X) X - c / 14 * (BG F) X - c / 14 * ((BG X) F - c / 14 * (BG F) F)
  have a : BG X X = ∑ u ∈ s, ∑ v ∈ s, L u*L v*(S u.1 v.1*gam F o u.2 v.2+Gam F o u.2 v.1 u.1 v.2) := by
    rw [bil_ss]; sc u v; ipx; simp [BG_EE h hS,gam,Gam]; /-> u : ℕ × ℕ;  x✝¹ : u ∈ s;  v : ℕ × ℕ;  x✝ : v ∈ s  ⊢ (long) -/ ring
  have b : ∑ u ∈ s, L u*c*gam F o u.1 u.2 = 14*c*hp X F := by
    simp only [X]; ipx; simp only [gam,mul_sum,EO,adj]; sc u a; rw [hp_c]; /-> u : ℕ × ℕ;  x✝¹ : u ∈ s;  a : Fin 2;  x✝ : a ∈ univ  ⊢ L u * c * (14 * (hp ((an (o u.2) a) F)) ((an (o u.1) a) F)) = 14 * c * (L u * (hp ((an (o u.2) a) F)) ((an (o u.1) a) F)) -/ ring
  have d := Rp_i (swap 0 1) F X; rw [h] at d
  --> d : (hp F) ((Rp (swap 0 1)) X) = (hp F) X
  rw [← a,b]; rw [BG_def F,BG_def F,BG_def X F,h,d,n1,hp_c F] at k; /-> k : 0 ≤ (BG X) X - c / 14 * (14 * ((hp X) F + 13 * (hp X) F)) - c / 14 * (14 * ((hp X) F + 13 * (hp X) F) - c / 14 * (14 * (1 + 13 * 1)))  ⊢ 0 ≤ (BG X) X - 2 * (14 * c * (hp X) F) + c * c -/ linarith
lemma G1_pos : 0 ≤ ∑ u ∈ s, ∑ v ∈ s, L u*L v*(3/2*S u.1 v.1*gam F o u.2 v.2-Gam F o u.2 v.1 u.1 v.2/2-Gam F o u.2 v.1 v.2 u.1) := by
  have k (a b c d) (t : ℝ) := BG_nn (F := ∑ u ∈ s, L u•(EO F o a b u-t•EO F o c d u)) fun p e => by ipx; /-> a b c d : Fin 2;  t : ℝ;  p : Perm (Fin (13 + 1));  e : p 0 = 0  ⊢ ∑ x ∈ s, L x • ((Rp p) (EO F o a b x) - t • (Rp p) (EO F o c d x)) = ∑ u ∈ s, L u • (EO F o a b u - t • EO F o c d u) -/ simp only [EO,(h.an _ _).te _ _ p e]
  --> k : ∀ (a b c d : Fin 2) (t : ℝ), 0 ≤ (BG (∑ u ∈ s, L u • (EO F o a b u - t • EO F o c d u))) (∑ u ∈ s, L u • (EO F o a b u - t • EO F o c d u))
  refine (add_nonneg (add_nonneg (k 0 1 0 0 0) (k 1 0 0 0 0)) (div_nonneg (k 0 0 1 1 1) zero_le_two)).trans (le_of_eq ?_)
  --> ⊢ (BG (∑ u ∈ s, L u • (EO F o 0 1 u - 0 • EO F o 0 0 u))) (∑ u ∈ s, L u • (EO F o 0 1 u - 0 • EO F o 0 0 u)) + (BG (∑ u ∈ s, L u • (EO F o 1 0 u - 0 • EO F o 0 0 u))) (∑ u ∈ s, L u • (EO F o 1 0 u - 0 • EO F o 0 0 u)) + (BG (∑ u ∈ s, L u • (EO F o 0 0 u - 1 • EO F o 1 1 u))) (∑ u ∈ s, L u • (EO F o 0 0 u - 1 • EO F o 1 1 u)) / 2 = …
  simp only [bil_ss,sum_div,← sum_add_distrib]; sc u v; ipx
  --> u : ℕ × ℕ;  x✝¹ : u ∈ s;  v : ℕ × ℕ;  x✝ : v ∈ s  ⊢ (long)
  simp only [BG_EE h hS,gam,Gam,an_an h (o v.2) (o u.1)]; simp; ring
end
def MW (W : Space → ℝ) (h : Pb W) : WS (n+2) →ₗ[ℝ] WS (n+2) where
  toFun F := ⟨fun s x => W (x 0-x 1)*F.1 s x,fun s => (wdc F _).mul (h.comp ((Pb.app 0).sub (Pb.app 1))).ofR⟩
  map_add' f g := by ext s x; /-> s : Sp (n + 2);  x : Cf (n + 2)  ⊢ ↑⟨fun s x => ↑(W (x 0 - x 1)) * ↑(f + g) s x, ⋯⟩ s x = ↑(⟨fun s x => ↑(W (x 0 - x 1)) * ↑f s x, ⋯⟩ + ⟨fun s x => ↑(W (x 0 - x 1)) * ↑g s x, ⋯⟩) s x -/ simp [mul_add]
  map_smul' c f := by ext s x; /-> s : Sp (n + 2);  x : Cf (n + 2)  ⊢ ↑⟨fun s x => ↑(W (x 0 - x 1)) * ↑(c • f) s x, ⋯⟩ s x = ↑((RingHom.id ℝ) c • ⟨fun s x => ↑(W (x 0 - x 1)) * ↑f s x, ⋯⟩) s x -/ simp [mul_left_comm]
lemma MW_v (W h) (F : WS (n+2)) (s x) : (MW W h F).1 s x = W (x 0-x 1)*F.1 s x := rfl
lemma MW_te {W} (h : Pb W) {p q r s : Ob} {R : ℝ} (e : Kk W (fun x => conj (p.f x)*r.f x) (fun x => conj (q.f x)*s.f x) = R) (a b c d) (F G : WS n) :
    hp (te p a (te q b F)) (MW W h (te r c (te s d G))) = (if a = c ∧ b = d then R else 0)*hp F G := by
  rw [adj,adj,← smul_eq_mul,← map_smul]; congr 1; ext t y
  --> t : Sp n;  y : Cf n
  --> ⊢ ↑((an q b) ((an p a) ((MW W h) ((te r c) ((te s d) G))))) t y = ↑((if a = c ∧ b = d then R else 0) • G) t y
  replace e := e.symm.trans (integral_prod_symm _ (Kk_dc h (r.d.mul p.d.cj.pb) (s.d.mul q.d.cj.pb)).int)
  --> e : ↑R = ∫ (y : Space) (x : Space), ↑(W ((x, y).1 - (x, y).2)) * (… (x, y).1 * (fun x => (starRingEnd ℂ) (q.f x) * s.f x) (x, y).2)
  by_cases u : a = c <;> by_cases v : b = d <;> simp [an_v,MW_v,te_v,u,v]
  --> u : a = c;  v : b = d
  --> ⊢ ∫ (x : Space), (starRingEnd ℂ) (q.f x) * ∫ (x_1 : Space), (starRingEnd ℂ) (p.f x_1) * (↑(W (x_1 - x)) * (r.f x_1 * (s.f x * ↑G t y))) = ↑R * ↑G t y
  simp only [e,← integral_mul_const,← integral_const_mul]; /-> ⊢ ∫ (x : Space) (a : Space), (starRingEnd ℂ) (q.f x) * ((starRingEnd ℂ) (p.f a) * (↑(W (a - x)) * (r.f a * (s.f x * ↑G t y)))) = ∫ (a : Space) (a_1 : Space), ↑(W (a_1 - a)) * ((starRingEnd ℂ) (p.f a_1) * r.f a_1 * ((starRingEnd ℂ) (q.f a) * s.f a)) * ↑G t y -/ exact icg fun x => icg fun z => by ring
lemma MW_am {R : Space → ℝ} (h : Pb R) (k : Pb fun x => 1/R x) (p : ∀ x, 0 < R x) (F G : WS (n+2)) : 2*hp G F ≤ hp F (MW _ k F)+hp G (MW R h G) := by
  simp only [hp_def,mul_sum,← sum_add_distrib,← integral_const_mul,← iadd (rdc _ _ _) (rdc _ _ _)]
  --> ⊢ ∑ x, ∫ (a : Cf (n + 2)), 2 * rr (↑G x a) (↑F x a) ≤ ∑ x, ∫ (x_1 : Cf (n + 2)), rr (↑F x x_1) (↑((MW (fun x => 1 / R x) k) F) x x_1) + rr (↑G x x_1) (↑((MW R h) G) x x_1)
  refine sum_le_sum fun s _ => imono (fun x => ?_) ((rdc _ _ _).mul (.const _)) ((rdc _ _ _).add (rdc _ _ _))
  --> s : Sp (n + 2);  x✝ : s ∈ univ;  x : Cf (n + 2)
  --> ⊢ 2 * rr (↑G s x) (↑F s x) ≤ rr (↑F s x) (↑((MW (fun x => 1 / R x) k) F) s x) + rr (↑G s x) (↑((MW R h) G) s x)
  simp only [MW_v,rr,Complex.re_ofReal_mul,Complex.im_ofReal_mul]
  --> ⊢ 2 * ((↑G s x).re * (↑F s x).re + (↑G s x).im * (↑F s x).im) ≤ (↑F s x).re * (1 / R (x 0 - x 1) * (↑F s x).re) + (↑F s x).im * (1 / R (x 0 - x 1) * (↑F s x).im) + ((↑G s x).re * (R (x 0 - x 1) * (↑G s x).re) + (↑G s x).im * (R (x 0 - x 1) * (↑G s x).im))
  have := p (x 0-x 1); generalize R _ = r at *; generalize F.1 s x = f; generalize G.1 s x = g
  --> r : ℝ;  this : 0 < r;  f g : ℂ
  --> ⊢ 2 * (g.re * f.re + g.im * f.im) ≤ f.re * (1 / r * f.re) + f.im * (1 / r * f.im) + (g.re * (r * g.re) + g.im * (r * g.im))
  field_simp; /-> ⊢ 2 * (g.re * f.re + g.im * f.im) * r ≤ f.re ^ 2 + f.im ^ 2 + r ^ 2 * (g.re ^ 2 + g.im ^ 2) -/ linarith [sq_nonneg (f.re-r*g.re),sq_nonneg (f.im-r*g.im)]
lemma qdc {ι : Type} (t : Finset ι) (A : ι → ι → ℝ) (F : ι → WS n) (s) : Dc fun x => ∑ i ∈ t, ∑ j ∈ t, A i j*rr ((F i).1 s x) ((F j).1 s x) := .sum' fun _ => .sum' fun _ => (rdc _ _ _).mul (.const _)
lemma hp_q {ι : Type} (t : Finset ι) (A : ι → ι → ℝ) (F : ι → WS n) : ∑ i ∈ t, ∑ j ∈ t, A i j*hp (F i) (F j) = ∑ s, ∫ x, ∑ i ∈ t, ∑ j ∈ t, A i j*rr ((F i).1 s x) ((F j).1 s x) := by
  simp only [hp_def,mul_sum]; rw [sum_comm_cycle]; sc s
  --> s : Sp n;  x✝ : s ∈ univ
  --> ⊢ ∑ x ∈ t, ∑ y ∈ t, A x y * ∫ (x_1 : Cf n), rr (↑(F x) s x_1) (↑(F y) s x_1) = …
  rw [isum fun _ => .sum' fun _ => (rdc _ _ _).mul (.const _)]; sc i
  --> i : ι;  x✝ : i ∈ t
  --> ⊢ ∑ y ∈ t, A i y * ∫ (x : Cf n), rr (↑(F i) s x) (↑(F y) s x) = ∫ (x : Cf n), ∑ i_1 ∈ t, A i i_1 * rr (↑(F i) s x) (↑(F i_1) s x)
  rw [isum fun _ => (rdc _ _ _).mul (.const _)]; /-> ⊢ … = ∑ i_1 ∈ t, ∫ (x : Cf n), … -/ simp only [integral_const_mul]
lemma hp_vec {ι : Type} (t : Finset ι) (R Z : ι → ι → ℝ) (c : ι → WS n) {d : ℝ} (hd : 0 < d)
    (h : ∀ y z : ι → ℝ, (∀ i ∈ t, z i = ∑ j ∈ t, R i j*y j) → ∑ i ∈ t, ∑ j ∈ t, z i*Z i j*z j+d*∑ i ∈ t, y i^2 ≤ ∑ i ∈ t, ∑ j ∈ t, y i*R i j*y j) :
    ∃ y : ι → WS n, ∑ i ∈ t, ∑ j ∈ t, Z i j*hp (c i) (c j)+∑ i ∈ t, ∑ j ∈ t, R i j*hp (y i) (y j) ≤ 2*∑ i ∈ t, hp (y i) (c i) := by
  classical
  let A : Matrix t t ℝ := fun i j => R i j
  have u : A.det ≠ 0 := fun e => by
    --> e : A.det = 0  ⊢ False
    obtain ⟨v,v0,e⟩ := Matrix.exists_mulVec_eq_zero_iff.2 e
    --> v : ↥t → ℝ;  v0 : v ≠ 0;  e : A.mulVec v = 0
    let y (i) := if k : i ∈ t then v ⟨i,k⟩ else 0
    have z (i) (k : i ∈ t) : 0 = ∑ j ∈ t, R i j*y j := by rw [← sum_coe_sort]; simp only [y,coe_mem,dif_pos]; /-> ⊢ 0 = ∑ x, R i ↑x * v ⟨↑x, ⋯⟩ -/ exact (congrFun e ⟨i,k⟩).symm
    have k := h y (fun _ => 0) z
    --> k : ∑ i ∈ t, ∑ j ∈ t, 0 * Z i j * 0 + d * ∑ i ∈ t, y i ^ 2 ≤ ∑ i ∈ t, ∑ j ∈ t, y i * R i j * y j
    simp +contextual [mul_assoc,← mul_sum,← z] at k
    --> k : d * ∑ i ∈ t, y i ^ 2 ≤ 0
    refine v0 (funext fun i => ?_)
    --> i : ↥t  ⊢ v i = 0 i
    simpa [y] using (single_le_sum (fun i _ => sq_nonneg (y i)) i.2).trans (nonpos_of_mul_nonpos_right k hd)
  obtain ⟨y,e⟩ : ∃ y : ι → WS n, ∀ i ∈ t, c i = ∑ j ∈ t, R i j•y j := by
    refine ⟨fun i => if k : i ∈ t then ∑ j : t, A⁻¹ ⟨i,k⟩ j•c j else 0,fun i k => ?_⟩
    --> i : ι;  k : i ∈ t
    --> ⊢ c i = ∑ j ∈ t, R i j • (fun i => if k : i ∈ t then ∑ j, A⁻¹ ⟨i, k⟩ j • c ↑j else 0) j
    rw [← sum_coe_sort]; simp only [coe_mem,dif_pos,smul_sum,smul_smul]; rw [sum_comm]
    --> ⊢ c i = ∑ y, ∑ x, (R i ↑x * A⁻¹ ⟨↑x, ⋯⟩ y) • c ↑y
    have this (j : t) : ∑ x : t, R i x*A⁻¹ x j = (1 : Matrix t t ℝ) ⟨i,k⟩ j := congrFun₂ (A.mul_nonsing_inv u.isUnit) ⟨i,k⟩ j
    simp only [← sum_smul,this]; /-> ⊢ c i = ∑ x, 1 ⟨i, k⟩ x • c ↑x -/ simp [Matrix.one_apply]
  refine ⟨y,?_⟩
  --> ⊢ ∑ i ∈ t, ∑ j ∈ t, Z i j * (hp (c i)) (c j) + ∑ i ∈ t, ∑ j ∈ t, R i j * (hp (y i)) (y j) ≤ 2 * ∑ i ∈ t, (hp (y i)) (c i)
  rw [show ∑ i ∈ t, hp (y i) (c i) = ∑ i ∈ t, ∑ j ∈ t, R i j*hp (y i) (y j) from sum_congr rfl fun i k => by rw [e i k]; ipx,two_mul,add_le_add_iff_right,hp_q,hp_q]
  --> ⊢ ∑ s, ∫ (x : Cf n), ∑ i ∈ t, ∑ j ∈ t, Z i j * rr (↑(c i) s x) (↑(c j) s x) ≤ ∑ s, ∫ (x : Cf n), ∑ i ∈ t, ∑ j ∈ t, R i j * rr (↑(y i) s x) (↑(y j) s x)
  refine sum_le_sum fun s _ => imono (fun x => ?_) (qdc ..) (qdc ..)
  --> s : Sp n;  x✝ : s ∈ univ;  x : Cf n
  --> ⊢ ∑ i ∈ t, ∑ j ∈ t, Z i j * rr (↑(c i) s x) (↑(c j) s x) ≤ ∑ i ∈ t, ∑ j ∈ t, R i j * rr (↑(y i) s x) (↑(y j) s x)
  have k := fun y z e => (le_add_of_nonneg_right (by positivity)).trans (h y z e)
  --> k : ∀ (y z : ι → ℝ), (∀ i ∈ t, z i = ∑ j ∈ t, R i j * y j) → ∑ i ∈ t, ∑ j ∈ t, z i * Z i j * z j ≤ ∑ i ∈ t, ∑ j ∈ t, y i * R i j * y j
  convert add_le_add (k (fun i => ((y i).1 s x).re) (fun i => ((c i).1 s x).re) fun i k => by simp [e i k]) (k (fun i => ((y i).1 s x).im) (fun i => ((c i).1 s x).im) fun i k => by simp [e i k]) using 1 <;> first | (simp only [← sum_add_distrib,rr]; sc i j; ring) | rfl
lemma D_bd {R : Space → ℝ} (h : Pb R) (k : Pb fun x => 1/R x) (p : ∀ x, 0 < R x) (F : WS 14) {o : ℕ → Ob} (t : Finset (ℕ × ℕ)) (A Z : ℕ × ℕ → ℕ × ℕ → ℝ)
    (e : ∀ u v, Kk R (fun x => conj ((o u.1).f x)*(o v.1).f x) (fun x => conj ((o u.2).f x)*(o v.2).f x) = A u v) {d : ℝ} (hd : 0 < d)
    (H : ∀ y z : _ → ℝ, (∀ i ∈ t, z i = ∑ j ∈ t, A i j*y j) → ∑ i ∈ t, ∑ j ∈ t, z i*Z i j*z j+d*∑ i ∈ t, y i^2 ≤ ∑ i ∈ t, ∑ j ∈ t, y i*A i j*y j) :
    ∑ u ∈ t, ∑ v ∈ t, Z u v*Gam F o u.1 u.2 v.1 v.2 ≤ 182*hp F (MW _ k F) := by
  choose y hy using fun a b => hp_vec t A Z (fun u => an (o u.2) b (an (o u.1) a F)) hd H
  --> y : Fin 2 → Fin 2 → ℕ × ℕ → ↥(WS 12)
  --> hy : ∀ (a b : Fin 2), ∑ i ∈ t, ∑ j ∈ t, Z i j * (hp ((an (o i.2) b) ((an (o i.1) a) F))) ((an (o j.2) b) ((an (o j.1) a) F)) + ∑ i ∈ t, ∑ j ∈ t, A i j * (hp (y a b i)) (y a b j) ≤ 2 * ∑ i ∈ t, (hp (y a b i)) ((an (o i.2) b) ((an (o i.1) a) F))
  have m := MW_am h k p F (∑ u ∈ t, ∑ a, ∑ b, te (o u.1) a (te (o u.2) b (y a b u)))
  --> m : 2 * (hp (∑ u ∈ t, ∑ a, ∑ b, (te (o u.1) a) ((te (o u.2) b) (y a b u)))) F ≤ (hp F) ((MW (fun x => 1 / R x) k) F) + (hp (∑ u ∈ t, ∑ a, ∑ b, (te (o u.1) a) ((te (o u.2) b) (y a b u)))) ((MW R h) (∑ u ∈ t, ∑ a, ∑ b, (te (o u.1) a) ((te (o u.2) b) (y a b u))))
  rw [map_sum (MW R h),bil_ss] at m
  --> m : … ≤ … + ∑ i ∈ t, ∑ j ∈ t, (hp (∑ a, ∑ b, (te (o i.1) a) ((te (o i.2) b) (y a b i)))) ((MW R h) (∑ a, ∑ b, (te (o j.1) a) ((te (o j.2) b) (y a b j))))
  ipx at m; simp only [MW_te h (e _ _)] at m
  --> m : 2 * ∑ x ∈ t, ∑ x_1, ∑ d, (hp ((te (o x.1) x_1) ((te (o x.2) d) (y x_1 d x)))) F ≤ … + ∑ x ∈ t, ∑ x_1 ∈ t, ∑ x_2, ∑ x_3, ∑ x_4, ∑ x_5, (if x_4 = x_2 ∧ x_5 = x_3 then A x x_1 else 0) * (hp (y x_4 x_5 x)) (y x_2 x_3 x_1)
  simp [adj,sum_add_distrib,ite_and] at m
  simp only [Gam,mul_left_comm _ (182:ℝ),← mul_sum]; simp only [Fin.sum_univ_two,mul_add,sum_add_distrib]
  simp only [one_div] at *
  linarith [hy 0 0,hy 0 1,hy 1 0,hy 1 1]
end
noncomputable section
open MeasureTheory Finset Real Equiv
variable {n : ℕ}
def ev (i : Fin n) (k : Fin 3) : Cf n := Pi.single i (ee k)
def KE (i : Fin n) (f : Cf n → ℝ) := ∑ k, ∫ x, dd (ev i k) f x^2
def PE (V f : Cf n → ℝ) := ∫ x, V x*f x^2
def E1 (k : ℝ) (V : Space → ℝ) (i : Fin n) (f : Cf n → ℝ) := k*KE i f+PE (fun x => V (x i)) f
def E2 (W : Space → ℝ) (i j : Fin n) (f : Cf n → ℝ) := PE (fun x => W (x i-x j)) f
def Eg (k : ℝ) (V W : Space → ℝ) (b : ℝ) (f : Cf n → ℝ) := ∑ i, (E1 k V i f+(∑ j, if i = j then 0 else E2 W i j f)/2)+b*∫ x, f x^2
def pm (p : Perm (Fin n)) (c : ℝ) (f : Cf n → ℝ) (x : Cf n) := c*f (x ∘ p)
lemma pm_cd {f : Cf n → ℝ} (h : Sm f) (p c) : ContDiff ℝ (⊤:ℕ∞) (pm p c f) := contDiff_const.mul (h.1.comp (contDiff_pi.2 fun i => contDiff_apply ℝ _ (p i)))
lemma pm_dd {f : Cf n → ℝ} (h : Sm f) (p c v x) : dd v (pm p c f) x = c*dd (v ∘ p) f (x ∘ p) :=
  dd_eq ((pm_cd h p c).differentiable (by simp)) ((dd_line h.df (x ∘ p) (v ∘ p)).const_mul c)
lemma Sm.pm {f : Cf n → ℝ} (h : Sm f) (p c) : Sm (pm p c f) := ⟨pm_cd h p c,(h.dc.pm p).mul (.const c),fun v => by simp only [pm_dd h]; /-> ⊢ Dc fun x => c * dd (v ∘ ⇑p) f (x ∘ ⇑p) -/ exact ((h.d _).pm p).mul (.const c)⟩
lemma N_pm (f : Cf n → ℝ) (p c) : ∫ x, pm p c f x^2 = c^2*∫ x, f x^2 := by rw [← iperm p fun x => f x^2]; /-> ⊢ ∫ (x : Cf n), pm p c f x ^ 2 = c ^ 2 * ∫ (x : Cf n), f (x ∘ ⇑p) ^ 2 -/ simp only [pm,mul_pow,integral_const_mul]
lemma PE_pm (V f : Cf n → ℝ) (p : Perm _) (c) : PE (fun x => V (x ∘ p)) (pm p c f) = c^2*PE V f := by
  rw [PE,PE,← iperm p fun x => V x*f x^2]; /-> ⊢ ∫ (x : Cf n), V (x ∘ ⇑p) * pm p c f x ^ 2 = c ^ 2 * ∫ (x : Cf n), V (x ∘ ⇑p) * f (x ∘ ⇑p) ^ 2 -/ simp only [pm,mul_pow,mul_left_comm,integral_const_mul]
lemma E2_pm (W) (f : Cf n → ℝ) (p : Perm _) (c i j) : E2 W (p i) (p j) (pm p c f) = c^2*E2 W i j f := PE_pm (fun x => W (x i-x j)) f p c
lemma E1_pm {f : Cf n → ℝ} (h : Sm f) (k V) (p : Perm _) (c i) : E1 k V (p i) (pm p c f) = c^2*E1 k V i f := by
  rw [E1,E1,mul_add,← PE_pm _ _ p,mul_left_comm]; congr 2; rw [KE,KE,mul_sum]; sc k
  --> k : Fin 3;  x✝ : k ∈ univ
  --> ⊢ ∫ (x : Cf n), dd (ev (p i) k) (pm p c f) x ^ 2 = c ^ 2 * ∫ (x : Cf n), dd (ev i k) f x ^ 2
  rw [← N_pm _ p]; simp only [pm_dd h,show ev (p i) k ∘ p = ev i k by ext1 j; simp [ev,Pi.single_apply]]; /-> ⊢ ∫ (x : Cf n), (c * dd (ev i k) f (x ∘ ⇑p)) ^ 2 = ∫ (x : Cf n), pm p c (dd (ev i k) f) x ^ 2 -/ rfl
lemma Eg_pm {f : Cf n → ℝ} (h : Sm f) (k V W b p c) : Eg k V W b (pm p c f) = c^2*Eg k V W b f := by
  rw [Eg,Eg,N_pm,mul_add,mul_left_comm,mul_sum,← Equiv.sum_comp p]; congr 1; sc i
  --> i : Fin n;  x✝ : i ∈ univ
  --> ⊢ E1 k V (p i) (pm p c f) + (∑ j, if p i = j then 0 else E2 W (p i) j (pm p c f)) / 2 = c ^ 2 * (E1 k V i f + (∑ j, if i = j then 0 else E2 W i j f) / 2)
  rw [E1_pm h,← Equiv.sum_comp p]; /-> ⊢ c ^ 2 * E1 k V i f + (∑ i_1, if p i = p i_1 then 0 else E2 W (p i) (p i_1) (pm p c f)) / 2 = … -/ simp [E2_pm,mul_add,← mul_div_assoc,mul_sum]
lemma red {f : Sp 14 → Cf 14 → ℝ} (h : ∀ s, Sm (f s)) (a : ∀ (p : Perm _) s, pm p (sg p) (f (s ∘ p)) = f s) (k V W b) :
    ∑ s, Eg k V W b (f s) = 14*∑ s, E1 k V 0 (f s)+91*∑ s, E2 W 0 1 (f s)+b*∑ s, ∫ x, f s x^2 := by
  have e1 (p : Perm (Fin 14)) : ∑ s, E1 k V (p 0) (f s) = ∑ s, E1 k V 0 (f s) := by
    symm; rw [← sperm p]; sc s; /-> s : Sp 14;  x✝ : s ∈ univ  ⊢ E1 k V 0 (f (s ∘ ⇑p)) = E1 k V (p 0) (f s) -/ rw [← a p s,E1_pm (h _),sg_s,one_mul]
  have e2 (p : Perm (Fin 14)) : ∑ s, E2 W (p 0) (p 1) (f s) = ∑ s, E2 W 0 1 (f s) := by
    symm; rw [← sperm p]; sc s; /-> s : Sp 14;  x✝ : s ∈ univ  ⊢ E2 W 0 1 (f (s ∘ ⇑p)) = E2 W (p 0) (p 1) (f s) -/ rw [← a p s,E2_pm,sg_s,one_mul]
  generalize ∑ s, E1 k V 0 (f s) = A at *; generalize ∑ s, E2 W 0 1 (f s) = B at *
  --> A : ℝ;  e1 : ∀ (p : Perm (Fin 14)), ∑ s, E1 k V (p 0) (f s) = A;  B : ℝ
  --> e2 : ∀ (p : Perm (Fin 14)), ∑ s, E2 W (p 0) (p 1) (f s) = B
  --> ⊢ ∑ s, Eg k V W b (f s) = 14 * A + 91 * B + b * ∑ s, ∫ (x : Cf 14), f s x ^ 2
  unfold Eg; rw [sum_add_distrib,← mul_sum,sum_comm,sum_congr rfl (g := fun _ => A+13*B/2)]
  --> ⊢ ∑ x, (A + 13 * B / 2) + b * ∑ i, ∫ (x : Cf 14), f i x ^ 2 = …
  · congr 1; simp; /-> ⊢ 14 * (13 * B / 2) = 91 * B -/ ring
  --> ⊢ ∀ x ∈ univ, ∑ x_1, (E1 k V x (f x_1) + (∑ j, if x = j then 0 else E2 W x j (f x_1)) / 2) = A + 13 * B / 2
  intro i _
  --> i : Fin 14;  a✝ : i ∈ univ
  --> ⊢ ∑ x, (E1 k V i (f x) + (∑ j, if i = j then 0 else E2 W i j (f x)) / 2) = A + 13 * B / 2
  rw [sum_add_distrib,← sum_div,sum_comm,← e1 (swap 0 i),swap_apply_left,sum_congr rfl (s₁ := (univ : Finset (Fin 14))) (g := fun j => B-if i = j then B else 0)]
  --> ⊢ ∑ x, E1 k V i (f x) + (∑ j, (B - if i = j then B else 0)) / 2 = ∑ s, E1 k V i (f s) + 13 * B / 2
  · congr 1; simp; /-> ⊢ 14 * B - B = 13 * B -/ ring
  --> ⊢ ∀ x ∈ univ, (∑ x_1, if i = x then 0 else E2 W i x (f x_1)) = B - if i = x then B else 0
  intro j _; split_ifs with e
  --> j : Fin 14;  a✝ : j ∈ univ;  e : i = j  ⊢ ∑ x, 0 = B - B
  · simp
  --> j : Fin 14;  a✝ : j ∈ univ;  e : ¬i = j  ⊢ ∑ x, E2 W i j (f x) = B - 0
  · rw [← e2 (swap 0 i*swap 1 (swap 0 i j)),sub_zero,Perm.mul_apply,Perm.mul_apply,swap_apply_of_ne_of_ne (a := 1) (x := 0) (by decide) (by rw [ne_comm,Ne,swap_apply_eq_iff]; /-> ⊢ ¬j = (swap 0 i) 0 -/ simpa using Ne.symm e)]
    --> ⊢ ∑ x, E2 W i j (f x) = ∑ s, E2 W ((swap 0 i) 0) ((swap 0 i) ((swap 1 ((swap 0 i) j)) 1)) (f s)
    simp only [swap_apply_left,swap_apply_self]
lemma sl_cd {f : Cf (n+1) → ℝ} (h : Sm f) (y : Cf n) : ContDiff ℝ (⊤:ℕ∞) fun x => f (Fin.cons x y) :=
  h.1.comp (contDiff_pi.2 (Fin.cases contDiff_id fun i => contDiff_const (c := y i)))
lemma sl_dd {f : Cf (n+1) → ℝ} (h : Sm f) (y : Cf n) (v x) : dd v (fun x => f (Fin.cons x y)) x = dd (Pi.single 0 v) f (Fin.cons x y) := by
  apply dd_eq ((sl_cd h y).differentiable (by simp))
  --> ⊢ HasDerivAt (fun t => f (Fin.cons (x + t • v) y)) (dd (Pi.single 0 v) f (Fin.cons x y)) 0
  convert dd_line h.df (Fin.cons x y) (Pi.single 0 v) using 3
  --> x✝ : ℝ  ⊢ Fin.cons (x + x✝ • v) y = Fin.cons x y + x✝ • Pi.single 0 v
  ext1 i; /-> i : Fin (n + 1)  ⊢ Fin.cons (x + x✝ • v) y i = (Fin.cons x y + x✝ • Pi.single 0 v) i -/ refine Fin.cases ?_ (fun i => ?_) i <;> simp
lemma Sm.sl {f : Cf (n+1) → ℝ} (h : Sm f) (y : Cf n) : Sm fun x => f (Fin.cons x y) := ⟨sl_cd h y,h.dc.sl y,fun v => by simp only [sl_dd h]; /-> ⊢ Dc fun x => dd (Pi.single 0 v) f (Fin.cons x y) -/ exact (h.d _).sl y⟩
lemma E1_sl {f : Cf (n+1) → ℝ} (h : Sm f) (k) {V} (p : Pb V) : Dc (fun y : Cf n => qf k V fun x => f (Fin.cons x y)) ∧ E1 k V 0 f = ∫ y : Cf n, qf k V fun x => f (Fin.cons x y) := by
  have a := h.dc.sq.mul (p.comp (Pb.app 0)); have b := fun k => (h.d (Pi.single 0 (ee k))).sq
  --> a : Dc fun x => V (x 0) * f x ^ 2;  b : ∀ (k : Fin 3), Dc fun x => dd (Pi.single 0 (ee k)) f x ^ 2
  have a' := a.si; simp only [Fin.cons_zero] at a'
  --> a' : Dc fun y => ∫ (x : Space), V x * f (Fin.cons x y) ^ 2
  have c := (Dc.sum' (s := univ) fun k => (b k).si).mul (.const k)
  --> c : Dc fun x => k * ∑ i, ∫ (x_1 : Space), dd (Pi.single 0 (ee i)) f (Fin.cons x_1 x) ^ 2
  simp only [qf,Dq,sl_dd h,← sq]
  --> ⊢ (Dc fun y => (k * ∑ x, ∫ (x_1 : Space), dd (Pi.single 0 (ee x)) f (Fin.cons x_1 y) ^ 2) + ∫ (x : Space), V x * f (Fin.cons x y) ^ 2) ∧ E1 k V 0 f = ∫ (y : Cf n), (k * ∑ x, ∫ (x_1 : Space), dd (Pi.single 0 (ee x)) f (Fin.cons x_1 y) ^ 2) + ∫ (x : Space), V x * f (Fin.cons x y) ^ 2
  refine ⟨c.add a',?_⟩
  --> ⊢ E1 k V 0 f = ∫ (y : Cf n), (k * ∑ x, ∫ (x_1 : Space), dd (Pi.single 0 (ee x)) f (Fin.cons x_1 y) ^ 2) + ∫ (x : Space), V x * f (Fin.cons x y) ^ 2
  rw [iadd c a',integral_const_mul,isum fun k => (b k).si,E1,PE,icons a]; /-> ⊢ k * KE 0 f + ∫ (y : Cf n) (x : Space), V (Fin.cons x y 0) * f (Fin.cons x y) ^ 2 = (k * ∑ i, ∫ (x : Cf n) (x_1 : Space), dd (Pi.single 0 (ee i)) f (Fin.cons x_1 x) ^ 2) + ∫ (x : Cf n) (x_1 : Space), V x_1 * f (Fin.cons x_1 x) ^ 2 -/ simp only [KE,ev,icons (b _),Fin.cons_zero]
lemma Sm.ht {f : Space → ℝ} {g : Cf n → ℝ} (a : Sm f) (b : Sm g) : Sm fun x : Cf (n+1) => f (x 0)*g (Fin.tail x) := by
  have c : ContDiff ℝ (⊤:ℕ∞) fun x : Cf (n+1) => f (x 0)*g (Fin.tail x) := (a.1.comp (contDiff_apply ℝ _ 0)).mul (b.1.comp (contDiff_pi.2 fun i => contDiff_apply ℝ _ i.succ))
  refine ⟨c,a.dc.ht b.dc,fun v => ?_⟩
  --> v : Cf (n + 1)  ⊢ Dc fun x => dd v (fun x => f (x 0) * g (Fin.tail x)) x
  refine (congrArg Dc (funext fun x => ?_)).mpr (((a.d (v 0)).ht b.dc).add (a.dc.ht (b.d (Fin.tail v))))
  --> x : Cf (n + 1)  ⊢ … = dd (v 0) f (x 0) * g (Fin.tail x) + f (x 0) * dd (Fin.tail v) g (Fin.tail x)
  exact dd_eq (c.differentiable (by simp)) (((dd_line a.df (x 0) (v 0)).fun_mul (dd_line b.df (Fin.tail x) (Fin.tail v))).congr_deriv (by simp))
def s0 : Sp 14 := fun i => if i.val < 7 then 0 else 1
lemma s0_eq : ∀ i j, s0 i = s0 j ↔ (i.val < 7 ↔ j.val < 7) := by decide
lemma s0_sw {i j} (h : s0 i = s0 j) : s0 ∘ swap i j = s0 := by ext1 k; simp only [Function.comp,swap_apply_def]; /-> k : Fin 14  ⊢ s0 (if k = i then j else if k = j then i else k) = s0 k -/ split_ifs <;> simp [*]
lemma pm_m (p q : Perm (Fin n)) (f) : pm (p*q) (sg (p*q)) f = pm p (sg p) (pm q (sg q) f) := by ext x; /-> x : Cf n  ⊢ pm (p * q) (sg (p * q)) f x = pm p (sg p) (pm q (sg q) f) x -/ simp [pm,sg_m,mul_assoc,Function.comp_assoc]
lemma pauli {f : Cf 14 → ℝ} (h : Pauli 7 f) (p : Perm (Fin 14)) (e : s0 ∘ p = s0) : pm p (sg p) f = f := by
  induction' k : p.support.card using Nat.strong_induction_on with m ih generalizing p
  --> m : ℕ;  ih : ∀ m_1 < m, ∀ (p : Perm (Fin 14)), s0 ∘ ⇑p = s0 → #p.support = m_1 → pm p (sg p) f = f
  --> k : #p.support = m
  by_cases z : p = 1
  --> z : p = 1
  · ext x; /-> x : Cf 14  ⊢ pm p (sg p) f x = f x -/ simp [z,pm]
  --> z : ¬p = 1
  obtain ⟨i,hi⟩ : ∃ i, p i ≠ i := by simpa [Perm.ext_iff] using z
  have s : s0 i = s0 (p i) := (congrFun e i).symm
  rw [← swap_mul_self_mul i (p i) p,pm_m,ih _ (k ▸ Perm.card_support_swap_mul hi) _ (by rw [Perm.coe_mul,← Function.comp_assoc,s0_sw s,e]) rfl]
  --> ⊢ pm (swap i (p i)) (sg (swap i (p i))) f = f
  ext x; /-> x : Cf 14  ⊢ pm (swap i (p i)) (sg (swap i (p i))) f x = f x -/ simp [pm,sg_w hi.symm,h _ _ hi.symm ((s0_eq _ _).1 s)]
lemma spinup {f : Cf 14 → ℝ} (h : Pauli 7 f) : ∃ (g : Sp 14 → Cf 14 → ℝ) (c : Sp 14 → ℝ), (∀ (p : Perm _) s, pm p (sg p) (g (s ∘ p)) = g s) ∧ ∑ s, c s^2 = 1 ∧ ∀ s, ∃ p, g s = pm p (c s) f := by
  classical
  have (s : Sp 14) : ∃ p c, (∀ q : Perm _, s ∘ q = s0 → pm p c f = pm q (sg q) f ∧ c^2 = 1) ∧ ((∀ q : Perm _, s ∘ q ≠ s0) → c = 0) := by
    by_cases e : ∃ p : Perm _, s ∘ p = s0
    --> e : ∃ p, s ∘ ⇑p = s0
    · obtain ⟨p,e⟩ := e
      --> p : Perm (Fin 14);  e : s ∘ ⇑p = s0
      refine ⟨p,sg p,fun q k => ⟨?_,sg_s p⟩,fun k => (k p e).elim⟩
      --> q : Perm (Fin 14);  k : s ∘ ⇑q = s0  ⊢ pm p (sg p) f = pm q (sg q) f
      rw [← mul_inv_cancel_left p q,pm_m,pauli h (p⁻¹*q)]
      --> ⊢ s0 ∘ ⇑(p⁻¹ * q) = s0
      ext1 i; rw [← congrFun k i,← e]; /-> i : Fin 14  ⊢ ((s ∘ ⇑p) ∘ ⇑(p⁻¹ * q)) i = (s ∘ ⇑q) i -/ simp
    --> e : ¬∃ p, s ∘ ⇑p = s0
    · exact ⟨1,0,fun q k => (e ⟨q,k⟩).elim,fun _ => rfl⟩
  --> this : ∀ (s : Sp 14), ∃ p c, (∀ (q : Perm (Fin 14)), s ∘ ⇑q = s0 → pm p c f = pm q (sg q) f ∧ c ^ 2 = 1) ∧ ((∀ (q : Perm (Fin 14)), s ∘ ⇑q ≠ s0) → c = 0)
  choose P c A B using this
  --> P : Sp 14 → Perm (Fin 14);  c : Sp 14 → ℝ
  --> A : ∀ (s : Sp 14) (q : Perm (Fin 14)), s ∘ ⇑q = s0 → pm (P s) (c s) f = pm q (sg q) f ∧ c s ^ 2 = 1
  --> B : ∀ (s : Sp 14), (∀ (q : Perm (Fin 14)), s ∘ ⇑q ≠ s0) → c s = 0
  have N : 0 < ∑ s, c s^2 := sum_pos' (fun _ _ => sq_nonneg _) ⟨s0,mem_univ _,by rw [(A s0 1 rfl).2]; /-> ⊢ 0 < 1 -/ simp⟩
  obtain ⟨t,ht⟩ : ∃ t : ℝ, t^2*∑ s, c s^2 = 1 := ⟨√(∑ s, c s^2)⁻¹,by rw [sq_sqrt (inv_pos.2 N).le,inv_mul_cancel₀ N.ne']⟩
  refine ⟨fun s => pm (P s) (t*c s) f,fun s => t*c s,fun p s => ?_,by simpa only [mul_pow,mul_sum] using ht,fun s => ⟨_,rfl⟩⟩
  --> p : Perm (Fin 14);  s : Fin 14 → Fin 2
  --> ⊢ pm p (sg p) ((fun s => pm (P s) (t * c s) f) (s ∘ ⇑p)) = (fun s => pm (P s) (t * c s) f) s
  suffices e : pm p (sg p) (pm (P (s ∘ p)) (c (s ∘ p)) f) = pm (P s) (c s) f by
    --> e : pm p (sg p) (pm (P (s ∘ ⇑p)) (c (s ∘ ⇑p)) f) = pm (P s) (c s) f
    ext x; have := congrFun e x; simp only [pm] at this ⊢; /-> x : Cf 14;  this : sg p * (c (s ∘ ⇑p) * f ((x ∘ ⇑p) ∘ ⇑(P (s ∘ ⇑p)))) = c s * f (x ∘ ⇑(P s))  ⊢ sg p * (t * c (s ∘ ⇑p) * f ((x ∘ ⇑p) ∘ ⇑(P (s ∘ ⇑p)))) = t * c s * f (x ∘ ⇑(P s)) -/ linear_combination t*this
  by_cases e : ∃ q : Perm _, (s ∘ p) ∘ q = s0
  --> e : ∃ q, (s ∘ ⇑p) ∘ ⇑q = s0
  · obtain ⟨q,e⟩ := e; /-> q : Perm (Fin 14);  e : (s ∘ ⇑p) ∘ ⇑q = s0 -/ rw [(A _ q e).1,(A s (p*q) e).1,pm_m]
  --> e : ¬∃ q, (s ∘ ⇑p) ∘ ⇑q = s0
  · rw [B (s ∘ p) fun q k => e ⟨q,k⟩,B s fun q k => e ⟨p⁻¹*q,by rw [← k]; ext1; simp⟩]; ext x; /-> x : Cf 14  ⊢ pm p (sg p) (pm (P (s ∘ ⇑p)) 0 f) x = pm (P s) 0 f x -/ simp [pm]
open Filter Topology in
lemma cutoff {k b : ℝ} {V W} (pV : Pb V) (pW : Pb W) (H : ∀ f : Cf 14 → ℝ, Sm f → HasCompactSupport f → Pauli 7 f → 0 ≤ Eg k V W b f) {f : Cf 14 → ℝ} (h : Sm f) (P : Pauli 7 f) : 0 ≤ Eg k V W b f := by
  let B : ContDiffBump (0 : Space) := ⟨1,2,by norm_num,by norm_num⟩
  let c (x : Cf 14) := ∏ i, B (x i)
  have cs : HasCompactSupport c := .intro (isCompact_closedBall 0 2) fun x hx => by
    --> x : Cf 14;  hx : x ∉ Metric.closedBall 0 2  ⊢ c x = 0
    simp [pi_norm_le_iff_of_nonneg] at hx; obtain ⟨i,hi⟩ := hx
    --> i : Fin 14;  hi : 2 < ‖x i‖
    exact prod_eq_zero (mem_univ i) (B.zero_of_le_dist (by simpa using hi.le))
  have S : Sm c := .of_cs (contDiff_prod fun i _ => B.contDiff.comp (contDiff_apply ℝ _ i)) cs
  have c0 : c 0 = 1 := prod_eq_one fun i _ => B.one_of_mem_closedBall (by simp [B])
  have cp (p : Perm _) (x) : c (x ∘ p) = c x := Equiv.prod_comp p fun i => B (x i)
  clear_value c
  have cd (t : ℝ) : ContDiff ℝ (⊤:ℕ∞) fun x => c (t•x)*f x := (S.1.comp (contDiff_id.const_smul t)).mul h.1
  have d (t : ℝ) (v x) : dd v (fun x => c (t•x)*f x) x = t*dd v c (t•x)*f x+c (t•x)*dd v f x := by
    apply dd_eq ((cd t).differentiable (by simp))
    --> ⊢ HasDerivAt (fun t_1 => c (t • (x + t_1 • v)) * f (x + t_1 • v)) (t * dd v c (t • x) * f x + c (t • x) * dd v f x) 0
    simp only [smul_add,smul_comm t]
    --> ⊢ HasDerivAt (fun t_1 => c (t • x + t_1 • t • v) * f (x + t_1 • v)) … 0
    exact ((dd_line S.df (t•x) (t•v)).fun_mul (dd_line h.df x v)).congr_deriv (by simp [dd])
  have K {V a f g : Cf 14 → ℝ} (p : Pb V) (ha : Dc a) (hf : Dc f) (hg : Dc g) : ContinuousAt (fun t : ℝ => ∫ x, V x*(t*a (t•x)*f x+c (t•x)*g x)^2) 0 := by
    obtain ⟨A,hA⟩ := ha.bd; obtain ⟨C,hC⟩ := S.dc.bd
    --> A : ℝ;  hA : ∀ (x : Cf 14), ‖a x‖ ≤ A;  C : ℝ;  hC : ∀ (x : Cf 14), ‖c x‖ ≤ C
    have := p.1; have := ha.1; have := hf.1; have := hg.1; have := S.dc.1
    --> this✝³ : Continuous V;  this✝² : Continuous a;  this✝¹ : Continuous f;  this✝ : Continuous g
    --> this : Continuous c
    refine continuousAt_of_dominated (bound := fun x => ‖V x‖*(1*A*‖f x‖+C*‖g x‖)^2) (.of_forall fun t => Continuous.aestronglyMeasurable (by fun_prop)) ?_ (Dc.int (by fp)) (.of_forall fun x => by fun_prop)
    --> ⊢ ∀ᶠ (x : ℝ) in 𝓝 0, ∀ᵐ (a_1 : Cf 14), ‖V a_1 * (x * a (x • a_1) * f a_1 + c (x • a_1) * g a_1) ^ 2‖ ≤ ‖V a_1‖ * (1 * A * ‖f a_1‖ + C * ‖g a_1‖) ^ 2
    filter_upwards [Metric.closedBall_mem_nhds (0:ℝ) one_pos] with t ht
    --> t : ℝ;  ht : t ∈ Metric.closedBall 0 1
    --> ⊢ ∀ᵐ (a_1 : Cf 14), ‖V a_1 * (t * a (t • a_1) * f a_1 + c (t • a_1) * g a_1) ^ 2‖ ≤ …
    refine .of_forall fun x => ?_
    --> x : Cf 14
    --> ⊢ ‖V x * (t * a (t • x) * f x + c (t • x) * g x) ^ 2‖ ≤ ‖V x‖ * (1 * A * ‖f x‖ + C * ‖g x‖) ^ 2
    rw [norm_mul,norm_pow]; gcongr
    --> ⊢ ‖t * a (t • x) * f x + c (t • x) * g x‖ ≤ 1 * A * ‖f x‖ + C * ‖g x‖
    exact norm_add_le_of_le (norm_mul_le_of_le (norm_mul_le_of_le (by simpa using ht) (hA _)) le_rfl) (norm_mul_le_of_le (hC _) le_rfl)
  have K1 {V : Cf 14 → ℝ} (p : Pb V) : Tendsto (fun t : ℝ => PE V fun x => c (t•x)*f x) (𝓝 0) (𝓝 (PE V f)) := by simpa [PE,c0] using (K p .zero .zero h.dc).tendsto
  have T : Tendsto (fun t : ℝ => Eg k V W b fun x => c (t•x)*f x) (𝓝 0) (𝓝 (Eg k V W b f)) := by
    refine (tendsto_finset_sum _ fun i _ => (((tendsto_finset_sum _ fun l _ => ?_).const_mul k).add (K1 (pV.comp (Pb.app i)))).add ((tendsto_finset_sum _ fun j _ => ?_).div_const 2)).add (Tendsto.const_mul b ?_)
    --> i : Fin 14;  x✝¹ : i ∈ univ;  l : Fin 3;  x✝ : l ∈ univ
    --> ⊢ Tendsto (fun t => ∫ (x : Cf 14), dd (ev i l) (fun x => c (t • x) * f x) x ^ 2) (𝓝 0) (𝓝 (∫ (x : Cf 14), dd (ev i l) f x ^ 2))
    · simp only [d]; /-> ⊢ Tendsto (fun t => ∫ (x : Cf 14), (t * dd (ev i l) c (t • x) * f x + c (t • x) * dd (ev i l) f x) ^ 2) (𝓝 0) … -/ simpa [c0] using (K (.const 1) (S.d (ev i l)) h.dc (h.d (ev i l))).tendsto
    --> i : Fin 14;  x✝¹ : i ∈ univ;  j : Fin 14;  x✝ : j ∈ univ
    --> ⊢ Tendsto (fun t => if i = j then 0 else E2 W i j fun x => c (t • x) * f x) (𝓝 0) (𝓝 (if i = j then 0 else E2 W i j f))
    · split_ifs; /-> h✝ : i = j  ⊢ Tendsto (fun t => 0) (𝓝 0) (𝓝 0) -/ exacts [tendsto_const_nhds,K1 (pW.comp ((Pb.app i).sub (Pb.app j)))]
    --> ⊢ Tendsto (fun t => ∫ (x : Cf 14), (fun x => c (t • x) * f x) x ^ 2) (𝓝 0) (𝓝 (∫ (x : Cf 14), f x ^ 2))
    · simpa [PE] using K1 (.const 1)
  refine ge_of_tendsto (T.mono_left (nhdsWithin_le_nhds (s := {0}ᶜ))) (eventually_nhdsWithin_of_forall fun t ht => ?_)
  --> t : ℝ;  ht : t ∈ {0}ᶜ  ⊢ 0 ≤ Eg k V W b fun x => c (t • x) * f x
  have s : HasCompactSupport fun x => c (t•x)*f x := (cs.comp_smul (c := t) ht).mul_right
  refine H _ (.of_cs (cd t) s) s fun i j a b x => ?_
  --> H : ∀ (f : Cf 14 → ℝ), Sm f → HasCompactSupport f → Pauli 7 f → 0 ≤ Eg k V W b✝ f
  --> T : Tendsto (fun t => Eg k V W b✝ fun x => c (t • x) * f x) (𝓝 0) (𝓝 (Eg k V W b✝ f));  i j : Fin 14
  --> a : i ≠ j;  b : ↑i < 7 ↔ ↑j < 7;  x : Fin 14 → Space
  --> ⊢ c (t • x ∘ ⇑(swap i j)) * f (x ∘ ⇑(swap i j)) = -(c (t • x) * f x)
  show c ((t•x) ∘ swap i j)*_ = _
  --> ⊢ c ((t • x) ∘ ⇑(swap i j)) * f (x ∘ ⇑(swap i j)) = -(c (t • x) * f x)
  rw [cp,P i j a b]; /-> ⊢ c (t • x) * -f x = -(c (t • x) * f x) -/ ring
lemma halfsum (f : Fin n → Fin n → ℝ) (h : ∀ i j, f i j = f j i) : ∑ i, ∑ j ∈ Iio i, f i j = ∑ i, (∑ j, if i = j then 0 else f i j)/2 := by
  have e (i j) : (if i = j then 0 else f i j) = (if j < i then f i j else 0)+(if i < j then f j i else 0) := by rw [h j]; /-> ⊢ (if i = j then 0 else f i j) = (if j < i then f i j else 0) + if i < j then f i j else 0 -/ split_ifs <;> first | omega | simp
  simp only [e,← sum_div,sum_add_distrib]; rw [sum_comm (f := fun i j => if i < j then f j i else 0)]; /-> ⊢ ∑ i, ∑ j < i, f i j = ((∑ x, ∑ x_1, if x_1 < x then f x x_1 else 0) + ∑ y, ∑ x, if x < y then f y x else 0) / 2 -/ simp [← sum_filter,filter_gt_eq_Iio]
def pj (i : Fin n) : Cf n →L[ℝ] Space := ContinuousLinearMap.proj i
@[simp] lemma pj_v (i : Fin n) (x) : pj i x = x i := rfl
lemma pj1 (i : Fin n) (k) : pj i (ev i k) = ee k := by simp [ev]
lemma pj2 {i j : Fin n} (h : i ≠ j) (k) : (pj i-pj j) (ev i k) = ee k := by simp [ev,h.symm]
def Ec (Z : Fin 3 → ℝ) (R : Fin 3 → Space) (f : Cf 14 → ℝ) := ∑ i, (1/2*KE i f-∑ A, Z A*(∫ x, f x^2/‖x i-R A‖)+(∑ j, if i = j then 0 else ∫ x, f x^2/‖x i-x j‖)/2)
lemma energy_eq (Z : Fin 3 → ℝ) (R : Fin 3 → Space) {f : Cf 14 → ℝ} (h : Sm f) (cs : HasCompactSupport f) :
    (molecule 14 7 (List.ofFn fun a => (Z a,R a))).energy f = Ec Z R f+nuclearRepulsion (List.ofFn fun a => (Z a,R a))*∫ x, f x^2 := by
  have a (i A) : Integrable fun x => f x^2/‖x i-R A‖ := coul_int (pj i) (R A) _ (pj1 i) h cs
  have b (i j) (e : j ∈ Iio i) : Integrable fun x => f x^2/‖x i-x j‖ := by simpa using coul_int _ 0 _ (pj2 (mem_Iio.1 e).ne') h cs
  have A (i) := integrable_finset_sum univ fun A _ => (a i A).const_mul (Z A)
  --> A : ∀ (i : Fin 14), Integrable (fun a => ∑ i_1, Z i_1 * (f a ^ 2 / ‖a i - R i_1‖)) volume
  have B (i) := integrable_finset_sum _ (b i)
  --> B : ∀ (i : Fin 14), Integrable (fun a => ∑ i_1 < i, f a ^ 2 / ‖a i - a i_1‖) volume
  have C (i) := (Dc.sum' (s := univ) fun k => (h.d (ev i k)).sq).int.const_mul (1/2)
  --> C : ∀ (i : Fin 14), Integrable (fun x => 1 / 2 * ∑ i_1, dd (ev i i_1) f x ^ 2) volume
  have D (i) := ((C i).sub' (A i)).fun_add (B i)
  --> D : ∀ (i : Fin 14), Integrable (fun i_1 => 1 / 2 * ∑ i_2, dd (ev i i_2) f i_1 ^ 2 - ∑ i_2, Z i_2 * (f i_1 ^ 2 / ‖i_1 i - R i_2‖) + ∑ i_2 < i, f i_1 ^ 2 / ‖i_1 i - i_1 i_2‖) volume
  rw [Ec,sum_add_distrib,← halfsum _ fun i j => by simp only [norm_sub_rev],← sum_add_distrib,← integral_const_mul]
  --> ⊢ … = ∑ x, ((1 / 2 * KE x f - ∑ A, Z A * ∫ (x_1 : Cf 14), f x_1 ^ 2 / ‖x_1 x - R A‖) + ∑ j < x, ∫ (x_1 : Cf 14), f x_1 ^ 2 / ‖x_1 x - x_1 j‖) + ∫ (a : Cf 14), … * f a ^ 2
  refine Eq.trans (icg fun x => ?_) ((integral_add (integrable_finset_sum univ fun i _ => D i) (h.dc.sq.int.const_mul _)).trans (congrArg (·+_) ?_))
  --> x : Fin 14 → Space
  --> ⊢ kinetic ….mass f x + (molecule 14 7 (List.ofFn fun a => (Z a, R a))).potential x * f x ^ 2 = ∑ i, (1 / 2 * ∑ i_1, dd (ev i i_1) f x ^ 2 - ∑ i_1, Z i_1 * (f x ^ 2 / ‖x i - R i_1‖) + ∑ i_1 < i, f x ^ 2 / ‖x i - x i_1‖) + … * f x ^ 2
  · simp only [molecule,kinetic,coulomb,add_mul,← add_assoc,List.map_ofFn,List.sum_ofFn,Function.comp]
    --> ⊢ ∑ x_1, ∑ x_2, (fderiv ℝ f x) (Pi.single x_1 (EuclideanSpace.single x_2 1)) ^ 2 / (2 * 1) + (∑ x_1, (∑ j < x_1, 1 / ‖x x_1 - x j‖ - ∑ x_2, Z x_2 / ‖x x_1 - R x_2‖)) * f x ^ 2 + … = ∑ i, (1 / 2 * ∑ i_1, dd (ev i i_1) f x ^ 2 - ∑ i_1, Z i_1 * (f x ^ 2 / ‖x i - R i_1‖) + ∑ i_1 < i, f x ^ 2 / ‖x i - x i_1‖) + nuclearRepulsion (List.ofFn fun a => (Z a, R a)) * f x ^ 2
    congr 1; rw [sum_mul,← sum_add_distrib]; sc i
    --> i : Fin 14;  x✝ : i ∈ univ
    --> ⊢ ∑ x_1, (fderiv ℝ f x) (Pi.single i (EuclideanSpace.single x_1 1)) ^ 2 / (2 * 1) + (∑ j < i, 1 / ‖x i - x j‖ - ∑ x_1, Z x_1 / ‖x i - R x_1‖) * f x ^ 2 = … + ∑ i_1 < i, f x ^ 2 / ‖x i - x i_1‖
    simp only [sub_mul,sum_mul,← sum_div,one_div,inv_mul_eq_div,div_mul_eq_mul_div,mul_div_assoc,dd,ev,ee]; /-> ⊢ (∑ i_1, (fderiv ℝ f x) (Pi.single i (EuclideanSpace.single i_1 1)) ^ 2) / (2 * 1) + (∑ x_1 < i, f x ^ 2 / ‖x i - x x_1‖ - ∑ x_1, Z x_1 * (f x ^ 2 / ‖x i - R x_1‖)) = (∑ i_1, (fderiv ℝ f x) (Pi.single i (EuclideanSpace.single i_1 1)) ^ 2) / 2 - … + ∑ i_1 < i, f x ^ 2 / ‖x i - x i_1‖ -/ ring
  --> ⊢ ∫ (a : Cf 14), ∑ i, (1 / 2 * ∑ i_1, dd (ev i i_1) f a ^ 2 - ∑ i_1, Z i_1 * (f a ^ 2 / ‖a i - R i_1‖) + ∑ i_1 < i, f a ^ 2 / ‖a i - a i_1‖) = …
  · rw [integral_finset_sum _ fun i _ => D i]; sc i
    --> i : Fin 14;  x✝ : i ∈ univ
    --> ⊢ ∫ (a : Cf 14), … + ∑ i_1 < i, f a ^ 2 / ‖a i - a i_1‖ = (1 / 2 * KE i f - ∑ A, Z A * ∫ (x : Cf 14), f x ^ 2 / ‖x i - R A‖) + ∑ j < i, ∫ (x : Cf 14), f x ^ 2 / ‖x i - x j‖
    rw [integral_add ((C i).sub' (A i)) (B i),integral_sub (C i) (A i),integral_finset_sum _ (b i),integral_finset_sum _ fun A _ => (a i A).const_mul _]
    --> ⊢ ((∫ (a : Cf 14), …) - ∑ i_1, ∫ (a : Cf 14), Z i_1 * (f a ^ 2 / ‖a i - R i_1‖)) + ∑ i_1 < i, ∫ (a : Cf 14), f a ^ 2 / ‖a i - a i_1‖ = …
    simp only [integral_const_mul]; rw [isum fun k => (h.d _).sq]; /-> ⊢ ((1 / 2 * ∑ i_1, ∫ (x : Cf 14), dd (ev i i_1) f x ^ 2) - ∑ x, Z x * ∫ (a : Cf 14), f a ^ 2 / ‖a i - R x‖) + … = … -/ rfl
end
noncomputable section
open Finset
abbrev FK := List ℕ → ℝ
def aa (p : ℕ) : FK →ₗ[ℝ] FK := LinearMap.funLeft ℝ ℝ (p :: ·)
def cr0 (p : ℕ) : List ℕ → FK →ₗ[ℝ] ℝ
  | [] => 0
  | q :: l => (if q = p then LinearMap.proj l else 0)-(cr0 p l).comp (aa q)
def cr (p : ℕ) : FK →ₗ[ℝ] FK := LinearMap.pi (cr0 p)
lemma aa_v (p F l) : aa p F l = F (p :: l) := rfl
lemma cr_n (p F) : cr p F [] = 0 := rfl
lemma car (q p F) : aa q (cr p F) = (if q = p then F else 0)-cr p (aa q F) := by ext l; /-> l : List ℕ  ⊢ (aa q) ((cr p) F) l = ((if q = p then F else 0) - (cr p) ((aa q) F)) l -/ by_cases h : q = p <;> simp [aa_v,cr,cr0,h]
lemma ccr (p q F) : cr p (cr q F) = -cr q (cr p F) := by
  ext l; induction l generalizing F with
  --> ⊢ (cr p) ((cr q) F) [] = (-(cr q) ((cr p) F)) []
  | nil => simp [cr_n]
  --> r : ℕ;  l : List ℕ;  h : ∀ (F : FK), (cr p) ((cr q) F) l = (-(cr q) ((cr p) F)) l
  --> ⊢ (cr p) ((cr q) F) (r :: l) = (-(cr q) ((cr p) F)) (r :: l)
  | cons r l h => change aa r (cr p (cr q F)) l = -aa r (cr q (cr p F)) l; simp only [car,map_sub,Pi.sub_apply,h (aa r F)]; /-> ⊢ (if r = p then (cr q) F else 0) l - ((cr p) (if r = q then F else 0) l - (-(cr q) ((cr p) ((aa r) F))) l) = -((if r = q then (cr p) F else 0) l - ((cr q) (if r = p then F else 0) l - (cr q) ((cr p) ((aa r) F)) l)) -/ split_ifs <;> simp <;> ring
def Al : ℕ → ℤ → Submodule ℝ FK
  | 0, k => { carrier := {F | k ≠ 0 → F [] = 0} ∩ {F | ∀ p, aa p F = 0}, add_mem' := by intro a b h k; simp_all, zero_mem' := by simp, smul_mem' := by intro c a h; simp_all }
  | n+1, k => { carrier := {F | (∀ p : ℕ, aa p F ∈ Al n (k-p%2)) ∧ ∀ p q, aa p (aa q F) = -aa q (aa p F)}
                add_mem' := fun a b => ⟨fun p => add_mem (a.1 p) (b.1 p),fun p q => by simp only [map_add,a.2 p q,b.2 p q,neg_add]⟩
                zero_mem' := by simp
                smul_mem' := fun c _ a => ⟨fun p => Submodule.smul_mem _ c (a.1 p),fun p q => by simp only [map_smul,a.2 p q,smul_neg]⟩ }
lemma Al.ac {n k F} (h : F ∈ Al n k) (p q) : aa p (aa q F) = -aa q (aa p F) := by
  cases n; simp [h.2 _]; /-> h : F ∈ Al (n✝ + 1) k -/ exact h.2 p q
lemma Al.c {n k k' F} (h : F ∈ Al n k) (p : ℕ) (e : k' = k+p%2) : cr p F ∈ Al (n+1) k' := by
  have z {n k F} (h : F ∈ Al n k) (r q) : aa r (aa q (cr p F)) = -aa q (aa r (cr p F)) := by
    simp only [car,map_sub,Al.ac h r q]; /-> ⊢ (aa r) (if q = p then F else 0) - ((if r = p then (aa q) F else 0) - (cr p) (-(aa q) ((aa r) F))) = -((aa q) (if r = p then F else 0) - ((if q = p then (aa r) F else 0) - (cr p) ((aa q) ((aa r) F)))) -/ split_ifs <;> simp <;> abel
  induction n generalizing k k' F
  --> h : F ∈ Al 0 k  ⊢ (cr p) F ∈ Al (0 + 1) k'
  all_goals refine ⟨fun q => ?_,z h⟩; rw [car]; refine sub_mem (by split_ifs with u; simpa [u,e] using h; exact zero_mem _) ?_
  --> q : ℕ  ⊢ (cr p) ((aa q) F) ∈ Al 0 (k' - ↑q % 2)
  · simp [h.2 q]
  --> a✝ : ∀ {k k' : ℤ} {F : FK}, F ∈ Al n✝ k → k' = k + ↑p % 2 → (cr p) F ∈ Al (n✝ + 1) k'
  --> h : F ∈ Al (n✝ + 1) k;  q : ℕ  ⊢ (cr p) ((aa q) F) ∈ Al (n✝ + 1) (k' - ↑q % 2)
  · rename_i n ih; /-> ih : ∀ {k k' : ℤ} {F : FK}, F ∈ Al n k → k' = k + ↑p % 2 → (cr p) F ∈ Al (n + 1) k';  h : F ∈ Al (n + 1) k  ⊢ (cr p) ((aa q) F) ∈ Al (n + 1) (k' - ↑q % 2) -/ exact ih (h.1 q) (by omega)
def fi (m : ℕ) : ℕ → FK →ₗ[ℝ] FK →ₗ[ℝ] ℝ
  | 0 => (LinearMap.mul ℝ ℝ).compl₁₂ (LinearMap.proj []) (LinearMap.proj [])
  | n+1 => ((n:ℝ)+1)⁻¹•∑ p ∈ range m, (fi m n).compl₁₂ (aa p) (aa p)
lemma fi_0 (m F G) : fi m 0 F G = F []*G [] := rfl
lemma fi_s (m n F G) : ∑ p ∈ range m, fi m n (aa p F) (aa p G) = (n+1)*fi m (n+1) F G := by rw [fi]; simp; /-> ⊢ … = (↑n + 1) * ((↑n + 1)⁻¹ * ∑ c ∈ range m, ((fi m n) ((aa c) F)) ((aa c) G)) -/ field_simp
lemma fi_c (m n F G) : fi m n F G = fi m n G F := by
  induction n generalizing F G with
  --> ⊢ ((fi m 0) F) G = ((fi m 0) G) F
  | zero => exact mul_comm _ _
  --> h : ∀ (F G : FK), ((fi m n) F) G = ((fi m n) G) F  ⊢ ((fi m (n + 1)) F) G = ((fi m (n + 1)) G) F
  | succ n h => simp [fi,h (aa _ F)]
attribute [irreducible] fi
def Ad (m n : ℕ) : Submodule ℝ FK := ⨆ k, Al n k
lemma Ad.of {m n k F} (h : F ∈ Al n k) : F ∈ Ad m n := Submodule.mem_iSup_of_mem k h
lemma Ad.ind {m n} {S : Submodule ℝ FK} (f : FK →ₗ[ℝ] FK) (h : ∀ k F, F ∈ Al n k → f F ∈ S) {F} (a : F ∈ Ad m n) : f F ∈ S := (iSup_le (a := S.comap f) fun k F => h k F) a
lemma Ad.a {m n F} (h : F ∈ Ad m (n+1)) (p) : aa p F ∈ Ad m n := Ad.ind (n := n+1) _ (fun _ _ h => Ad.of (h.1 p)) h
lemma Ad.c {m n F} (h : F ∈ Ad m n) (p) : cr p F ∈ Ad m (n+1) := Ad.ind _ (fun _ _ h => Ad.of (Al.c h p rfl)) h
lemma Ad.ac {m n F} (h : F ∈ Ad m n) (p q) : aa p (aa q F) = -aa q (aa p F) :=
  eq_neg_of_add_eq_zero_left (Ad.ind (S := ⊥) ((aa p).comp (aa q)+(aa q).comp (aa p)) (fun _ _ h => by simp [Al.ac h p q]) h)
lemma fadj {m n p G} (hp : p < m) (h : G ∈ Ad m (n+1)) (F) : fi m (n+1) (cr p F) G = fi m n F (aa p G) := by
  have e (n : ℕ) (F G) : (n+1)*fi m (n+1) (cr p F) G = fi m n F (aa p G)-∑ q ∈ range m, fi m n (cr p (aa q F)) (aa q G) := by
    rw [← fi_s]; simp only [car]; ipx; rw [sum_sub_distrib,sum_eq_single_of_mem p (mem_range.2 hp) fun q _ k => by simp [k]]; /-> ⊢ ((fi m n) (if p = p then F else 0)) ((aa p) G) - ∑ x ∈ range m, ((fi m n) ((cr p) ((aa x) F))) ((aa x) G) = … -/ simp
  induction n generalizing F G with
  --> h : G ∈ Ad m (0 + 1)  ⊢ ((fi m (0 + 1)) ((cr p) F)) G = ((fi m 0) F) ((aa p) G)
  | zero => simpa [fi_0,cr_n] using e 0 F G
  | succ n ih =>
    --> ih : ∀ {G : FK}, G ∈ Ad m (n + 1) → ∀ (F : FK), ((fi m (n + 1)) ((cr p) F)) G = ((fi m n) F) ((aa p) G)
    --> h : G ∈ Ad m (n + 1 + 1)  ⊢ ((fi m (n + 1 + 1)) ((cr p) F)) G = ((fi m (n + 1)) F) ((aa p) G)
    apply mul_left_cancel₀ (by positivity : ((n+1:ℕ):ℝ)+1 ≠ 0)
    --> ⊢ (↑(n + 1) + 1) * ((fi m (n + 1 + 1)) ((cr p) F)) G = (↑(n + 1) + 1) * ((fi m (n + 1)) F) ((aa p) G)
    rw [e]; simp only [ih (Ad.a h _),Ad.ac h p,map_neg,sum_neg_distrib,fi_s]; push_cast; /-> ⊢ ((fi m (n + 1)) F) ((aa p) G) - -((↑n + 1) * ((fi m (n + 1)) F) ((aa p) G)) = (↑n + 1 + 1) * ((fi m (n + 1)) F) ((aa p) G) -/ ring
def dsl : ℕ → FK
  | 0 => fun l => if l = [] then 1 else 0
  | n+1 => cr n (dsl n)
lemma dsl_a {n p} (h : n ≤ p) : aa p (dsl n) = 0 := by
  induction n with
  --> h : 0 ≤ p  ⊢ (aa p) (dsl 0) = 0
  | zero => ext l; /-> l : List ℕ  ⊢ (aa p) (dsl 0) l = 0 l -/ simp [aa_v,dsl]
  --> ih : n ≤ p → (aa p) (dsl n) = 0;  h : n + 1 ≤ p  ⊢ (aa p) (dsl (n + 1)) = 0
  | succ n ih => rw [dsl,car,if_neg (by omega),ih (by omega)]; /-> ⊢ 0 - (cr n) 0 = 0 -/ simp
lemma dsl_c {n p} (h : p < n) : cr p (dsl n) = 0 := by
  induction n with
  --> h : p < 0  ⊢ (cr p) (dsl 0) = 0
  | zero => omega
  | succ n ih =>
    --> ih : p < n → (cr p) (dsl n) = 0;  h : p < n + 1  ⊢ (cr p) (dsl (n + 1)) = 0
    by_cases e : p = n
    --> e : p = n
    · rw [e]; ext l; have := congrFun (ccr n n (dsl n)) l; simp [dsl] at this ⊢; /-> l : List ℕ;  this : (cr n) ((cr n) (dsl n)) l = -(cr n) ((cr n) (dsl n)) l  ⊢ (cr n) ((cr n) (dsl n)) l = 0 -/ linarith
    --> e : ¬p = n
    · rw [dsl,ccr,ih (by omega)]; /-> ⊢ -(cr n) 0 = 0 -/ simp
lemma dsl_m (n : ℕ) : dsl n ∈ Al n (n/2) := by
  induction n with
  --> ⊢ dsl 0 ∈ Al 0 (↑0 / 2)
  | zero => exact ⟨by simp,fun p => dsl_a p.zero_le⟩
  --> ih : dsl n ∈ Al n (↑n / 2)  ⊢ dsl (n + 1) ∈ Al (n + 1) (↑(n + 1) / 2)
  | succ n ih => exact Al.c ih n (by omega)
lemma dsl_n {m n} (h : n ≤ m) : fi m n (dsl n) (dsl n) = 1 := by
  induction n with
  --> h : 0 ≤ m  ⊢ ((fi m 0) (dsl 0)) (dsl 0) = 1
  | zero => simp [fi_0,dsl]
  --> ih : n ≤ m → ((fi m n) (dsl n)) (dsl n) = 1;  h : n + 1 ≤ m
  --> ⊢ ((fi m (n + 1)) (dsl (n + 1))) (dsl (n + 1)) = 1
  | succ n ih => rw [dsl,fadj h (Ad.c (Ad.of (dsl_m n)) n),car,dsl_a le_rfl]; /-> ⊢ ((fi m n) (dsl n)) ((if n = n then dsl n else 0) - (cr n) 0) = 1 -/ simpa using ih (by omega)
attribute [irreducible] dsl
def Vf (m n : ℕ) : Submodule ℝ FK := Ad m n ⊓ ⨅ p, ⨅ _ : 14 ≤ p, LinearMap.ker (aa p)
lemma mVf {m n F} : F ∈ Vf m n ↔ F ∈ Ad m n ∧ ∀ p, 14 ≤ p → aa p F = 0 := by simp [Vf]
lemma Vf.a {m n F} (h : F ∈ Vf m (n+1)) (p) : aa p F ∈ Vf m n := by
  rw [mVf] at *; /-> h : F ∈ Ad m (n + 1) ∧ ∀ (p : ℕ), 14 ≤ p → (aa p) F = 0  ⊢ (aa p) F ∈ Ad m n ∧ ∀ (p_1 : ℕ), 14 ≤ p_1 → (aa p_1) ((aa p) F) = 0 -/ exact ⟨Ad.a h.1 p,fun q e => by rw [Ad.ac h.1,h.2 q e]; /-> q : ℕ;  e : 14 ≤ q  ⊢ -(aa p) 0 = 0 -/ simp⟩
lemma Ph_v (m) : dsl 14 ∈ Vf m 14 := mVf.2 ⟨Ad.of (dsl_m 14),fun _ => dsl_a⟩
def co (p : ℕ) : FK →ₗ[ℝ] FK := if p < 14 then cr p else 0
def de (p r : ℕ) : ℝ := if p = r ∧ p < 14 then 1 else 0
lemma de_c (p r) : de p r = de r p := if_congr (by omega) rfl rfl
lemma Vf.car {m n F} (h : F ∈ Vf m n) (q p) : aa q (co p F) = de q p•F-co p (aa q F) := by
  unfold co de; /-> ⊢ (aa q) ((if p < 14 then cr p else 0) F) = (if q = p ∧ q < 14 then 1 else 0) • F - (if p < 14 then cr p else 0) ((aa q) F) -/ by_cases e : p < 14 <;> by_cases k : q = p <;> simp [e,k,_root_.car]
lemma Vf.car' (F q p) : co p (aa q F) = de q p•F-aa q (co p F) := by
  unfold co de; /-> ⊢ (if p < 14 then cr p else 0) ((aa q) F) = (if q = p ∧ q < 14 then 1 else 0) • F - (aa q) ((if p < 14 then cr p else 0) F) -/ by_cases e : p < 14 <;> by_cases k : q = p <;> simp [e,k,_root_.car]
lemma Vf.c {m n F} (h : F ∈ Vf m n) (p) : co p F ∈ Vf m (n+1) := by
  refine mVf.2 ⟨?_,fun q e => by simp [Vf.car h,(mVf.1 h).2 q e,de,not_lt.2 e]⟩
  --> ⊢ (co p) F ∈ Ad m (n + 1)
  unfold co; split_ifs; /-> h✝ : p < 14  ⊢ (cr p) F ∈ Ad m (n + 1) -/ exacts [Ad.c h.1 p,zero_mem _]
lemma co_Ph (p) : co p (dsl 14) = 0 := by unfold co; split_ifs with h; /-> h : p < 14  ⊢ (cr p) (dsl 14) = 0 -/ exacts [dsl_c h,rfl]
def p1 (m : ℕ) (X : ℕ → FK) := ∑ a ∈ range m, cr a (X a)
lemma p1_a {m p} (h : p < m) (X) : aa p (p1 m X) = X p-p1 m fun a => aa p (X a) := by simp [p1,car,h]
lemma p1_m {m n} {X : ℕ → FK} (h : ∀ a, X a ∈ Ad m n) : p1 m X ∈ Ad m (n+1) := sum_mem fun a _ => Ad.c (h a) a
lemma p1_i {m n Y} (h : Y ∈ Ad m (n+1)) {X Z : ℕ → FK} (x : ∀ a < 14, X a = 0) (z : ∀ a < m, 14 ≤ a → aa a Y = Z a) : fi m (n+1) (p1 m X) Y = ∑ a ∈ range m, fi m n (X a) (Z a) := by
  rw [p1]; ipx; refine sum_congr rfl fun a k => ?_; rw [mem_range] at k
  --> a : ℕ;  k : a < m  ⊢ ((fi m (n + 1)) ((cr a) (X a))) Y = ((fi m n) (X a)) (Z a)
  by_cases e : a < 14; simp [x a e]; /-> e : ¬a < 14 -/ rw [fadj k h,z a k (by omega)]
@[simp] lemma p1_0 (m) : p1 m (fun _ => 0) = 0 := by simp [p1]
lemma p1_s (m) (X Y : ℕ → FK) : p1 m (fun a => X a-Y a) = p1 m X-p1 m Y := by simp [p1]
lemma p1_n (m) (X : ℕ → FK) : p1 m (fun a => -X a) = -p1 m X := by simp [p1]
structure V1 (m n : ℕ) (X : ℕ → FK) : Prop where
  v : ∀ a, X a ∈ Vf m n
  z : ∀ a < 14, X a = 0
structure V2 (m n : ℕ) (X : ℕ → ℕ → FK) : Prop where
  v : ∀ a, V1 m n (X a)
  s : ∀ a b, X a b = -X b a
def p2 (m : ℕ) (X : ℕ → ℕ → FK) := p1 m fun a => p1 m (X a)
section
variable {m n : ℕ}
lemma V1.a {X} (h : V1 m (n+1) X) (p) : V1 m n fun a => aa p (X a) := ⟨fun a => Vf.a (h.v a) p,fun a k => by simp [h.z a k]⟩
lemma V2.a {X} (h : V2 m (n+1) X) (p) : V2 m n fun a b => aa p (X a b) := ⟨fun a => (h.v a).a p,fun a b => by simp [h.s a b]⟩
lemma V2.z {X} (h : V2 m n X) (a) (k : a < 14) : p1 m (X a) = 0 := by simp [p1,h.s a,(h.v _).z a k]
lemma V2.an {X p} (h : V2 m n X) (k : p < m) : aa p (p2 m X) = (2:ℝ)•p1 m (X p)+p2 m fun a b => aa p (X a b) := by
  simp only [p2,p1_a k,p1_s]; rw [show (fun a => X a p) = fun a => -X p a from funext fun a => h.s a p,p1_n]; /-> ⊢ p1 m (X p) - (-p1 m (X p) - p1 m fun a => p1 m fun a_1 => (aa p) (X a a_1)) = 2 • p1 m (X p) + p1 m fun a => p1 m fun a_1 => (aa p) (X a a_1) -/ module
lemma V1.an {X} (h : V1 m n X) (p) (k : p < m) (e : 14 ≤ p) : aa p (p1 m X) = X p := by simp [p1_a k,(mVf.1 (h.v _)).2 p e]
lemma i10 {X : ℕ → FK} {Y} (x : ∀ a < 14, X a = 0) (y : Y ∈ Vf m (n+1)) : fi m (n+1) (p1 m X) Y = 0 := by rw [p1_i y.1 x fun a _ => (mVf.1 y).2 a]; /-> ⊢ ∑ a ∈ range m, ((fi m n) (X a)) 0 = 0 -/ simp
lemma i11 {X : ℕ → FK} {Y} (x : ∀ a < 14, X a = 0) (y : V1 m n Y) : fi m (n+1) (p1 m X) (p1 m Y) = ∑ a ∈ range m, fi m n (X a) (Y a) := p1_i (p1_m fun a => (y.v a).1) x y.an
lemma iall {A B X Y U V} (a : A ∈ Vf m (n+2)) (b : B ∈ Vf m (n+2)) (x : V1 m (n+1) X) (y : V1 m (n+1) Y) (u : V2 m n U) (v : V2 m n V) :
    fi m (n+2) (A+(2:ℝ)•p1 m X+p2 m U) (B+(2:ℝ)•p1 m Y+p2 m V) = fi m (n+2) A B+4*∑ a ∈ range m, fi m (n+1) (X a) (Y a)+2*∑ a ∈ range m, ∑ b ∈ range m, fi m n (U a b) (V a b) := by
  have e : fi m (n+2) (p2 m U) (p2 m V) = _ := p1_i (Y := p2 m V) (Z := fun p => (2:ℝ)•p1 m (V p)) (p1_m fun a => p1_m fun b => ((v.v a).v b).1) u.z fun p k e => by rw [v.an k]; /-> p : ℕ;  k : p < m;  e : 14 ≤ p  ⊢ (2 • p1 m (V p) + p2 m fun a b => (aa p) (V a b)) = 2 • p1 m (V p) -/ simp [p2,(mVf.1 ((v.v _).v _)).2 p e]
  --> e : ((fi m (n + 2)) (p2 m U)) (p2 m V) = ∑ a ∈ range m, ((fi m (n + 1)) (p1 m (U a))) (2 • p1 m (V a))
  ipx; rw [e,fi_c _ _ A (p1 _ _),fi_c _ _ A (p2 _ _),fi_c _ _ (p1 _ _) (p2 _ _),p2,p2,i10 x.z b,i10 y.z a,i10 u.z b,i10 v.z a,i11 x.z y,i11 u.z y,i11 v.z x]
  --> ⊢ ((fi m (n + 2)) A) B + 2 * 0 + 0 + 2 * (0 + 2 * … + ∑ a ∈ range m, ((fi m (n + 1)) (p1 m (U a))) (Y a)) + (0 + 2 * ∑ a ∈ range m, ((fi m (n + 1)) (p1 m (V a))) (X a) + ∑ a ∈ range m, ((fi m (n + 1)) (p1 m (U a))) (2 • p1 m (V a))) = ((fi m (n + 2)) A) B + 4 * ∑ a ∈ range m, ((fi m (n + 1)) (X a)) (Y a) + …
  simp [i10 (u.v _).z (y.v _),i10 (v.v _).z (x.v _),i11 (u.v _).z (v.v _),← mul_sum]; /-> ⊢ 2 * (2 * ∑ a ∈ range m, ((fi m (n + 1)) (X a)) (Y a)) = 4 * ∑ a ∈ range m, ((fi m (n + 1)) (X a)) (Y a) -/ ring
variable (hm : 14 ≤ m)
include hm
lemma oadj {G} (h : G ∈ Vf m (n+1)) (p F) : fi m n F (aa p G) = fi m (n+1) (co p F) G := by
  unfold co; split_ifs with e; rw [fadj (by omega) h.1]; /-> e : ¬p < 14  ⊢ ((fi m n) F) ((aa p) G) = ((fi m (n + 1)) (0 F)) G -/ simp [(mVf.1 h).2 p (by omega)]
lemma oh1 {X Y} (x : X ∈ Vf m (n+1)) (y : Y ∈ Vf m (n+1)) (p r) : fi m n (aa p X) (aa r Y) = de p r*fi m (n+1) X Y-fi m (n+2) (co r X) (co p Y) := by
  rw [oadj hm y,Vf.car']; ipx; /-> ⊢ de p r * ((fi m (n + 1)) X) Y - ((fi m (n + 1)) ((aa p) ((co r) X))) Y = … -/ rw [fi_c _ _ (aa _ _),oadj hm (Vf.c x r),fi_c _ _ (co _ _)]
lemma oh2 {X Y} (x : X ∈ Vf m (n+2)) (y : Y ∈ Vf m (n+2)) (p q r s) : fi m n (aa q (aa p X)) (aa s (aa r Y)) = (de p r*de q s-de p s*de q r)*fi m (n+2) X Y-de q s*fi m (n+3) (co r X) (co p Y)-de p r*fi m (n+3) (co s X) (co q Y)+de p s*fi m (n+3) (co r X) (co q Y)+de q r*fi m (n+3) (co s X) (co p Y)+fi m (n+4) (co r (co s X)) (co p (co q Y)) := by
  rw [oh1 hm (Vf.a x p) (Vf.a y r),Vf.car',Vf.car']; ipx
  --> ⊢ de q s * ((fi m (n + 1)) ((aa p) X)) ((aa r) Y) - (de r q * (de p s * ((fi m (n + 2)) X) Y - ((fi m (n + 2)) ((aa p) ((co s) X))) Y) - (de p s * ((fi m (n + 2)) X) ((aa r) ((co q) Y)) - ((fi m (n + 2)) ((aa p) ((co s) X))) ((aa r) ((co q) Y)))) = …
  rw [oh1 hm x y,oh1 hm (Vf.c x s) (Vf.c y q),oadj hm (Vf.c y q),fi_c _ _ (aa _ _),oadj hm (Vf.c x s),fi_c _ _ (co p Y),de_c r q]; /-> ⊢ de q s * (de p r * ((fi m (n + 1 + 1)) X) Y - ((fi m (n + 1 + 2)) ((co r) X)) ((co p) Y)) - (de q r * (de p s * ((fi m (n + 2)) X) Y - ((fi m (n + 2 + 1)) ((co s) X)) ((co p) Y)) - (de p s * ((fi m (n + 2 + 1)) ((co r) X)) ((co q) Y) - (de p r * ((fi m (n + 2 + 1)) ((co s) X)) ((co q) Y) - ((fi m (n + 2 + 2)) ((co r) ((co s) X))) ((co p) ((co q) Y))))) = … -/ ring
end
def h1 (x : ℕ → ℝ) := ∑ j ∈ range 14, x j•aa j (dsl 14)
def h2 (A : ℕ → ℕ → ℝ) := ∑ i ∈ range 14, aa i (h1 (A i))
lemma h1_v (m x) : h1 x ∈ Vf m 13 := sum_mem fun j _ => Submodule.smul_mem _ _ (Vf.a (Ph_v m) j)
lemma h2_v (m A) : h2 A ∈ Vf m 12 := sum_mem fun j _ => Vf.a (h1_v m _) j
lemma de_sum (p) (X : ℕ → FK) (h : 14 ≤ p → X p = 0) : ∑ j ∈ range 14, de j p•X j = X p := by
  rw [sum_eq_single p (fun j _ e => by simp [de,e]) (fun e => by simp [h (by simpa using e)])]
  --> ⊢ de p p • X p = X p
  by_cases e : p < 14; simp [de,e]; /-> e : ¬p < 14 -/ simp [h (by omega)]
structure Am (A : ℕ → ℕ → ℝ) : Prop where
  s : ∀ i j, A i j = -A j i
  z : ∀ i j, 14 ≤ j → A i j = 0
lemma Am.c1 {A} (h : Am A) (p i) : co p (h1 (A i)) = A i p•dsl 14 := by
  simp only [h1,map_sum,map_smul,Vf.car',co_Ph,map_zero,sub_zero,smul_comm (A _ _)]; /-> ⊢ ∑ x ∈ range 14, de x p • A i x • dsl 14 = A i p • dsl 14 -/ exact de_sum _ _ fun e => by simp [h.z _ _ e]
lemma Am.c2 {A} (h : Am A) (p) : co p (h2 A) = (2:ℝ)•h1 (A p) := by
  simp only [h2,map_sum,Vf.car',h.c1,sum_sub_distrib,map_smul]; rw [de_sum _ _ fun e => by simp [h1,h.s p,h.z _ _ e]]
  --> ⊢ h1 (A p) - ∑ x ∈ range 14, A x p • (aa x) (dsl 14) = 2 • h1 (A p)
  simp [h1,h.s p,two_smul,sub_eq_add_neg]
lemma Am.i1 {m A} (h : Am A) (hm : 14 ≤ m) (i y) : fi m 13 (h1 (A i)) (h1 y) = ∑ j ∈ range 14, A i j*y j := by
  rw [h1.eq_1 y]; ipx; /-> ⊢ ∑ x ∈ range 14, y x * ((fi m 13) (h1 (A i))) ((aa x) (dsl 14)) = ∑ j ∈ range 14, A i j * y j -/ simp [oadj hm (Ph_v m),h.c1,dsl_n hm,mul_comm]
lemma Am.i2 {m A} (h : Am A) (hm : 14 ≤ m) (B) : fi m 12 (h2 A) (h2 B) = 2*∑ i ∈ range 14, ∑ j ∈ range 14, A i j*B i j := by
  rw [h2.eq_1 B]; ipx; /-> ⊢ ∑ x ∈ range 14, ((fi m 12) (h2 A)) ((aa x) (h1 (B x))) = 2 * ∑ i ∈ range 14, ∑ j ∈ range 14, A i j * B i j -/ simp [oadj hm (h1_v m _),h.c2,h.i1 hm,← mul_sum]
structure Tk (t : ℕ → ℕ → ℕ → ℕ → ℝ) : Prop where
  a : ∀ a b, Am (t a b)
  s : ∀ a b i j, t a b i j = -t b a i j
  z : ∀ a b i j, b < 14 → t a b i j = 0
def CI (m : ℕ) (t : ℕ → ℕ → ℕ → ℕ → ℝ) := dsl 14+p2 m fun a b => h2 (t a b)
section
variable (m : ℕ) (t : ℕ → ℕ → ℕ → ℕ → ℝ)
def cA (p q r s : ℕ) := ∑ i ∈ range 14, ∑ j ∈ range 14, t p q i j*t r s i j
def cB (p q r s : ℕ) := ∑ b ∈ range m, ∑ j ∈ range 14, t p b s j*t r b q j
def cC (p q r s : ℕ) := ∑ a ∈ range m, ∑ b ∈ range m, t a b r s*t a b p q
def cV (p r : ℕ) := ∑ b ∈ range m, cA t p b r b
def cO (p r : ℕ) := ∑ a ∈ range m, cB m t a p a r
def cN := 1+4*∑ a ∈ range m, cV m t a a
def cX (p q r s : ℕ) := de q s*(8*cV m t p r-8*cO m t p r)-16*cB m t p q r s
variable {m t} (h : Tk t) (hm : 14 ≤ m)
include h
lemma Tk.v : V2 m 12 fun a b => h2 (t a b) := ⟨fun a => ⟨fun b => h2_v ..,fun b k => by simp [h2,h1,h.z _ _ _ _ k]⟩,fun a b => by simp [h2,h1,h.s a b]⟩
include hm
lemma CI_0 : fi m 14 (CI m t) (CI m t) = cN m t := by
  have z : V1 m 13 fun _ => 0 := ⟨fun _ => zero_mem _,fun _ _ => rfl⟩
  --> z : V1 m 13 fun x => 0
  have := iall (Ph_v m) (Ph_v m) z z h.v h.v
  --> this : ((fi m (12 + 2)) ((dsl 14 + 2 • p1 m fun x => 0) + p2 m fun a b => h2 (t a b))) ((dsl 14 + 2 • p1 m fun x => 0) + p2 m fun a b => h2 (t a b)) = ((fi m (12 + 2)) (dsl 14)) (dsl 14) + 4 * ∑ a ∈ range m, ((fi m (12 + 1)) 0) 0 + 2 * ∑ a ∈ range m, ∑ b ∈ range m, ((fi m 12) (h2 (t a b))) (h2 (t a b))
  simp only [p1_0,smul_zero,add_zero] at this; refine this.trans ?_
  --> this : ((fi m (12 + 2)) (dsl 14 + p2 m fun a b => h2 (t a b))) (dsl 14 + p2 m fun a b => h2 (t a b)) = …
  --> ⊢ ((fi m (12 + 2)) (dsl 14)) (dsl 14) + 4 * ∑ a ∈ range m, ((fi m (12 + 1)) 0) 0 + 2 * ∑ a ∈ range m, ∑ b ∈ range m, ((fi m 12) (h2 (t a b))) (h2 (t a b)) = cN m t
  simp [dsl_n hm,(h.a _ _).i2 hm,cN,cV,cA,← mul_sum]; /-> ⊢ 2 * (2 * ∑ i ∈ range m, ∑ i_1 ∈ range m, ∑ i_2 ∈ range 14, ∑ j ∈ range 14, t i i_1 i_2 j * t i i_1 i_2 j) = 4 * ∑ a ∈ range m, ∑ b ∈ range m, ∑ i ∈ range 14, ∑ j ∈ range 14, t a b i j * t a b i j -/ ring
lemma CI_1 {p r} (hp : p < m) (hr : r < m) : fi m 13 (aa p (CI m t)) (aa r (CI m t)) = de p r*cN m t+8*cV m t p r-8*cO m t p r := by
  have v : V2 m 12 _ := h.v
  --> v : V2 m 12 fun a b => h2 (t a b)
  simp only [CI,map_add (aa _),v.an hp,v.an hr,← add_assoc]
  --> ⊢ ((fi m 13) (((aa p) (dsl 14) + 2 • p1 m fun b => h2 (t p b)) + p2 m fun a b => (aa p) (h2 (t a b)))) (((aa r) (dsl 14) + 2 • p1 m fun b => h2 (t r b)) + p2 m fun a b => (aa r) (h2 (t a b))) = …
  rw [iall (Vf.a (Ph_v m) p) (Vf.a (Ph_v m) r) (v.v p) (v.v r) (v.a p) (v.a r)]
  --> ⊢ ((fi m (11 + 2)) ((aa p) (dsl 14))) ((aa r) (dsl 14)) + 4 * ∑ a ∈ range m, ((fi m (11 + 1)) (h2 (t p a))) (h2 (t r a)) + 2 * ∑ a ∈ range m, ∑ b ∈ range m, ((fi m 11) ((aa p) (h2 (t a b)))) ((aa r) (h2 (t a b))) = …
  simp [oh1 hm (Ph_v m) (Ph_v m),oh1 hm (h2_v m _) (h2_v m _),co_Ph,(h.a _ _).c2,(h.a _ _).i1 hm,dsl_n hm,(h.a _ _).i2 hm,cN,cV,cA,cO,cB,← mul_sum]; ring
lemma CI_2 {p q r s} (hp : p < m) (hq : q < m) (hr : r < m) (hs : s < m) : fi m 12 (aa q (aa p (CI m t))) (aa s (aa r (CI m t))) = (de p r*de q s-de p s*de q r)*cN m t+8*cA t p q r s+8*cC m t p q r s-4*t p q r s-4*t r s p q+cX m t p q r s-cX m t p q s r-cX m t q p r s+cX m t q p s r := by
  have v : V2 m 12 _ := h.v
  --> v : V2 m 12 fun a b => h2 (t a b)
  have e {p q} (hp : p < m) (hq : q < m) : aa q (aa p (CI m t)) = (aa q (aa p (dsl 14))+(2:ℝ)•h2 (t p q))+(2:ℝ)•p1 m (fun b => aa p (h2 (t q b))-aa q (h2 (t p b)))+p2 m fun a b => aa q (aa p (h2 (t a b))) := by
    simp only [CI,map_add,map_smul,v.an hp,(v.a p).an hq,p1_a hq,p1_s]; /-> ⊢ (aa q) ((aa p) (dsl 14)) + (2 • (h2 (t p q) - p1 m fun a => (aa q) (h2 (t p a))) + ((2 • p1 m fun b => (aa p) (h2 (t q b))) + …)) = (aa q) ((aa p) (dsl 14)) + 2 • h2 (t p q) + 2 • ((p1 m fun b => (aa p) (h2 (t q b))) - p1 m fun a => (aa q) (h2 (t p a))) + p2 m fun a b => (aa q) ((aa p) (h2 (t a b))) -/ module
  have a (p q) := add_mem (Vf.a (Vf.a (Ph_v m) p) q) (Submodule.smul_mem _ (2:ℝ) (h2_v m (t p q)))
  --> a : ∀ (p q : ℕ), (aa q) ((aa p) (dsl 14)) + 2 • h2 (t p q) ∈ Vf m 12
  have b (p q) : V1 m 11 fun b => aa p (h2 (t q b))-aa q (h2 (t p b)) := ⟨fun b => sub_mem (Vf.a (h2_v ..) _) (Vf.a (h2_v ..) _),fun b k => by have z (a) := (v.v a).z b k; /-> hp : p✝ < m;  hq : q✝ < m;  b : ℕ;  k : b < 14;  z : ∀ (a : ℕ), h2 (t a b) = 0  ⊢ (aa p) (h2 (t q b)) - (aa q) (h2 (t p b)) = 0 -/ simp only [z,map_zero,sub_self]⟩
  have c (p q r s) : fi m 12 (h2 (t p q)) (aa s (aa r (dsl 14))) = -2*t p q r s := by
    rw [oadj hm (Vf.a (Ph_v m) _),oadj hm (Ph_v m)]; /-> ⊢ ((fi m (13 + 1)) ((co r) ((co s) (h2 (t p q))))) (dsl 14) = -2 * t p q r s -/ simp [(h.a _ _).c2,(h.a _ _).c1,dsl_n hm,(h.a p q).s s r]
  rw [e hp hq,e hr hs,iall (a p q) (a r s) (b p q) (b r s) ((v.a p).a q) ((v.a r).a s)]
  --> ⊢ ((fi m (10 + 2)) ((aa q) ((aa p) (dsl 14)) + 2 • h2 (t p q))) ((aa s) ((aa r) (dsl 14)) + 2 • h2 (t r s)) + 4 * ∑ a ∈ range m, ((fi m (10 + 1)) ((aa p) (h2 (t q a)) - (aa q) (h2 (t p a)))) ((aa r) (h2 (t s a)) - (aa s) (h2 (t r a))) + 2 * ∑ a ∈ range m, ∑ b ∈ range m, ((fi m 10) ((aa q) ((aa p) (h2 (t a b))))) ((aa s) ((aa r) (h2 (t a b)))) = …
  ipx; rw [fi_c _ _ (aa q (aa p _)) (h2 _),c,c]
  simp only [oh2 hm (Ph_v m) (Ph_v m),oh2 hm (h2_v m _) (h2_v m _),oh1 hm (h2_v m _) (h2_v m _),co_Ph,(h.a _ _).c2,(h.a _ _).c1,map_smul,map_zero]; ipx
  have f (a b) : 2*(t a b q p*(2*(t a b s r*1))) = 4*(t a b r s*t a b p q) := by rw [(h.a a b).s q p,(h.a a b).s s r]; /-> ⊢ 2 * (-t a b p q * (2 * (-t a b r s * 1))) = 4 * (t a b r s * t a b p q) -/ ring
  simp only [Nat.reduceAdd,(h.a _ _).i1 hm,dsl_n hm,(h.a _ _).i2 hm,f,cN,cV,cA,cO,cB,cC,cX,sum_add_distrib,sum_sub_distrib,← mul_sum,← sum_mul]; ring
omit h hm in
lemma CI_m (e : ∀ a b i j, a%2+b%2 ≠ i%2+j%2 → t a b i j = 0) : CI m t ∈ Al 14 7 := by
  refine add_mem (dsl_m 14) ?_
  --> ⊢ (p2 m fun a b => h2 (t a b)) ∈ Al 14 7
  simp only [p2,p1,h2,h1,map_sum,map_smul]
  --> ⊢ ∑ x ∈ range m, ∑ x_1 ∈ range m, ∑ x_2 ∈ range 14, ∑ x_3 ∈ range 14, t x x_1 x_2 x_3 • (cr x) ((cr x_1) ((aa x_2) ((aa x_3) (dsl 14)))) ∈ Al 14 7
  refine sum_mem fun a _ => sum_mem fun b _ => sum_mem fun i _ => sum_mem fun j _ => ?_
  --> a : ℕ;  x✝³ : a ∈ range m;  b : ℕ;  x✝² : b ∈ range m;  i : ℕ;  x✝¹ : i ∈ range 14;  j : ℕ
  --> x✝ : j ∈ range 14  ⊢ t a b i j • (cr a) ((cr b) ((aa i) ((aa j) (dsl 14)))) ∈ Al 14 7
  by_cases k : a%2+b%2 = i%2+j%2
  --> k : a % 2 + b % 2 = i % 2 + j % 2
  · exact Submodule.smul_mem _ _ (Al.c (Al.c (((dsl_m 14).1 j).1 i) b rfl) a (by omega))
  --> k : ¬a % 2 + b % 2 = i % 2 + j % 2
  · simp [e _ _ _ _ k]
end
end
noncomputable section
open MeasureTheory Finset Real Numerics
lemma pz_pos (x) : 0 < pz x := by unfold pz; /-> ⊢ 0 < |x| + 1e-30 -/ positivity
lemma zNu_eq : zNu = nu := rfl
lemma zOv_eq : zOv = ov := by
  ext n a b d
  --> n : ℕ;  a b d : ℝ  ⊢ zOv n a b d = ov n a b d
  have e : π/(a+b)*(1/π) = (a+b)⁻¹ := by rw [div_mul_div_comm,mul_comm (a+b),mul_div_mul_left _ _ pi_ne_zero,one_div]
  have f : a*b*(π/(a+b))*d*(-1/π) = -(a*b/(a+b))*d := by linear_combination -a*b*d*e
  simp only [zOv,pi0,mpi,ipi,ov,nu,ek]; rw [f,mul_assoc _ (π/(a+b)) (1/π),e]
  --> ⊢ (if n = 0 then π / (a + b) * √(π / (a + b)) * rexp (-(a * b / (a + b)) * d) else if n = 1 then π / (a + b) * √(π / (a + b)) * rexp (-(a * b / (a + b)) * d) * (a + b)⁻¹ else π / (a + b) * √(π / (a + b)) * rexp (-(a * b / (a + b)) * d) * (a + b)⁻¹ ^ n) = π / (a + b) * √(π / (a + b)) * rexp (-(a * b / (a + b)) * d) / (a + b) ^ n
  split_ifs with h k <;> simp only [*,inv_pow,pow_zero,pow_one] <;> ring
lemma zL1_eq : zL1 = L1 := by ext; simp [zL1,L1]; /-> x✝² : ℕ;  x✝¹ x✝ : ℝ  ⊢ x✝¹ * (4 * x✝¹ * x✝ - (6 + 4 * ↑x✝²)) = 4 * x✝¹ ^ 2 * x✝ - (6 + 4 * ↑x✝²) * x✝¹ -/ ring
lemma zL2_eq : zL2 = L2 := by ext; /-> x✝² : ℕ;  x✝¹ x✝ : ℝ  ⊢ zL2 x✝² x✝¹ x✝ = L2 x✝² x✝¹ x✝ -/ simp [zL2,L2,zL1_eq]
lemma Vt_nn (g u) : 0 ≤ Vt g u := abs_nonneg _
lemma Ae_p (g l a) : 0 < Ae g l a := pz_pos _
lemma Rex_p (g r) : 0 < Rex g r := pz_pos _
lemma Rw_p (g r) : 0 < Rw g r := pz_pos _
def VP (g : ℕ) (x : Space) := ∑ u ∈ range (nV g), dVc g u*ga (Vt g u) (ax (Vz g u)) x
@[fun_prop] lemma VP_pb (g) : Pb (fun x => VP g x) := .sum' fun u => (Pb.const _).mul (ga_pb (Vt_nn g u) _)
lemma cell (G : ℕ → ℝ) (x : ℝ) (n : ℕ) : ∃ i ≤ n, (i = 0 ∨ G (i-1) ≤ x) ∧ (i = n ∨ x < G i) := by
  induction n with
  --> ⊢ ∃ i ≤ 0, (i = 0 ∨ G (i - 1) ≤ x) ∧ (i = 0 ∨ x < G i)
  | zero => simp
  | succ n h =>
    --> h : ∃ i ≤ n, (i = 0 ∨ G (i - 1) ≤ x) ∧ (i = n ∨ x < G i)
    --> ⊢ ∃ i ≤ n + 1, (i = 0 ∨ G (i - 1) ≤ x) ∧ (i = n + 1 ∨ x < G i)
    obtain ⟨i,a,b,c⟩ := h
    --> i : ℕ;  a : i ≤ n;  b : i = 0 ∨ G (i - 1) ≤ x;  c : i = n ∨ x < G i
    by_cases e : x < G i
    --> e : x < G i
    · exact ⟨i,by omega,b,.inr e⟩
    --> e : ¬x < G i
    · exact ⟨n+1,le_rfl,by grind,.inl rfl⟩
def InC (g d i : ℕ) (x : ℝ) := (i = 0 ∨ dPg g d (i-1) ≤ x) ∧ (i = nPg g d ∨ x < dPg g d i)
lemma ub_le {g d i x} (h : InC g d i x) {t : ℝ} (ht : 0 ≤ t) (c) : exp (-t*(x-c)^2) ≤ ub g d i t c := by
  simp only [ub,exp_le_exp,neg_mul,neg_le_neg_iff]; rw [← sq_abs (x-c)]
  --> ⊢ t * max 0 (max (if i = 0 then 0 else dPg g d (i - 1) - c) (if i = nPg g d then 0 else c - dPg g d i)) ^ 2 ≤ t * |x - c| ^ 2
  refine mul_le_mul_of_nonneg_left (pow_le_pow_left₀ (le_max_left _ _) ?_ _) ht
  --> ⊢ max 0 (max (if i = 0 then 0 else dPg g d (i - 1) - c) (if i = nPg g d then 0 else c - dPg g d i)) ≤ |x - c|
  unfold InC at h; /-> h : (i = 0 ∨ dPg g d (i - 1) ≤ x) ∧ (i = nPg g d ∨ x < dPg g d i) -/ grind
lemma lb_le {g d i x} (h : InC g d i x) {t : ℝ} (ht : 0 ≤ t) (c) : lb g d i t c ≤ exp (-t*(x-c)^2) := by
  unfold lb; split_ifs; /-> h✝ : i = 0 ∨ i = nPg g d  ⊢ 0 ≤ rexp (-t * (x - c) ^ 2) -/ positivity
  --> h✝ : ¬(i = 0 ∨ i = nPg g d)
  --> ⊢ rexp (-t * max (c - dPg g d (i - 1)) (dPg g d i - c) ^ 2) ≤ rexp (-t * (x - c) ^ 2)
  simp only [exp_le_exp,neg_mul,neg_le_neg_iff]; rw [← sq_abs (x-c)]
  --> ⊢ t * |x - c| ^ 2 ≤ t * max (c - dPg g d (i - 1)) (dPg g d i - c) ^ 2
  refine mul_le_mul_of_nonneg_left (pow_le_pow_left₀ (abs_nonneg _) ?_ _) ht
  --> ⊢ |x - c| ≤ max (c - dPg g d (i - 1)) (dPg g d i - c)
  unfold InC at h; grind
lemma lb_nn (g d i t c) : 0 ≤ lb g d i t c := by unfold lb; /-> ⊢ 0 ≤ if i = 0 ∨ i = nPg g d then 0 else rexp (-t * max (c - dPg g d (i - 1)) (dPg g d i - c) ^ 2) -/ split_ifs <;> positivity
lemma ub_nn (g d i t c) : 0 ≤ ub g d i t c := (exp_pos _).le
def An (n : ℕ) (x t : ℝ) := ∑ l ∈ range n, exp (x*(cos (t-2*π*l/n)-1))
lemma An_nn (n x t) : 0 ≤ An n x t := by unfold An; /-> ⊢ 0 ≤ ∑ l ∈ range n, rexp (x * (cos (t - 2 * π * ↑l / ↑n) - 1)) -/ positivity
lemma An_anti (n t) {x y} (h : x ≤ y) : An n y t ≤ An n x t := sum_le_sum fun _ _ => exp_le_exp.2 (mul_le_mul_of_nonpos_right h (by simp [cos_le_one]))
lemma An_bd (F : Facts) {n k} (h0 : 0 < n) (h : n < nAn) (hk : k < 200) (t) : dAl n k ≤ An n (xg n k) t ∧ An n (xg n k) t ≤ dAh n k := by
  have p : Function.Periodic (An n (xg n k)) (2*π/n) := fun t => by
    --> ⊢ An n (xg n k) (t + 2 * π / ↑n) = An n (xg n k) t
    let f (l : ℕ) := exp (xg n k*(cos (t+2*π/n-2*π*l/n)-1))
    have e := (sum_range_succ f n).symm.trans (sum_range_succ' f n)
    --> e : ∑ x ∈ range n, f x + f n = ∑ k ∈ range n, f (k + 1) + f 0
    rw [show f n = f 0 by simp [f,h0.ne'],add_left_inj] at e
    --> e : ∑ x ∈ range n, f x = ∑ k ∈ range n, f (k + 1)
    refine e.trans ?_; sc l; simp only [f]; congr 4; push_cast; /-> l : ℕ;  x✝ : l ∈ range n  ⊢ t + 2 * π / ↑n - 2 * π * (↑l + 1) / ↑n = t - 2 * π * ↑l / ↑n -/ ring
  obtain ⟨s,⟨s0,s1⟩,e⟩ := p.exists_mem_Ico₀ (by positivity) t
  --> s : ℝ;  e : An n (xg n k) t = An n (xg n k) s;  s0 : 0 ≤ s;  s1 : s < 2 * π / ↑n
  rw [e]
  --> ⊢ dAl n k ≤ An n (xg n k) s ∧ An n (xg n k) s ≤ dAh n k
  obtain ⟨j,j0,a,b⟩ := cell (fun j => (j+1)*(2*π/n/200)) s 199
  --> j : ℕ;  j0 : j ≤ 199;  a : j = 0 ∨ (↑(j - 1) + 1) * (2 * π / ↑n / 200) ≤ s
  --> b : j = 199 ∨ s < (↑j + 1) * (2 * π / ↑n / 200)
  have d : |s-(2*j+1)*(π/n/200)| ≤ π/n/200 := by
    rw [abs_le]; constructor
    --> ⊢ -(π / ↑n / 200) ≤ s - (2 * ↑j + 1) * (π / ↑n / 200)
    · rcases j with _|j
      --> j0 : 0 ≤ 199;  a : 0 = 0 ∨ (↑(0 - 1) + 1) * (2 * π / ↑n / 200) ≤ s
      --> b : 0 = 199 ∨ s < (↑0 + 1) * (2 * π / ↑n / 200)
      --> ⊢ -(π / ↑n / 200) ≤ s - (2 * ↑0 + 1) * (π / ↑n / 200)
      · simp; /-> ⊢ 0 ≤ s -/ linarith
      --> j0 : j + 1 ≤ 199;  a : j + 1 = 0 ∨ (↑(j + 1 - 1) + 1) * (2 * π / ↑n / 200) ≤ s
      --> b : j + 1 = 199 ∨ s < (↑(j + 1) + 1) * (2 * π / ↑n / 200)
      --> ⊢ -(π / ↑n / 200) ≤ s - (2 * ↑(j + 1) + 1) * (π / ↑n / 200)
      · simp at a; push_cast; /-> a : (↑j + 1) * (2 * π / ↑n / 200) ≤ s  ⊢ -(π / ↑n / 200) ≤ s - (2 * (↑j + 1) + 1) * (π / ↑n / 200) -/ linear_combination a
    --> ⊢ s - (2 * ↑j + 1) * (π / ↑n / 200) ≤ π / ↑n / 200
    · rcases b with rfl|b
      --> j0 : 199 ≤ 199;  a : 199 = 0 ∨ (↑(199 - 1) + 1) * (2 * π / ↑n / 200) ≤ s
      --> ⊢ s - (2 * ↑199 + 1) * (π / ↑n / 200) ≤ π / ↑n / 200
      · push_cast; /-> ⊢ s - (2 * 199 + 1) * (π / ↑n / 200) ≤ π / ↑n / 200 -/ linear_combination s1
      --> b : s < (↑j + 1) * (2 * π / ↑n / 200)
      · linear_combination b
  have c (a d h : ℝ) (l : |d| ≤ h) : |cos (a+d)-cos a| ≤ |sin a| *h+h^2/2 := by
    rw [show cos (a+d)-cos a = -(sin a*sin d+cos a*(1-cos d)) by rw [cos_add]; ring,abs_neg]
    --> ⊢ |sin a * sin d + cos a * (1 - cos d)| ≤ |sin a| * h + h ^ 2 / 2
    have : |1-cos d| ≤ h^2/2 := by rw [abs_of_nonneg (by simp [cos_le_one])]; /-> ⊢ 1 - cos d ≤ h ^ 2 / 2 -/ linarith [one_sub_sq_div_two_le_cos (x := d),sq_le_sq' (abs_le.1 l).1 (abs_le.1 l).2]
    grw [abs_add_le,abs_mul,abs_mul,abs_sin_le_abs (x := d),l,abs_cos_le_one,this,one_mul]
  replace c := fun l : ℕ => abs_le.1 (c ((2*j+1)*(π/n/200)-2*π*l/n) _ _ d)
  simp only [sub_add_sub_cancel'] at c
  --> c : ∀ (l : ℕ), -(|sin ((2 * ↑j + 1) * (π / ↑n / 200) - 2 * π * ↑l / ↑n)| * (π / ↑n / 200) + (π / ↑n / 200) ^ 2 / 2) ≤ cos (s - 2 * π * ↑l / ↑n) - cos ((2 * ↑j + 1) * (π / ↑n / 200) - 2 * π * ↑l / ↑n) ∧ cos (s - 2 * π * ↑l / ↑n) - cos ((2 * ↑j + 1) * (π / ↑n / 200) - 2 * π * ↑l / ↑n) ≤ |sin ((2 * ↑j + 1) * (π / ↑n / 200) - 2 * π * ↑l / ↑n)| * (π / ↑n / 200) + (π / ↑n / 200) ^ 2 / 2
  obtain ⟨u,v⟩ := F.ang k hk n h j (by omega)
  --> u : dAl n k ≤ ∑ l ∈ range n, rexp (xg n k * cb n j l 1)
  --> v : ∑ l ∈ range n, rexp (xg n k * cb n j l 0) ≤ dAh n k
  refine ⟨u.trans ?_,le_trans ?_ v⟩ <;> refine sum_le_sum fun l hl => exp_le_exp.2 (mul_le_mul_of_nonneg_left ?_ (sq_nonneg _)) <;> simp [cb,mem_range.1 hl,sgn] <;> linarith [c l]
def Gp (g k : ℕ) : Space := !₂[Gx g k,Gy g k,dRz g (dRi g k)]
lemma flat_sum (F : Facts) {g} (hg : g < 6) (f : ℕ → ℕ → ℝ) : ∑ k ∈ range (nG g), f (dRi g k) (dRl g k) = ∑ r ∈ range (nRg g), ∑ l ∈ range (dRn g r), f r l := by
  have h := F.flat g hg
  --> h : ∀ r < nRg g, ∀ l < dRn g r, dRi g (Ro g r + l) = r ∧ dRl g (Ro g r + l) = l
  unfold nG; generalize nRg g = n at *
  --> n : ℕ;  h : ∀ r < n, ∀ l < dRn g r, dRi g (Ro g r + l) = r ∧ dRl g (Ro g r + l) = l
  --> ⊢ ∑ k ∈ range (Ro g n), f (dRi g k) (dRl g k) = ∑ r ∈ range n, ∑ l ∈ range (dRn g r), f r l
  induction n with
  --> h : ∀ r < 0, ∀ l < dRn g r, dRi g (Ro g r + l) = r ∧ dRl g (Ro g r + l) = l
  --> ⊢ ∑ k ∈ range (Ro g 0), f (dRi g k) (dRl g k) = ∑ r ∈ range 0, ∑ l ∈ range (dRn g r), f r l
  | zero => simp [Ro]
  | succ n ih =>
    --> ih : (∀ r < n, ∀ l < dRn g r, dRi g (Ro g r + l) = r ∧ dRl g (Ro g r + l) = l) → ∑ k ∈ range (Ro g n), f (dRi g k) (dRl g k) = ∑ r ∈ range n, ∑ l ∈ range (dRn g r), f r l
    --> h : ∀ r < n + 1, ∀ l < dRn g r, dRi g (Ro g r + l) = r ∧ dRl g (Ro g r + l) = l
    --> ⊢ ∑ k ∈ range (Ro g (n + 1)), f (dRi g k) (dRl g k) = ∑ r ∈ range (n + 1), ∑ l ∈ range (dRn g r), f r l
    rw [show Ro g (n+1) = Ro g n+dRn g n from sum_range_succ _ _,sum_range_add,ih fun r k => h r (by omega),sum_range_succ]
    --> ⊢ ∑ r ∈ range n, ∑ l ∈ range (dRn g r), f r l + ∑ x ∈ range (dRn g n), f (dRi g (Ro g n + x)) (dRl g (Ro g n + x)) = ∑ x ∈ range n, ∑ l ∈ range (dRn g x), f x l + ∑ l ∈ range (dRn g n), f n l
    congr 1; refine sum_congr rfl fun l hl => ?_; /-> l : ℕ;  hl : l ∈ range (dRn g n)  ⊢ f (dRi g (Ro g n + l)) (dRl g (Ro g n + l)) = f n l -/ simp only [h n (by omega) l (mem_range.1 hl)]
lemma ring_pt (F : Facts) {g} (hg : g < 6) (x : Space) : dKa+dEta ≤ VP g x+∑ k ∈ range (nG g), Rw g (dRi g k)*ga (Rex g (dRi g k)) (Gp g k) x ∧
    ∑ k ∈ range (nG g), Rw g (dRi g k)*(0.62/Rex g (dRi g k))*ga (Rex g (dRi g k)) (Gp g k) x ≤ dKin g-dK1 g := by
  obtain ⟨p,t,p0,x0,x1⟩ : ∃ p t : ℝ, 0 ≤ p ∧ x 0 = p*cos t ∧ x 1 = p*sin t := ⟨‖ww x‖,(ww x).arg,norm_nonneg _,by rw [Complex.norm_mul_cos_arg]; simp [ww],by rw [Complex.norm_mul_sin_arg]; /-> ⊢ x.ofLp 1 = (ww x).im -/ simp [ww]⟩
  have e (c : ℕ → ℝ) : ∑ k ∈ range (nG g), c (dRi g k)*ga (Rex g (dRi g k)) (Gp g k) x = ∑ r ∈ range (nRg g), exp (-Rex g r*(p-RR g r)^2)*(c r*An (dRn g r) (2*Rex g r*RR g r*p) t)*exp (-Rex g r*(x 2-dRz g r)^2) := by
    simp only [An,mul_sum,sum_mul]; rw [← flat_sum F hg]; sc k
    --> k : ℕ;  x✝ : k ∈ range (nG g)
    --> ⊢ … = rexp (-Rex g (dRi g k) * (p - RR g (dRi g k)) ^ 2) * (c (dRi g k) * rexp (2 * Rex g (dRi g k) * RR g (dRi g k) * p * (cos (t - 2 * π * ↑(dRl g k) / ↑(dRn g (dRi g k))) - 1))) * rexp (-Rex g (dRi g k) * (x.ofLp 2 - dRz g (dRi g k)) ^ 2)
    rw [mul_left_comm (exp _),mul_assoc (c _),← exp_add,← exp_add,ga,nsq]; congr 2
    --> ⊢ -Rex g (dRi g k) * ((x - Gp g k).ofLp 0 ^ 2 + (x - Gp g k).ofLp 1 ^ 2 + (x - Gp g k).ofLp 2 ^ 2) = -Rex g (dRi g k) * (p - RR g (dRi g k)) ^ 2 + … * … + -Rex g (dRi g k) * (x.ofLp 2 - dRz g (dRi g k)) ^ 2
    simp [Gp,Gx_eq,Gy_eq,Gxf,Gyf,x0,x1,cos_sub,Gth]
    linear_combination -Rex g (dRi g k)*(p^2*sin_sq_add_cos_sq t+RR g (dRi g k)^2*sin_sq_add_cos_sq (2*π*dRl g k/dRn g (dRi g k)))
  rw [e (Rw g),e fun r => Rw g r*(0.62/Rex g r)]
  --> ⊢ dKa + dEta ≤ VP g x + ∑ r ∈ range (nRg g), rexp (-Rex g r * (p - RR g r) ^ 2) * (Rw g r * An (dRn g r) (2 * Rex g r * RR g r * p) t) * rexp (-Rex g r * (x.ofLp 2 - dRz g r) ^ 2) ∧ ∑ r ∈ range (nRg g), rexp (-Rex g r * (p - RR g r) ^ 2) * (Rw g r * (0.62 / Rex g r) * An (dRn g r) (2 * Rex g r * RR g r * p) t) * rexp (-Rex g r * (x.ofLp 2 - dRz g r) ^ 2) ≤ dKin g - dK1 g
  obtain ⟨-,g0,n0,R⟩ := F.ring0.2.2 g hg
  --> g0 : dPg g 0 0 = 0;  n0 : 0 < nPg g 0
  --> R : ∀ r < nRg g, 0 < dRn g r ∧ dRn g r < nAn ∧ ∀ i < nPg g 0, dXh g r (i + 1) < 200 ∧ xg (dRn g r) (dXh g r (i + 1)) ≤ 2 * Rex g r * RR g r * dPg g 0 i
  obtain ⟨i,hi,I⟩ := cell (dPg g 0) p (nPg g 0)
  --> i : ℕ;  hi : i ≤ nPg g 0;  I : (i = 0 ∨ dPg g 0 (i - 1) ≤ p) ∧ (i = nPg g 0 ∨ p < dPg g 0 i)
  obtain ⟨j,hj,J⟩ := cell (dPg g 1) (x 2) (nPg g 1)
  --> j : ℕ;  hj : j ≤ nPg g 1
  --> J : (j = 0 ∨ dPg g 1 (j - 1) ≤ x.ofLp 2) ∧ (j = nPg g 1 ∨ x.ofLp 2 < dPg g 1 j)
  rcases i with _|i
  --> hi : 0 ≤ nPg g 0;  I : (0 = 0 ∨ dPg g 0 (0 - 1) ≤ p) ∧ (0 = nPg g 0 ∨ p < dPg g 0 0)
  · exfalso; /-> ⊢ False -/ grind only
  --> hi : i + 1 ≤ nPg g 0
  --> I : (i + 1 = 0 ∨ dPg g 0 (i + 1 - 1) ≤ p) ∧ (i + 1 = nPg g 0 ∨ p < dPg g 0 (i + 1))
  obtain ⟨a,b⟩ := F.ring g hg i hi j (by omega)
  --> a : dKa + dEta ≤ ∑ u ∈ range (nV g), Pv g (i + 1) u * Zv g j u + ∑ r ∈ range (nRg g), Pl g (i + 1) r * Zl g j r
  --> b : ∑ r ∈ range (nRg g), Ph g (i + 1) r * Zh g j r ≤ dKin g - dK1 g
  refine ⟨a.trans (add_le_add (sum_le_sum fun u _ => ?_) (sum_le_sum fun r hr => ?_)),le_trans (sum_le_sum fun r hr => ?_) b⟩
  --> u : ℕ;  x✝ : u ∈ range (nV g)  ⊢ Pv g (i + 1) u * Zv g j u ≤ dVc g u * ga (Vt g u) (ax (Vz g u)) x
  · have v := Vt_nn g u
    --> v : 0 ≤ Vt g u
    rw [show ga (Vt g u) (ax (Vz g u)) x = exp (-Vt g u*(p-0)^2)*exp (-Vt g u*(x 2-Vz g u)^2) by
      rw [ga,nsq,← exp_add]; congr 1; simp [ax,x0,x1]; linear_combination -Vt g u*p^2*sin_sq_add_cos_sq t,Pv_eq,Zv_eq,Pvf,Zvf,mul_assoc]
    --> ⊢ dVc g u * ((if dVc g u > 0 ∧ Vt g u = 0 then 1 else if dVc g u > 0 then lb g 0 (i + 1) (Vt g u) 0 else ub g 0 (i + 1) (Vt g u) 0) * if dVc g u > 0 ∧ Vt g u = 0 then 1 else if dVc g u > 0 then lb g 1 j (Vt g u) (Vz g u) else ub g 1 j (Vt g u) (Vz g u)) ≤ dVc g u * (rexp (-Vt g u * (p - 0) ^ 2) * rexp (-Vt g u * (x.ofLp 2 - Vz g u) ^ 2))
    split_ifs with h k
    --> h : dVc g u > 0 ∧ Vt g u = 0
    --> ⊢ dVc g u * (1 * 1) ≤ dVc g u * (rexp (-Vt g u * (p - 0) ^ 2) * rexp (-Vt g u * (x.ofLp 2 - Vz g u) ^ 2))
    · simp [h.2]
    --> h : ¬(dVc g u > 0 ∧ Vt g u = 0);  k : dVc g u > 0
    --> ⊢ dVc g u * (lb g 0 (i + 1) (Vt g u) 0 * lb g 1 j (Vt g u) (Vz g u)) ≤ …
    · exact mul_le_mul_of_nonneg_left (mul_le_mul (lb_le I v _) (lb_le J v _) (lb_nn ..) (exp_pos _).le) k.le
    --> h : ¬(dVc g u > 0 ∧ Vt g u = 0);  k : ¬dVc g u > 0
    --> ⊢ dVc g u * (ub g 0 (i + 1) (Vt g u) 0 * ub g 1 j (Vt g u) (Vz g u)) ≤ …
    · exact mul_le_mul_of_nonpos_left (mul_le_mul (ub_le I v _) (ub_le J v _) (exp_pos _).le (ub_nn ..)) (not_lt.1 k)
  --> r : ℕ;  hr : r ∈ range (nRg g)  ⊢ Pl g (i + 1) r * Zl g j r ≤ …
  all_goals
    obtain ⟨r0,r1,r2⟩ := R r (mem_range.1 hr)
    have v := Rex_p g r; have w := Rw_p g r; have : 0 ≤ RR g r := abs_nonneg _
    have := An_nn (dRn g r) (2*Rex g r*RR g r*p) t
  --> r0 : 0 < dRn g r;  r1 : dRn g r < nAn
  --> r2 : ∀ i < nPg g 0, dXh g r (i + 1) < 200 ∧ xg (dRn g r) (dXh g r (i + 1)) ≤ 2 * Rex g r * RR g r * dPg g 0 i
  --> v : 0 < Rex g r;  w : 0 < Rw g r;  this✝ : 0 ≤ RR g r
  --> this : 0 ≤ An (dRn g r) (2 * Rex g r * RR g r * p) t
  · rw [Pl_eq,Zl_eq,Plf]; refine mul_le_mul ?_ (lb_le J v.le _) (lb_nn ..) (by positivity)
    --> ⊢ (if dXl g r (i + 1) < 200 ∧ i + 1 < nPg g 0 ∧ 2 * Rex g r * RR g r * dPg g 0 (i + 1) ≤ xg (dRn g r) (dXl g r (i + 1)) then lb g 0 (i + 1) (Rex g r) (RR g r) * (Rw g r * dAl (dRn g r) (dXl g r (i + 1))) else 0) ≤ …
    split_ifs with h; swap; /-> h : ¬(dXl g r (i + 1) < 200 ∧ i + 1 < nPg g 0 ∧ 2 * Rex g r * RR g r * dPg g 0 (i + 1) ≤ xg (dRn g r) (dXl g r (i + 1)))  ⊢ 0 ≤ rexp (-Rex g r * (p - RR g r) ^ 2) * (Rw g r * An (dRn g r) (2 * Rex g r * RR g r * p) t) -/ positivity
    --> h : dXl g r (i + 1) < 200 ∧ i + 1 < nPg g 0 ∧ 2 * Rex g r * RR g r * dPg g 0 (i + 1) ≤ xg (dRn g r) (dXl g r (i + 1))
    --> ⊢ lb g 0 (i + 1) (Rex g r) (RR g r) * (Rw g r * dAl (dRn g r) (dXl g r (i + 1))) ≤ rexp (-Rex g r * (p - RR g r) ^ 2) * (Rw g r * An (dRn g r) (2 * Rex g r * RR g r * p) t)
    refine (mul_le_mul_of_nonneg_left (mul_le_mul_of_nonneg_left ((An_bd F r0 r1 h.1 t).1.trans (An_anti _ _ (le_trans ?_ h.2.2))) w.le) (lb_nn ..)).trans (mul_le_mul_of_nonneg_right (lb_le I v.le _) (by positivity))
    --> ⊢ 2 * Rex g r * RR g r * p ≤ 2 * Rex g r * RR g r * dPg g 0 (i + 1)
    gcongr; /-> ⊢ p ≤ dPg g 0 (i + 1) -/ exact (I.2.resolve_left h.2.1.ne).le
  --> r0 : 0 < dRn g r;  r1 : dRn g r < nAn
  --> r2 : ∀ i < nPg g 0, dXh g r (i + 1) < 200 ∧ xg (dRn g r) (dXh g r (i + 1)) ≤ 2 * Rex g r * RR g r * dPg g 0 i
  --> v : 0 < Rex g r;  w : 0 < Rw g r;  this✝ : 0 ≤ RR g r
  --> this : 0 ≤ An (dRn g r) (2 * Rex g r * RR g r * p) t
  --> ⊢ rexp (-Rex g r * (p - RR g r) ^ 2) * (Rw g r * (0.62 / Rex g r) * …) * … ≤ Ph g (i + 1) r * Zh g j r
  · have l := (An_anti _ t ((r2 i hi).2.trans (mul_le_mul_of_nonneg_left (I.1.resolve_left (by omega)) (by positivity)))).trans (An_bd F r0 r1 (r2 i hi).1 t).2
    --> l : An (dRn g r) (2 * Rex g r * RR g r * p) t ≤ dAh (dRn g r) (dXh g r (i + 1))
    rw [Ph_eq,Zh_eq,Phf,Zhf]
    --> ⊢ … ≤ ub g 0 (i + 1) (Rex g r) (RR g r) * (Rw g r * (0.62 / Rex g r) * dAh (dRn g r) (dXh g r (i + 1))) * ub g 1 j (Rex g r) (dRz g r)
    exact mul_le_mul_of_nonneg (mul_le_mul (ub_le I v.le _) (mul_le_mul_of_nonneg_left l (by positivity)) (by positivity) (ub_nn ..)) (ub_le J v.le _) (by positivity) (ub_nn ..)
lemma stage0 (F : Facts) {g} (hg : g < 6) {u} (h : Sm u) : dK1 g*Dq u u+(dKa+dEta)*(∫ x, u x^2) ≤ qf (dKin g) (VP g) u+∑ k ∈ range (nG g), Rw g (dRi g k)*((∫ x, ga (Rex g (dRi g k)) (Gp g k) x*u x)^2/nu (Rex g (dRi g k))) := by
  have := h.dc; have := h.g2
  --> this✝ : Dc u;  this : Dc fun x => gr2 u x
  have a := sum_le_sum (s := range (nG g)) fun k _ => mul_le_mul_of_nonneg_left (poin h (Rex_p g (dRi g k)) (Gp g k)) (Rw_p g (dRi g k)).le
  --> a : ∑ i ∈ range (nG g), Rw g (dRi g i) * ∫ (x : Space), ga (Rex g (dRi g i)) (Gp g i) x * u x ^ 2 ≤ ∑ i ∈ range (nG g), Rw g (dRi g i) * ((∫ (x : Space), ga (Rex g (dRi g i)) (Gp g i) x * u x) ^ 2 / nu (Rex g (dRi g i)) + 0.62 / Rex g (dRi g i) * ∫ (x : Space), ga (Rex g (dRi g i)) (Gp g i) x * gr2 u x)
  have p := ring_pt F hg
  --> p : ∀ (x : Space), dKa + dEta ≤ VP g x + ∑ k ∈ range (nG g), Rw g (dRi g k) * ga (Rex g (dRi g k)) (Gp g k) x ∧ ∑ k ∈ range (nG g), Rw g (dRi g k) * (0.62 / Rex g (dRi g k)) * ga (Rex g (dRi g k)) (Gp g k) x ≤ dKin g - dK1 g
  obtain ⟨G,e,q⟩ : ∃ G : ℕ → Space → ℝ, (∀ k x, ga (Rex g (dRi g k)) (Gp g k) x = G k x) ∧ ∀ k, Pb (fun x => G k x) := ⟨_,fun _ _ => rfl,fun k => ga_pb (Rex_p _ _).le _⟩
  simp only [e] at a p ⊢
  --> a : ∑ x ∈ range (nG g), Rw g (dRi g x) * ∫ (x_1 : Space), G x x_1 * u x_1 ^ 2 ≤ ∑ x ∈ range (nG g), Rw g (dRi g x) * ((∫ (x_1 : Space), G x x_1 * u x_1) ^ 2 / nu (Rex g (dRi g x)) + 0.62 / Rex g (dRi g x) * ∫ (x_1 : Space), G x x_1 * gr2 u x_1)
  --> p : ∀ (x : Space), dKa + dEta ≤ VP g x + ∑ x_1 ∈ range (nG g), Rw g (dRi g x_1) * G x_1 x ∧ ∑ x_1 ∈ range (nG g), Rw g (dRi g x_1) * (0.62 / Rex g (dRi g x_1)) * G x_1 x ≤ dKin g - dK1 g
  --> ⊢ … ≤ qf (dKin g) (VP g) u + ∑ x ∈ range (nG g), Rw g (dRi g x) * ((∫ (x_1 : Space), G x x_1 * u x_1) ^ 2 / nu (Rex g (dRi g x)))
  have b := imono (fun x => mul_le_mul_of_nonneg_right (p x).1 (sq_nonneg (u x))) (by fp) (by fp)
  --> b : ∫ (x : Space), (dKa + dEta) * u x ^ 2 ≤ ∫ (x : Space), (VP g x + ∑ x_1 ∈ range (nG g), Rw g (dRi g x_1) * G x_1 x) * u x ^ 2
  have c := imono (fun x => mul_le_mul_of_nonneg_right (p x).2 (show 0 ≤ gr2 u x by unfold gr2; positivity)) (by fp) (by fp)
  --> c : ∫ (x : Space), (∑ x_1 ∈ range (nG g), Rw g (dRi g x_1) * (0.62 / Rex g (dRi g x_1)) * G x_1 x) * gr2 u x ≤ ∫ (x : Space), (dKin g - dK1 g) * gr2 u x
  simp only [add_mul,sum_mul,mul_assoc] at b c; ilin at b c
  --> b : (dKa * ∫ (a : Space), u a ^ 2) + dEta * ∫ (a : Space), u a ^ 2 ≤ (∫ (x : Space), VP g x * u x ^ 2) + ∑ x ∈ range (nG g), Rw g (dRi g x) * ∫ (a : Space), G x a * u a ^ 2
  --> c : ∑ x ∈ range (nG g), Rw g (dRi g x) * (0.62 / Rex g (dRi g x) * ∫ (a : Space), G x a * gr2 u a) ≤ (dKin g - dK1 g) * ∫ (a : Space), gr2 u a
  simp only [mul_add,sum_add_distrib] at a
  --> a : … ≤ ∑ x ∈ range (nG g), Rw g (dRi g x) * (… / nu (Rex g (dRi g x))) + ∑ x ∈ range (nG g), Rw g (dRi g x) * (0.62 / Rex g (dRi g x) * …)
  rw [qf,Dq_gr h]; /-> ⊢ (dK1 g * ∫ (x : Space), gr2 u x) + … ≤ ((dKin g * ∫ (x : Space), gr2 u x) + ∫ (x : Space), VP g x * u x ^ 2) + … -/ linarith
def mz (m : ℕ) : ℤ := m-8
@[simp] lemma mz_ab (m) : (mz m).natAbs = ab m := by unfold mz ab; /-> ⊢ (↑m - 8).natAbs = m - 8 + (8 - m) -/ omega
@[simp] lemma mz_inj (m l) : mz m = mz l ↔ m = l := by unfold mz; /-> ⊢ ↑m - 8 = ↑l - 8 ↔ m = l -/ omega
def BA (g m a : ℕ) : LS := PA (mz m) (Ae_p g (ab m) a) (dAz g (ab m) a)
def src (n : ℕ) (w : ℕ → ℝ) (f : ℕ → LS) : LS × LS := ∑ i ∈ range (n+1), ((if i = 0 then (1:ℝ) else 0)•f i,w i•f i)
lemma src_1 (n w f) : (src n w f).1 = f 0 := by
  simp only [src,Prod.fst_sum]; rw [sum_eq_single_of_mem 0 (by simp) fun i _ h => by rw [if_neg h]; exact zero_smul ℝ (f i)]; /-> ⊢ (if 0 = 0 then 1 else 0) • f 0 = f 0 -/ simp
lemma NF_src (k n n' v w) {f f' : ℕ → LS} {l d} {C a b : ℕ → ℝ} (h : ∀ i j, Rl (f i) (f' j) l (C j) (a i) (b j) d) :
    NF k dKa (src n v f) (src n' w f') = ∑ i ∈ range (n+1), ∑ j ∈ range (n'+1), C j*nt l i j k (a i) (b j) (v i) (w j) d := by
  rw [src,src,bil_ss]; sc i j; rw [NF_def]; ipx
  --> i : ℕ;  x✝¹ : i ∈ range (n + 1);  j : ℕ;  x✝ : j ∈ range (n' + 1)
  --> ⊢ dKa⁻¹ * ((if j = 0 then 1 else 0) * ((if i = 0 then 1 else 0) * (ip (Lw (f i))) (Lw (f' j)) + k * (v i * (ip (Ll (f i))) (Lw (f' j)))) + k * (w j * ((if i = 0 then 1 else 0) * (ip (Lw (f i))) (Ll (f' j)) + k * (v i * (ip (Ll (f i))) (Ll (f' j)))))) + -k * (w j * (v i * (ip (Ll (f i))) (Lw (f' j)))) = …
  simp only [Ll_c,(h i j).s,(h i j).l,(h i j).ll,nt,zOv_eq,zL1_eq,L2]; push_cast; split_ifs <;> ring
lemma Ge_p (g r i) : 0 < Ge g r i := by unfold Ge; /-> ⊢ 0 < if i = 0 then Rex g r else pz (dGe g r i) -/ split_ifs <;> exact pz_pos _
lemma Fe_p (g l a i) : 0 < Fe g l a i := by unfold Fe; /-> ⊢ 0 < if i = 0 then Ae g l a else pz (dFe g l a i) -/ split_ifs <;> exact pz_pos _
def SG (g k : ℕ) := src (nGl g (dRi g k)) (dGw g (dRi g k)) fun i => PG (Ge_p g (dRi g k) i) (Gp g k)
def SF (g m a : ℕ) := src (nFl g (ab m) a) (dFw g (ab m) a) fun i => PA (mz m) (Fe_p g (ab m) a i) (dAz g (ab m) a)
lemma cas_G (g k m) : cas (mz m) (Gp g k) = Gc g k m := by
  have w : ww (Gp g k) = RR g (dRi g k)*Complex.exp (Gth g k*Complex.I) := by simp [ww,Gp,Gx_eq,Gy_eq,Gxf,Gyf,Complex.exp_mul_I]; /-> ⊢ ↑(RR g (dRi g k)) * Complex.cos ↑(Gth g k) + ↑(RR g (dRi g k)) * Complex.sin ↑(Gth g k) * Complex.I = ↑(RR g (dRi g k)) * (Complex.cos ↑(Gth g k) + Complex.sin ↑(Gth g k) * Complex.I) -/ ring
  have e : Wm (mz m) (Gp g k) = (RR g (dRi g k)^ab m:ℝ)*Complex.exp (((m-8)*Gth g k:ℝ)*Complex.I) := by
    have : (m:ℂ)-8 = (mz m).toNat-(-mz m).toNat := by exact_mod_cast (by unfold mz; omega : (m:ℤ)-8 = (mz m).toNat-(-mz m).toNat)
    rw [show ab m = (mz m).toNat+(-mz m).toNat by rw [← mz_ab]; /-> ⊢ (mz m).natAbs = (mz m).toNat + (-mz m).toNat -/ omega]
    --> ⊢ Wm (mz m) (Gp g k) = ↑(RR g (dRi g k) ^ ((mz m).toNat + (-mz m).toNat)) * …
    simp only [Wm,mo,w,map_mul,← Complex.exp_conj,Complex.conj_ofReal,Complex.conj_I,mul_pow,← Complex.exp_nat_mul]
    --> ⊢ ↑(RR g (dRi g k)) ^ (mz m).toNat * Complex.exp (↑(mz m).toNat * (↑(Gth g k) * Complex.I)) * (↑(RR g (dRi g k)) ^ (-mz m).toNat * Complex.exp (↑(-mz m).toNat * (↑(Gth g k) * -Complex.I))) = …
    rw [mul_mul_mul_comm,← Complex.exp_add]; push_cast; rw [this,pow_add]; congr 2; /-> ⊢ ↑(mz m).toNat * (↑(Gth g k) * Complex.I) + ↑(-mz m).toNat * (↑(Gth g k) * -Complex.I) = (↑(mz m).toNat - ↑(-mz m).toNat) * ↑(Gth g k) * Complex.I -/ ring
  rw [cas,e,Complex.re_ofReal_mul,Complex.im_ofReal_mul,Complex.exp_ofReal_mul_I_re,Complex.exp_ofReal_mul_I_im,Gc_eq,Gcf,mul_add]
lemma NGG (g k h) : NF (dK1 g) dKa (SG g k) (SG g h) = Ngg g k h := by
  rw [SG,SG,NF_src _ _ _ _ _ fun i j => RlGG _ _ _ _,nsq]; /-> ⊢ ∑ i ∈ range (nGl g (dRi g k) + 1), ∑ j ∈ range (nGl g (dRi g h) + 1), 1 * nt 0 i j (dK1 g) (Ge g (dRi g k) i) (Ge g (dRi g h) j) (dGw g (dRi g k) i) (dGw g (dRi g h) j) ((Gp g k - Gp g h).ofLp 0 ^ 2 + (Gp g k - Gp g h).ofLp 1 ^ 2 + (Gp g k - Gp g h).ofLp 2 ^ 2) = Ngg g k h -/ simp [Ngg,Gp]
lemma NFG (g m a k) : NF (dK1 g) dKa (SF g m a) (SG g k) = Gc g k m*Nfg g (ab m) a (dRi g k) := by
  rw [SF,SG,NF_src _ _ _ _ _ fun i j => RlAG _ _ _ _ _,nsq,cas_G,Nfg_eq]; /-> ⊢ ∑ i ∈ range (nFl g (ab m) a + 1), ∑ j ∈ range (nGl g (dRi g k) + 1), Gc g k m * Ge g (dRi g k) j ^ (mz m).natAbs * nt (mz m).natAbs i j (dK1 g) (Fe g (ab m) a i) (Ge g (dRi g k) j) (dFw g (ab m) a i) (dGw g (dRi g k) j) ((Gp g k - ax (dAz g (ab m) a)).ofLp 0 ^ 2 + (Gp g k - ax (dAz g (ab m) a)).ofLp 1 ^ 2 + (Gp g k - ax (dAz g (ab m) a)).ofLp 2 ^ 2) = Gc g k m * Nfgf g (ab m) a (dRi g k) -/ simp [Nfgf,Gp,ax,mul_sum,mul_assoc,Gx_eq,Gy_eq,Gxf,Gyf,mul_pow,← mul_add]
lemma NFF (g m l a b) : NF (dK1 g) dKa (SF g m a) (SF g l b) = if m = l then Nff g (ab m) a b else 0 := by
  rw [SF,SF,NF_src _ _ _ _ _ fun i j => RlAA _ _ _ _ _ _,Nff_eq]; /-> ⊢ ∑ i ∈ range (nFl g (ab m) a + 1), ∑ j ∈ range (nFl g (ab l) b + 1), (if mz m = mz l then ↑(mz m).natAbs.factorial else 0) * nt (mz m).natAbs i j (dK1 g) (Fe g (ab m) a i) (Fe g (ab l) b j) (dFw g (ab m) a i) (dFw g (ab l) b j) ((dAz g (ab m) a - dAz g (ab l) b) ^ 2) = if m = l then Nfff g (ab m) a b else 0 -/ by_cases h : m = l <;> simp [h,Nfff]
lemma stage1 (F : Facts) {g} (hg : g < 6) (u : DS) (h : Sm u.1) : dEta*ip u u ≤ qf (dKin g) (VP g) u.1+∑ m ∈ range 17, ∑ a ∈ range (nF g (ab m)), La g (ab m) a*ip (Lw (BA g m a)) u^2 := by
  have s0 := stage0 F hg h
  --> s0 : dK1 g * Dq ↑u ↑u + (dKa + dEta) * ∫ (x : Space), ↑u x ^ 2 ≤ qf (dKin g) (VP g) ↑u + ∑ k ∈ range (nG g), Rw g (dRi g k) * ((∫ (x : Space), ga (Rex g (dRi g k)) (Gp g k) x * ↑u x) ^ 2 / nu (Rex g (dRi g k)))
  rw [show ∫ x, u.1 x^2 = ip u u by simp only [ip_def,sq]] at s0
  --> s0 : dK1 g * Dq ↑u ↑u + (dKa + dEta) * (ip u) u ≤ …
  have e0 (k) : ∫ x, ga (Rex g (dRi g k)) (Gp g k) x*u.1 x = ip (Lw (SG g k).1) u := by simp [SG,src_1,ip_def,PG_v,Ge]
  simp only [e0] at s0
  --> s0 : … ≤ qf (dKin g) (VP g) ↑u + ∑ x ∈ range (nG g), Rw g (dRi g x) * ((ip (Lw (SG g x).1)) u ^ 2 / nu (Rex g (dRi g x)))
  obtain ⟨x,hx⟩ : ∃ x : ℕ → ℝ, ∀ k, x k = Rw g (dRi g k)*ip (Lw (SG g k).1) u/nu (Rex g (dRi g k)) := ⟨_,fun _ => rfl⟩
  let Y (m a k) := Gc g k m*dY g (ab m) a (dRi g k)
  let y (m) := mv (nG g) (Y m) x
  let A := ∑ k ∈ range (nG g), x k•SG g k
  let B := ∑ m ∈ range 17, ∑ a ∈ range (nF g (ab m)), y m a•SF g m a
  have n := NF_le (F.ring0.2.2 g hg).1 F.ring0.1 u h (A+B)
  --> n : 2 * (ip (Lw (A + B).1)) u ≤ dK1 g * Dq ↑u ↑u + dKa * (ip u) u + ((NF (dK1 g) dKa) (A + B)) (A + B)
  simp only [Prod.fst_add,map_add,LinearMap.add_apply] at n
  --> n : 2 * ((ip (Lw A.1)) u + (ip (Lw B.1)) u) ≤ dK1 g * Dq ↑u ↑u + dKa * (ip u) u + (((NF (dK1 g) dKa) A) A + ((NF (dK1 g) dKa) B) A + (((NF (dK1 g) dKa) A) B + ((NF (dK1 g) dKa) B) B))
  have p : 0 ≤ QF _ x _ := F.st1 g hg x
  --> p : 0 ≤ QF (nG g) x fun k h => ((if k = h then zNu (Rex g (dRi g k)) / Rw g (dRi g k) else 0) - if k < h then 0 else if k = h then Ngg g k h else 2 * Ngg g k h) - ∑ m ∈ range 17, Gc g k m * Gc g h m * YZ g (dRi g k) (dRi g h) (ab m)
  rw [QF_sub,QF_sub,QF_dg,QF_sum] at p
  --> p : 0 ≤ (∑ i ∈ range (nG g), zNu (Rex g (dRi g i)) / Rw g (dRi g i) * x i ^ 2 - QF (nG g) x fun k h => …) - ∑ a ∈ range 17, QF (nG g) x fun k h => Gc g k a * Gc g h a * YZ g (dRi g k) (dRi g h) (ab a)
  have a0 : ip (Lw A.1) u = ∑ k ∈ range (nG g), x k*ip (Lw (SG g k).1) u := by simp only [A,Prod.fst_sum,Prod.smul_fst]; /-> ⊢ (ip (Lw (∑ x_1 ∈ range (nG g), x x_1 • (SG g x_1).1))) u = ∑ k ∈ range (nG g), x k * (ip (Lw (SG g k).1)) u -/ ipx
  rw [sum_congr rfl (g := fun k => x k*ip (Lw (SG g k).1) u) (fun k _ => by have := nu_pos (Rex_p g (dRi g k)); have := Rw_p g (dRi g k); rw [hx,zNu_eq]; field_simp),← a0] at p
  --> p : 0 ≤ ((ip (Lw A.1)) u - …) - …
  rw [sum_congr rfl (g := fun k => x k*ip (Lw (SG g k).1) u) (fun k _ => by rw [hx]; ring),← a0] at s0
  --> s0 : dK1 g * Dq ↑u ↑u + (dKa + dEta) * (ip u) u ≤ qf (dKin g) (VP g) ↑u + (ip (Lw A.1)) u
  have a1 : QF (nG g) x (fun k h => if k < h then 0 else if k = h then Ngg g k h else 2*Ngg g k h) = NF (dK1 g) dKa A A := by
    simp only [A,bil_ss]; refine symeq _ fun i _ j _ => ?_
    --> i : ℕ;  x✝¹ : i < nG g;  j : ℕ;  x✝ : j < nG g
    --> ⊢ x i * (fun k h => …) i j * x j + x j * (fun k h => if k < h then 0 else if k = h then Ngg g k h else 2 * Ngg g k h) j i * x i = ((NF (dK1 g) dKa) (x i • SG g i)) (x j • SG g j) + ((NF (dK1 g) dKa) (x j • SG g j)) (x i • SG g i)
    ipx; simp only [← NGG,NF_c _ _ (SG g j) (SG g i)]; /-> ⊢ (x i * if i < j then 0 else if i = j then ((NF (dK1 g) dKa) (SG g i)) (SG g j) else 2 * ((NF (dK1 g) dKa) (SG g i)) (SG g j)) * x j + (x j * if j < i then 0 else if j = i then ((NF (dK1 g) dKa) (SG g i)) (SG g j) else 2 * ((NF (dK1 g) dKa) (SG g i)) (SG g j)) * x i = x j * (x i * ((NF (dK1 g) dKa) (SG g i)) (SG g j)) + x i * (x j * ((NF (dK1 g) dKa) (SG g i)) (SG g j)) -/ split_ifs <;> first | omega | ring
  rw [a1] at p; rw [NF_c _ _ A B] at n
  --> n : … ≤ dK1 g * Dq ↑u ↑u + dKa * (ip u) u + (… + (((NF (dK1 g) dKa) B) A + ((NF (dK1 g) dKa) B) B))
  --> p : 0 ≤ (ip (Lw A.1)) u - ((NF (dK1 g) dKa) A) A - …
  suffices 2*NF (dK1 g) dKa B A+NF (dK1 g) dKa B B-2*ip (Lw B.1) u ≤ (∑ m ∈ range 17, QF (nG g) x fun k h => Gc g k m*Gc g h m*YZ g (dRi g k) (dRi g h) (ab m))+∑ m ∈ range 17, ∑ a ∈ range (nF g (ab m)), La g (ab m) a*ip (Lw (BA g m a)) u^2 by linarith
  rw [bil_mv _ _ _ _ _ _ (NFF g)]
  --> ⊢ 2 * ((NF (dK1 g) dKa) B) A + ∑ m ∈ range 17, ∑ a ∈ range (nF g (ab m)), y m a * mv (nF g (ab m)) (Nff g (ab m)) (y m) a - 2 * (ip (Lw B.1)) u ≤ …
  simp only [B,Prod.fst_sum,Prod.smul_fst]; ipx
  --> ⊢ 2 * ∑ x ∈ range 17, ∑ x_1 ∈ range (nF g (ab x)), y x x_1 * ((NF (dK1 g) dKa) (SF g x x_1)) A + … - 2 * ∑ x ∈ range 17, ∑ x_1 ∈ range (nF g (ab x)), y x x_1 * (ip (Lw (SF g x x_1).1)) u ≤ …
  simp only [YZ_eq,YZf,mul_sum,QF_sum,← sum_add_distrib,← sum_sub_distrib]
  --> ⊢ ∑ x ∈ range 17, ∑ x_1 ∈ range (nF g (ab x)), (2 * (y x x_1 * ((NF (dK1 g) dKa) (SF g x x_1)) A) + y x x_1 * mv (nF g (ab x)) (Nff g (ab x)) (y x) x_1 - 2 * (y x x_1 * (ip (Lw (SF g x x_1).1)) u)) ≤ ∑ x_1 ∈ range 17, ∑ x_2 ∈ range (nF g (ab x_1)), ((QF (nG g) x fun i j => Gc g i x_1 * Gc g j x_1 * (dY g (ab x_1) x_2 (dRi g i) * Zf g (ab x_1) x_2 (dRi g j))) + La g (ab x_1) x_2 * (ip (Lw (BA g x_1 x_2))) u ^ 2)
  refine sum_le_sum fun m _ => sum_le_sum fun a _ => ?_
  --> m : ℕ;  x✝¹ : m ∈ range 17;  a : ℕ;  x✝ : a ∈ range (nF g (ab m))
  --> ⊢ 2 * (y m a * ((NF (dK1 g) dKa) (SF g m a)) A) + y m a * mv (nF g (ab m)) (Nff g (ab m)) (y m) a - 2 * (y m a * (ip (Lw (SF g m a).1)) u) ≤ (QF (nG g) x fun i j => Gc g i m * Gc g j m * (dY g (ab m) a (dRi g i) * Zf g (ab m) a (dRi g j))) + La g (ab m) a * (ip (Lw (BA g m a))) u ^ 2
  have e := QF_r1 (nG g) x (Y m) (fun a k => Gc g k m*Zf g (ab m) a (dRi g k)) a
  --> e : (QF (nG g) x fun i j => Y m a i * (Gc g j m * Zf g (ab m) a (dRi g j))) = mv (nG g) (Y m) x a * mv (nG g) (fun a k => Gc g k m * Zf g (ab m) a (dRi g k)) x a
  simp only [mul_mul_mul_comm (Gc g _ m) (Gc g _ m)]; rw [e]
  --> ⊢ … ≤ mv (nG g) (Y m) x a * mv (nG g) (fun a k => Gc g k m * Zf g (ab m) a (dRi g k)) x a + …
  have e : mv (nG g) (fun a k => Gc g k m*Zf g (ab m) a (dRi g k)) x a = 2*NF (dK1 g) dKa (SF g m a) A+mv (nF g (ab m)) (Nff g (ab m)) (y m) a+y m a/La g (ab m) a := by
    simp only [y,← mv_mv,A]; ipx; simp only [mv,NFG,Zf_eq,Zff,mul_sum,sum_div,← sum_add_distrib]; sc k
    --> k : ℕ;  x✝ : k ∈ range (nG g)
    --> ⊢ Gc g k m * (2 * Nfg g (ab m) a (dRi g k) + ∑ b ∈ range (nF g (ab m)), Nff g (ab m) a b * dY g (ab m) b (dRi g k) + dY g (ab m) a (dRi g k) / La g (ab m) a) * x k = 2 * (x k * (Gc g k m * Nfg g (ab m) a (dRi g k))) + (∑ b ∈ range (nF g (ab m)), Nff g (ab m) a b * Y m b k) * x k + Y m a k * x k / La g (ab m) a
    simp only [Y,mul_left_comm (Nff _ _ _ _),← mul_sum]; /-> ⊢ … = … + (Gc g k m * ∑ i ∈ range (nF g (ab m)), Nff g (ab m) a i * dY g (ab m) i (dRi g k)) * x k + Gc g k m * dY g (ab m) a (dRi g k) * x k / La g (ab m) a -/ ring
  rw [e,show (SF g m a).1 = BA g m a from src_1 _ _ _]
  --> ⊢ … - 2 * (y m a * (ip (Lw (BA g m a))) u) ≤ mv (nG g) (Y m) x a * (2 * ((NF (dK1 g) dKa) (SF g m a)) A + mv (nF g (ab m)) (Nff g (ab m)) (y m) a + y m a / La g (ab m) a) + …
  have l : 0 < La g (ab m) a := pz_pos _
  change _ ≤ y m a*_+_
  --> ⊢ … ≤ y m a * … + …
  generalize y m a = t; generalize ip (Lw (BA g m a)) u = s
  --> t s : ℝ
  --> ⊢ 2 * (t * ((NF (dK1 g) dKa) (SF g m a)) A) + t * … - 2 * (t * s) ≤ t * (… + t / La g (ab m) a) + La g (ab m) a * s ^ 2
  field_simp; /-> ⊢ t * (… - 2 * s) * La g (ab m) a ≤ t * ((2 * ((NF (dK1 g) dKa) (SF g m a)) A + mv (nF g (ab m)) (Nff g (ab m)) (y m) a) * La g (ab m) a + t) + s ^ 2 * La g (ab m) a ^ 2 -/ linarith [sq_nonneg (t+s*La g (ab m) a)]
def HH (g) := Hh (dKin g) (VP g) (VP_pb g)
lemma Ve_p (g l a u) : 0 < Ve g l a u := by rw [Ve_eq]; /-> ⊢ 0 < Vef g l a u -/ exact add_pos_of_pos_of_nonneg (Ae_p ..) (Vt_nn ..)
def BV (g m a u : ℕ) : LS := PA (mz m) (Ve_p g (ab m) a u) (Vp g (ab m) a u)
lemma BV_v (g m a u x) : (Vk g (ab m) a u•Lw (BV g m a u)).1 x = dVc g u*ga (Vt g u) (ax (Vz g u)) x*(Lw (BA g m a)).1 x := by
  have := ga_ax (add_pos_of_pos_of_nonneg (Ae_p g (ab m) a) (Vt_nn g u)).ne' (dAz g (ab m) a) (Vz g u) x
  --> this : ga (Ae g (ab m) a) (ax (dAz g (ab m) a)) x * ga (Vt g u) (ax (Vz g u)) x = ek (Ae g (ab m) a) (Vt g u) ((dAz g (ab m) a - Vz g u) ^ 2) * ga (Ae g (ab m) a + Vt g u) (ax (cc (Ae g (ab m) a) (Vt g u) (dAz g (ab m) a) (Vz g u))) x
  simp only [Submodule.coe_smul,Pi.smul_apply,smul_eq_mul,BV,BA,PA_v]
  --> ⊢ Vk g (ab m) a u * (cas (mz m) x * ga (Ve g (ab m) a u) (ax (Vp g (ab m) a u)) x) = … * (cas (mz m) x * ga (Ae g (ab m) a) (ax (dAz g (ab m) a)) x)
  simp only [Vk_eq,Vp_eq,Ve_eq,Vkf,Vpf,Vef,show zEk = ek from rfl,show zCc = cc from rfl]
  --> ⊢ dVc g u * ek (Ae g (ab m) a) (Vt g u) ((dAz g (ab m) a - Vz g u) ^ 2) * (cas (mz m) x * ga (Ae g (ab m) a + Vt g u) (ax (cc (Ae g (ab m) a) (Vt g u) (dAz g (ab m) a) (Vz g u))) x) = …
  linear_combination -dVc g u*cas (mz m) x*this
lemma HH_B (g m a) : HH g (BA g m a) = (-dKin g)•Ll (BA g m a)+∑ u ∈ range (nV g), Vk g (ab m) a u•Lw (BV g m a u) := by
  rw [HH,Hh_def]; congr 1; ext x; /-> x : Space  ⊢ ↑((Mu (VP g) ⋯) (Lw (BA g m a))) x = ↑(∑ u ∈ range (nV g), Vk g (ab m) a u • Lw (BV g m a u)) x -/ simp only [Mu_v,Submodule.coe_sum,Finset.sum_apply,BV_v,VP,sum_mul]
lemma ipS (g m l a b) : ip (Lw (BA g m a)) (Lw (BA g l b)) = if m = l then Sa g (ab m) a b else 0 := by
  rw [BA,BA,(RlAA ..).s]; /-> ⊢ (if mz m = mz l then ↑(mz m).natAbs.factorial else 0) * ov (mz m).natAbs (Ae g (ab m) a) (Ae g (ab l) b) ((dAz g (ab m) a - dAz g (ab l) b) ^ 2) = … -/ by_cases h : m = l <;> simp [h,Sa_eq,Saf,zOv_eq]
lemma ipH (g m l a b) : ip (HH g (BA g m a)) (Lw (BA g l b)) = if m = l then Ha g (ab m) a b else 0 := by
  rw [HH_B]; ipx; simp only [BA,BV,fun m n a b h k c d => (@RlAA m n a b h k c d).s,(RlAA ..).l]
  by_cases h : m = l
  --> h : m = l  ⊢ (long)
  · simp only [h,if_true,mz_ab,Ha_eq,Haf,o1,zOv_eq,zL1_eq,mul_left_comm (Vk _ _ _ _),← mul_sum]; ring
  --> h : ¬m = l  ⊢ (long)
  · simp [h]
lemma HH_c (g v w) : ip (Lw v) (HH g w) = ip (HH g v) (Lw w) := by simp only [HH,Hh_def]; ipx; /-> ⊢ -dKin g * (ip (Lw v)) (Ll w) + (ip (Lw v)) ((Mu (VP g) ⋯) (Lw w)) = -dKin g * (ip (Ll v)) (Lw w) + (ip ((Mu (VP g) ⋯) (Lw v))) (Lw w) -/ rw [Ll_c,Mu_c]
lemma ipH2 (g m l a b) : ip (HH g (BA g m a)) (HH g (BA g l b)) = if m = l then H2 g (ab m) a b else 0 := by
  rw [HH_B,HH_B]; simp only [map_add,LinearMap.add_apply]
  --> ⊢ (ip (-dKin g • Ll (BA g m a))) (-dKin g • Ll (BA g l b)) + (ip (∑ u ∈ range (nV g), Vk g (ab m) a u • Lw (BV g m a u))) (-dKin g • Ll (BA g l b)) + ((ip (-dKin g • Ll (BA g m a))) (∑ u ∈ range (nV g), Vk g (ab l) b u • Lw (BV g l b u)) + (ip (∑ u ∈ range (nV g), Vk g (ab m) a u • Lw (BV g m a u))) (∑ u ∈ range (nV g), Vk g (ab l) b u • Lw (BV g l b u))) = …
  rw [bil_ss,tri _ _ fun u v => by simp only [ip_def,BV_v]; exact icg fun x => by ring,ip_c (_•Ll (BA g m a)) (∑ _ ∈ _, _)]
  --> ⊢ … + ((ip (∑ x ∈ range (nV g), Vk g (ab l) b x • Lw (BV g l b x))) (-dKin g • Ll (BA g m a)) + ∑ i ∈ range (nV g), ((ip (Vk g (ab m) a i • Lw (BV g m a i))) (Vk g (ab l) b i • Lw (BV g l b i)) + 2 * ∑ j ∈ range i, (ip (Vk g (ab m) a i • Lw (BV g m a i))) (Vk g (ab l) b j • Lw (BV g l b j)))) = …
  ipx; simp only [Ll_c,BA,BV,fun m n a b h k c d => (@RlAA m n a b h k c d).s,fun m n a b h k c d => (@RlAA m n a b h k c d).l,(RlAA ..).ll]
  by_cases h : m = l
  --> h : m = l  ⊢ (long)
  · simp only [h,if_true,mz_ab,H2,VL,VV,o1,o2,zOv_eq,zL1_eq,zL2_eq]; generalize ((ab l).factorial:ℝ) = f
    --> f : ℝ  ⊢ (long)
    simp only [mul_left_comm _ f,← mul_sum,← mul_add,mul_assoc,mul_left_comm (Vk g _ b _) (Vk g _ a _)]; ring
  --> h : ¬m = l  ⊢ (long)
  · simp [h,Ne.symm h]
lemma stage2 (F : Facts) {g} (hg : g < 6) (u : DS) (h : Sm u.1) : ∑ m ∈ range 17, QF (nF g (ab m)) (fun a => ip (Lw (BA g m a)) u) (Tm g (ab m)) ≤ qf (dKin g) (VP g) u.1 := by
  let l (m a) := ip (Lw (BA g m a)) u
  let x (m) := mv (nF g (ab m)) (dW g (ab m)) (l m)
  let y (m) := mv (nF g (ab m)) (dG g (ab m)) (l m)
  obtain ⟨w,hw⟩ : ∃ w, w = ∑ m ∈ range 17, ∑ a ∈ range (nA g (ab m)), x m a•BA g m a := ⟨_,rfl⟩
  obtain ⟨G,hG⟩ : ∃ G, G = ∑ m ∈ range 17, ∑ a ∈ range (nF g (ab m)), y m a•Lw (BA g m a) := ⟨_,rfl⟩
  have w1 : Lw w = _ := (congrArg Lw hw).trans (by simp only [map_sum,map_smul]; /-> ⊢ ∑ x_1 ∈ range 17, ∑ x_2 ∈ range (nA g (ab x_1)), x x_1 x_2 • Lw (BA g x_1 x_2) = ?m.130 -/ rfl)
  --> w1 : Lw w = ∑ x_1 ∈ range 17, ∑ x_2 ∈ range (nA g (ab x_1)), x x_1 x_2 • Lw (BA g x_1 x_2)
  have w2 : HH g w = _ := (congrArg (HH g) hw).trans (by simp only [map_sum,map_smul]; /-> ⊢ ∑ x_1 ∈ range 17, ∑ x_2 ∈ range (nA g (ab x_1)), x x_1 x_2 • (HH g) (BA g x_1 x_2) = ?m.147 -/ rfl)
  --> w2 : (HH g) w = ∑ x_1 ∈ range 17, ∑ x_2 ∈ range (nA g (ab x_1)), x x_1 x_2 • (HH g) (BA g x_1 x_2)
  have s := stage1 F hg (u-Lw w) (h.sub (LS.is w).s)
  --> s : dEta * (ip (u - Lw w)) (u - Lw w) ≤ qf (dKin g) (VP g) ↑(u - Lw w) + ∑ m ∈ range 17, ∑ a ∈ range (nF g (ab m)), La g (ab m) a * (ip (Lw (BA g m a))) (u - Lw w) ^ 2
  have q := qf_sub (dKin g) (VP g) (VP_pb g) u h w
  --> q : qf (dKin g) (VP g) ↑u = qf (dKin g) (VP g) ↑(u - Lw w) + 2 * (ip ((Hh (dKin g) (VP g) ⋯) w)) u - (ip ((Hh (dKin g) (VP g) ⋯) w)) (Lw w)
  have am := ip_am (G-HH g w) (u-Lw w) F.ring0.2.1
  --> am : 2 * (ip (G - (HH g) w)) (u - Lw w) ≤ (ip (G - (HH g) w)) (G - (HH g) w) / dEta + dEta * (ip (u - Lw w)) (u - Lw w)
  suffices e : ∑ m ∈ range 17, QF (nF g (ab m)) (l m) (Tm g (ab m)) = ip (HH g w) (Lw w)-1/dEta*ip (HH g w) (HH g w)+(2/dEta*ip G (HH g w)+2*ip G (u-Lw w)-1/dEta*ip G G-∑ m ∈ range 17, ∑ a ∈ range (nF g (ab m)), La g (ab m) a*ip (Lw (BA g m a)) (u-Lw w)^2) by
    --> e : ∑ m ∈ range 17, QF (nF g (ab m)) (l m) (Tm g (ab m)) = (ip ((HH g) w)) (Lw w) - 1 / dEta * (ip ((HH g) w)) ((HH g) w) + (2 / dEta * (ip G) ((HH g) w) + 2 * (ip G) (u - Lw w) - 1 / dEta * (ip G) G - ∑ m ∈ range 17, ∑ a ∈ range (nF g (ab m)), La g (ab m) a * (ip (Lw (BA g m a))) (u - Lw w) ^ 2)
    rw [e,q,← HH]; ipx at am s ⊢; rw [ip_c (HH g w) G] at am; linear_combination am+s
  have E (m) (hm : m ∈ range 17) (a) (ha : a ∈ range (nF g (ab m))) : ip (Lw (BA g m a)) (u-Lw w) = mv (nF g (ab m)) (Em g (ab m)) (l m) a := by
    trans l m a-mv (nA g (ab m)) (Sa g (ab m)) (x m) a
    --> ⊢ (ip (Lw (BA g m a))) (u - Lw w) = l m a - mv (nA g (ab m)) (Sa g (ab m)) (x m) a
    · rw [w1]; ipx; rw [sum_eq_single_of_mem m hm fun k _ e => by simp [ipS,e.symm]]; /-> ⊢ (ip (Lw (BA g m a))) u - ∑ x_1 ∈ range (nA g (ab m)), x m x_1 * (ip (Lw (BA g m a))) (Lw (BA g m x_1)) = … -/ simp [ipS,mv,l,mul_comm]
    --> ⊢ l m a - mv (nA g (ab m)) (Sa g (ab m)) (x m) a = mv (nF g (ab m)) (Em g (ab m)) (l m) a
    · rw [← mv_mv]; /-> ⊢ l m a - mv (nF g (ab m)) (fun a j => ∑ b ∈ range (nA g (ab m)), Sa g (ab m) a b * dW g (ab m) b j) (l m) a = … -/ simp only [mv,Em_eq,Emf,Nat.cast_ite,Nat.cast_one,Nat.cast_zero,sub_mul,sum_sub_distrib,ite_mul,one_mul,zero_mul,sum_ite_eq,ha,if_true]
  generalize u-Lw w = v at E
  --> v : ↥DS
  --> E : ∀ m ∈ range 17, ∀ a ∈ range (nF g (ab m)), (ip (Lw (BA g m a))) v = mv (nF g (ab m)) (Em g (ab m)) (l m) a
  --> ⊢ … = … + (2 / dEta * (ip G) ((HH g) w) + 2 * (ip G) v - 1 / dEta * (ip G) G - ∑ m ∈ range 17, ∑ a ∈ range (nF g (ab m)), La g (ab m) a * (ip (Lw (BA g m a))) v ^ 2)
  rw [hG,w1,w2,bil_mv _ _ _ _ _ _ (ipH g),bil_mv _ _ _ _ _ _ (ipH2 g),bil_mv _ _ _ _ _ _ (ipS g),bil_mv _ _ _ _ _ _ fun m l a b => (HH_c g _ _).trans (ipH g m l a b)]
  ipx; simp only [mul_sum,← sum_add_distrib,← sum_sub_distrib]
  refine sum_congr rfl fun m hm => ?_
  --> m : ℕ;  hm : m ∈ range 17
  --> ⊢ … = ∑ x_1 ∈ range (nA g (ab m)), (x m x_1 * mv (nA g (ab m)) (Ha g (ab m)) (x m) x_1 - 1 / dEta * (x m x_1 * mv (nA g (ab m)) (H2 g (ab m)) (x m) x_1)) + ∑ x_1 ∈ range (nF g (ab m)), (2 / dEta * (y m x_1 * mv (nA g (ab m)) (Ha g (ab m)) (x m) x_1) + 2 * (y m x_1 * (ip (Lw (BA g m x_1))) v) - 1 / dEta * (y m x_1 * mv (nF g (ab m)) (Sa g (ab m)) (y m) x_1) - La g (ab m) x_1 * (ip (Lw (BA g m x_1))) v ^ 2)
  rw [show Tm g (ab m) = Tmf g (ab m) by ext; apply Tm_eq]; unfold Tmf
  --> ⊢ (QF (nF g (ab m)) (l m) fun i j => ∑ a ∈ range (nA g (ab m)), dW g (ab m) a i * AW g (ab m) a j + ∑ a ∈ range (nF g (ab m)), (dG g (ab m) a i * Bm g (ab m) a j - La g (ab m) a * (Em g (ab m) a i * Em g (ab m) a j))) = …
  rw [QF_add,QF_sum,QF_sum]; congr 1 <;> refine sum_congr rfl fun a ha => ?_
  --> a : ℕ;  ha : a ∈ range (nA g (ab m))
  --> ⊢ (QF (nF g (ab m)) (l m) fun i j => dW g (ab m) a i * AW g (ab m) a j) = x m a * mv (nA g (ab m)) (Ha g (ab m)) (x m) a - 1 / dEta * (x m a * mv (nA g (ab m)) (H2 g (ab m)) (x m) a)
  · rw [QF_r1,show AW g (ab m) = AWf g (ab m) by ext; apply AW_eq]; unfold AWf; rw [mv_mv]
    --> ⊢ mv (nF g (ab m)) (dW g (ab m)) (l m) a * mv (nA g (ab m)) (A1 g (ab m)) (mv (nF g (ab m)) (dW g (ab m)) (l m)) a = …
    change x m a*mv _ _ (x m) a = _
    --> ⊢ x m a * mv (nA g (ab m)) (A1 g (ab m)) (x m) a = …
    simp only [mv,mul_sum,← sum_sub_distrib]; sc b
    --> b : ℕ;  x✝ : b ∈ range (nA g (ab m))
    --> ⊢ x m a * (A1 g (ab m) a b * x m b) = x m a * (Ha g (ab m) a b * x m b) - 1 / dEta * (x m a * (H2 g (ab m) a b * x m b))
    have : H2 g (ab m) b a = H2 g (ab m) a b := by simpa [ipH2] using ip_c (HH g (BA g m b)) (HH g (BA g m a))
    simp only [A1,Ht_eq,Htf,this]; /-> ⊢ x m a * ((Ha g (ab m) a b - (if a < b then if b < a then 0 else H2 g (ab m) a b else if a < b then 0 else H2 g (ab m) a b) / dEta) * x m b) = … -/ split_ifs <;> first | omega | ring
  --> a : ℕ;  ha : a ∈ range (nF g (ab m))
  --> ⊢ (QF (nF g (ab m)) (l m) fun i j => dG g (ab m) a i * Bm g (ab m) a j - …) = 2 / dEta * (y m a * mv (nA g (ab m)) (Ha g (ab m)) (x m) a) + 2 * (y m a * (ip (Lw (BA g m a))) v) - 1 / dEta * (y m a * mv (nF g (ab m)) (Sa g (ab m)) (y m) a) - La g (ab m) a * (ip (Lw (BA g m a))) v ^ 2
  · rw [QF_sub,QF_cm,QF_r1,QF_r1,E m hm a ha]
    --> ⊢ mv (nF g (ab m)) (dG g (ab m)) (l m) a * mv (nF g (ab m)) (Bm g (ab m)) (l m) a - La g (ab m) a * (mv (nF g (ab m)) (Em g (ab m)) (l m) a * mv (nF g (ab m)) (Em g (ab m)) (l m) a) = … + 2 * (y m a * mv (nF g (ab m)) (Em g (ab m)) (l m) a) - … - La g (ab m) a * mv (nF g (ab m)) (Em g (ab m)) (l m) a ^ 2
    have : mv (nF g (ab m)) (Bm g (ab m)) (l m) a = 2/dEta*mv (nA g (ab m)) (Ha g (ab m)) (x m) a+2*mv (nF g (ab m)) (Em g (ab m)) (l m) a-1/dEta*mv (nF g (ab m)) (Sa g (ab m)) (y m) a := by
      simp only [x,y,← mv_mv]; /-> ⊢ … = 2 / dEta * mv (nF g (ab m)) (fun a j => ∑ b ∈ range (nA g (ab m)), Ha g (ab m) a b * dW g (ab m) b j) (l m) a + … - 1 / dEta * mv (nF g (ab m)) (fun a j => ∑ b ∈ range (nF g (ab m)), Sa g (ab m) a b * dG g (ab m) b j) (l m) a -/ simp only [mv,Bm_eq,Bmf,add_mul,sub_mul,sum_add_distrib,sum_sub_distrib,mul_assoc,← mul_sum]
    rw [this]; simp only [y]; ring
end
noncomputable section
open MeasureTheory Finset Real Numerics
open scoped ComplexConjugate Nat
lemma Rt_nn (c i) : 0 ≤ Rt c i := abs_nonneg _
def RP (c : ℕ) (x : Space) := ∑ i ∈ range (nR c), dRc c i*ga (Rt c i) 0 x
@[fun_prop] lemma RP_pb (c) : Pb (fun x => RP c x) := .sum' fun u => (Pb.const _).mul (ga_pb (Rt_nn c u) _)
lemma et_eq (c i A C D) {p q : ℝ} (hp : 0 < p) (hq : 0 < q) (d) : et c i A C D q (p*q) (p+q) (-(p*q)*d) = dRc c i*e2 A C D p q (Rt c i) d := by
  have ht := Rt_nn c i
  --> ht : 0 ≤ Rt c i
  have e1 (v u : ℝ) (h : 0 < u) : (if A = D then v else if D < A then v*u^(A-D) else v/u^(D-A)) = v*(u^A/u^D) := by
    split_ifs with a b
    --> a : A = D  ⊢ v = v * (u ^ A / u ^ D)
    · rw [a]; /-> ⊢ v = v * (u ^ D / u ^ D) -/ field_simp
    --> a : ¬A = D;  b : D < A  ⊢ v * u ^ (A - D) = v * (u ^ A / u ^ D)
    · rw [pow_sub₀ _ h.ne' b.le]; /-> ⊢ v * (u ^ A * (u ^ D)⁻¹) = v * (u ^ A / u ^ D) -/ ring
    --> a : ¬A = D;  b : ¬D < A  ⊢ v / u ^ (D - A) = v * (u ^ A / u ^ D)
    · rw [pow_sub₀ _ h.ne' (by omega)]; /-> ⊢ v / (u ^ D * (u ^ A)⁻¹) = v * (u ^ A / u ^ D) -/ field_simp
  have e3 (w : ℝ) : (if C = 0 then wc c i A 0 D 0*w^A else ∑ k ∈ range (C+1), wc c i A C D k*w^(A+(C-k))) = ∑ k ∈ range (C+1), wc c i A C D k*w^(A+(C-k)) := by split_ifs with h <;> simp [*]
  simp only [et,e3]; rw [e1 _ _ (by positivity),e2,mul_sum,mul_sum,sum_mul]; sc k
  --> k : ℕ;  x✝ : k ∈ range (C + 1)  ⊢ (long)
  unfold wc; generalize Rt c i = t at *
  --> t : ℝ;  ht : 0 ≤ t  ⊢ (long)
  by_cases l : D < k
  --> l : D < k  ⊢ (long)
  · simp [Nat.choose_eq_zero_of_lt l]
  --> l : ¬D < k  ⊢ (long)
  obtain ⟨D,rfl⟩ := Nat.exists_eq_add_of_le (not_lt.1 l)
  --> e1 : ∀ (v u : ℝ), 0 < u → (if A = k + D then v else if k + D < A then v * u ^ (A - (k + D)) else v / u ^ (k + D - A)) = v * (u ^ A / u ^ (k + D))
  --> e3 : ∀ (w : ℝ), (if C = 0 then wc c i A 0 (k + D) 0 * w ^ A else ∑ k_1 ∈ range (C + 1), wc c i A C (k + D) k_1 * w ^ (A + (C - k_1))) = ∑ k_1 ∈ range (C + 1), wc c i A C (k + D) k_1 * w ^ (A + (C - k_1))
  --> l : ¬k + D < k  ⊢ (long)
  have hu : 0 < q+t := by positivity
  have hv : 0 < p+q*t/(q+t) := by positivity
  rw [ov,ek,show -(p*(q*t/(q+t))/(p+q*t/(q+t)))*d = -(p*q)*d*t*(1/(p*q+t*(p+q))) by field_simp; /-> ⊢ -(t * d * (p * q + t * (p + q))) = -(t * (p * (q + t) + q * t) * d) -/ ring]
  generalize exp _ = e
  --> e : ℝ  ⊢ (long)
  rw [show p*q+t*(p+q) = (q+t)*(p+q*t/(q+t)) by field_simp; /-> ⊢ p * q + t * (p + q) = p * (q + t) + q * t -/ ring]
  generalize p+q*t/(q+t) = v at *; generalize q+t = u at *
  --> v : ℝ;  hv : 0 < v;  u : ℝ;  hu : 0 < u
  --> ⊢ 1 / (u * v) * √(1 / (u * v)) * e * (dRc c i * π ^ 3 * ↑(C.choose k) * ↑((k + D).choose k) * ↑k ! * t ^ (C - k + (k + D - k)) * ↑(A + (C - k))! * (1 / (u * v)) ^ (A + (C - k))) * (u ^ A / u ^ (k + D)) = dRc c i * (nu u * (↑(C.choose k) * ↑((k + D).choose k) * ↑k !) / u ^ k * (t / u) ^ (C - k + (k + D - k)) * (↑(A + (C - k))! * (nu v * e / v ^ (A + (C - k)))))
  rw [show π^3 = π^2*√π^2 by rw [sq_sqrt pi_pos.le]; /-> ⊢ π ^ 3 = π ^ 2 * π -/ ring]
  --> ⊢ 1 / (u * v) * √(1 / (u * v)) * e * (dRc c i * (π ^ 2 * √π ^ 2) * ↑(C.choose k) * ↑((k + D).choose k) * ↑k ! * t ^ (C - k + (k + D - k)) * ↑(A + (C - k))! * (1 / (u * v)) ^ (A + (C - k))) * (u ^ A / u ^ (k + D)) = …
  simp only [nu,sqrt_div pi_pos.le,sqrt_div zero_le_one,sqrt_one,sqrt_mul hu.le,Nat.add_sub_cancel_left,div_pow,mul_pow,pow_add,one_pow]
  --> ⊢ 1 / (u * v) * (1 / (√u * √v)) * e * (… * (t ^ (C - k) * t ^ D) * ↑(A + (C - k))! * (1 / (u ^ A * v ^ A) * (1 / (u ^ (C - k) * v ^ (C - k))))) * (u ^ A / (u ^ k * u ^ D)) = dRc c i * (π / u * (√π / √u) * … / u ^ k * (t ^ (C - k) / u ^ (C - k) * (t ^ D / u ^ D)) * (↑(A + (C - k))! * (π / v * (√π / √v) * e / (v ^ A * v ^ (C - k)))))
  field_simp
def KK (c A B C D : ℕ) (f g h k : DS) := Kk (RP c) (fun x => mo A B x*(f.1 x*g.1 x:ℝ)) (fun x => mo C D x*(h.1 x*k.1 x:ℝ))
lemma K_a (c A B C D f g h k) : KK c A B C D f g h k = KK c A B C D g f h k := by simp only [KK,mul_comm (f.1 _)]
lemma K_b (c A B C D f g h k) : KK c A B C D f g h k = KK c A B C D f g k h := by simp only [KK,mul_comm (h.1 _)]
lemma Kk_sw (c f g) : Kk (RP c) f g = Kk (RP c) g f := by
  refine (integral_prod_swap _).symm.trans (icg (α := Space × Space) fun p => ?_)
  --> p : Space × Space
  --> ⊢ ↑(RP c (p.swap.1 - p.swap.2)) * (f p.swap.1 * g p.swap.2) = ↑(RP c (p.1 - p.2)) * (g p.1 * f p.2)
  simp only [Prod.fst_swap,Prod.snd_swap,RP,ga,sub_zero,norm_sub_rev p.2,mul_comm (f _)]
lemma K_s (c A B C D f g h k) : KK c A B C D f g h k = KK c C D A B h k f g := Kk_sw ..
lemma K_c (c A B C D f g h k) : conj (KK c A B C D f g h k) = KK c B A D C f g h k := by
  simp only [KK,Kk,← integral_conj,map_mul,Complex.conj_ofReal,mo_cj]
lemma den_dc (A B) (f g : DS) : Dc fun x => mo A B x*(f.1 x*g.1 x:ℝ) := (Dc.mul g.2 (Dc.pb f.2)).ofR.mul (mo_pb A B)
def rd (g l a : ℕ) : DS := ⟨_,ga_dc (Ae_p g l a) (ax (dAz g l a))⟩
def ro (g l i : ℕ) : DS := ∑ a ∈ range (nP g l), Co g l a i•rd g l a
lemma K_1 (c A B C D g l i f h k) : KK c A B C D (ro g l i) f h k = ∑ a ∈ range (nP g l), Co g l a i*KK c A B C D (rd g l a) f h k := by
  simp only [KK,Kk,← integral_const_mul]
  --> ⊢ ∫ (p : Space × Space), ↑(RP c (p.1 - p.2)) * (mo A B p.1 * ↑(↑(ro g l i) p.1 * ↑f p.1) * (mo C D p.2 * ↑(↑h p.2 * ↑k p.2))) = ∑ a ∈ range (nP g l), ∫ (a_1 : Space × Space), ↑(Co g l a i) * (↑(RP c (a_1.1 - a_1.2)) * (mo A B a_1.1 * ↑(↑(rd g l a) a_1.1 * ↑f a_1.1) * (mo C D a_1.2 * ↑(↑h a_1.2 * ↑k a_1.2))))
  rw [← isum fun a => (Kk_dc (RP_pb c) (den_dc A B _ _) (den_dc C D _ _)).mul (.const _)]
  --> ⊢ … = ∫ (x : Space × Space), ∑ i_1 ∈ range (nP g l), ↑(Co g l i_1 i) * (↑(RP c (x.1 - x.2)) * (mo A B x.1 * ↑(↑(rd g l i_1) x.1 * ↑f x.1) * (mo C D x.2 * ↑(↑h x.2 * ↑k x.2))))
  refine icg fun x => ?_; simp [ro,sum_mul,mul_sum]; sc a; /-> x : Space × Space;  a : ℕ;  x✝ : a ∈ range (nP g l)  ⊢ ↑(RP c (x.1 - x.2)) * (mo A B x.1 * (↑(Co g l a i) * ↑(↑(rd g l a) x.1) * ↑(↑f x.1)) * (mo C D x.2 * (↑(↑h x.2) * ↑(↑k x.2)))) = ↑(Co g l a i) * (↑(RP c (x.1 - x.2)) * (mo A B x.1 * (↑(↑(rd g l a) x.1) * ↑(↑f x.1)) * (mo C D x.2 * (↑(↑h x.2) * ↑(↑k x.2))))) -/ ring
lemma K_2 (c A B C D g l i f h k) : KK c A B C D f (ro g l i) h k = ∑ a ∈ range (nP g l), Co g l a i*KK c A B C D f (rd g l a) h k := by simp only [K_a _ _ _ _ _ f,K_1]
lemma K_3 (c A B C D g l i f h k) : KK c A B C D f h (ro g l i) k = ∑ a ∈ range (nP g l), Co g l a i*KK c A B C D f h (rd g l a) k := by simp only [K_s _ _ _ _ _ f,K_1]
lemma K_4 (c A B C D g l i f h k) : KK c A B C D f h k (ro g l i) = ∑ a ∈ range (nP g l), Co g l a i*KK c A B C D f h k (rd g l a) := by simp only [K_s _ _ _ _ _ f,K_2]
lemma K_p (z A B C D g k l m n a b c d) : KK z A B C D (rd g k a) (rd g l b) (rd g m c) (rd g n d) = ((Pk g k l a b*Pk g m n c d*∑ i ∈ range (nR z), dRc z i*(if A+C = B+D then e2 A C D (Ae g k a+Ae g l b) (Ae g m c+Ae g n d) (Rt z i) ((Pc g k l a b-Pc g m n c d)^2) else 0):ℝ):ℂ) := by
  have p := add_pos (Ae_p g k a) (Ae_p g l b); have q := add_pos (Ae_p g m c) (Ae_p g n d)
  --> p : 0 < Ae g k a + Ae g l b;  q : 0 < Ae g m c + Ae g n d
  simp only [Complex.ofReal_mul,Complex.ofReal_sum,← Kk_ga _ _ _ _ p q (Rt_nn _ _),mul_sum,Kk,← integral_const_mul]
  --> ⊢ … = ∑ x ∈ range (nR z), ∫ (a_1 : Space × Space), ↑(Pk g k l a b) * ↑(Pk g m n c d) * (↑(dRc z x) * (↑(ga (Rt z x) 0 (a_1.1 - a_1.2)) * (mo A B a_1.1 * ↑(ga (Ae g k a + Ae g l b) (ax (Pc g k l a b)) a_1.1) * (mo C D a_1.2 * ↑(ga (Ae g m c + Ae g n d) (ax (Pc g m n c d)) a_1.2)))))
  rw [← isum fun i => ((Kk_dc (ga_pb (Rt_nn z i) 0) ((ga_dc p _).ofR.mul (mo_pb A B)) ((ga_dc q _).ofR.mul (mo_pb C D))).mul (.const _)).mul (.const _)]
  --> ⊢ … = ∫ (x : Space × Space), ∑ i ∈ range (nR z), ↑(Pk g k l a b) * ↑(Pk g m n c d) * (↑(dRc z i) * (↑(ga (Rt z i) 0 (x.1 - x.2)) * (mo A B x.1 * ↑(ga (Ae g k a + Ae g l b) (ax (Pc g k l a b)) x.1) * (mo C D x.2 * ↑(ga (Ae g m c + Ae g n d) (ax (Pc g m n c d)) x.2)))))
  refine icg fun x => ?_
  --> x : Space × Space
  --> ⊢ ↑(RP z (x.1 - x.2)) * ((fun x => mo A B x * ↑(↑(rd g k a) x * ↑(rd g l b) x)) x.1 * (fun x => mo C D x * ↑(↑(rd g m c) x * ↑(rd g n d) x)) x.2) = …
  simp only [rd,ga_ax p.ne',ga_ax q.ne',RP,Complex.ofReal_sum,sum_mul,Pk_eq,Pc_eq,Pkf,Pcf,show zEk = ek from rfl,show zCc = cc from rfl]; sc i; push_cast; /-> i : ℕ;  x✝ : i ∈ range (nR z)  ⊢ (long) -/ ring
def JJ (g M k l m n : ℕ) (a b c d : DS) := (KK (g/6) (M+(k+l-M)/2) ((k+l-M)/2) ((m+n-M)/2) (M+(m+n-M)/2) a b c d).re
lemma J_a (g M k l m n a b c d) : JJ g M k l m n a b c d = JJ g M l k m n b a c d := by rw [JJ,JJ,K_a,add_comm k]
lemma J_b (g M k l m n a b c d) : JJ g M k l m n a b c d = JJ g M k l n m a b d c := by rw [JJ,JJ,K_b,add_comm m]
lemma J_s (g M k l m n a b c d) : JJ g M k l m n a b c d = JJ g M m n k l c d a b := by rw [JJ,JJ,K_s,← K_c,Complex.conj_re]
lemma Ep_eq (g M k l m n a b c d) : Ep g M k l m n a b c d = JJ g M k l m n (rd g k a) (rd g l b) (rd g m c) (rd g n d) := by
  rw [JJ,K_p,Complex.ofReal_re]; simp only [Ep]; congr 1; sc i
  --> i : ℕ;  x✝ : i ∈ range (nR (g / 6))  ⊢ (long)
  rw [if_pos (by omega),et_eq _ _ _ _ _ (add_pos (Ae_p ..) (Ae_p ..)) (add_pos (Ae_p ..) (Ae_p ..))]
macro "canon" : tactic => `(tactic| first | omega | rfl | exact J_a .. | exact J_b .. | exact J_s .. | exact (J_a ..).trans (J_b ..) | exact (J_s ..).trans (J_a ..) | exact (J_s ..).trans (J_b ..) | exact (J_s ..).trans ((J_a ..).trans (J_b ..)))
lemma Xs_eq (g M k l m n a b c d) : Xs g M k l m n a b c d = JJ g M k l m n (rd g k a) (rd g l b) (rd g m c) (rd g n d) := by
  unfold Xs Xs2 Xs1; split_ifs <;> rw [X0_eq,X0f,if_neg (by omega),Ep_eq] <;> with_reducible canon
lemma X2_v (g M k l m n a b c d) (h : ¬k*99+a < l*99+b) (e : ¬m*99+c < n*99+d) : X2 g M k l m n c d a b = JJ g M k l m n (rd g k a) (rd g l b) (ro g m c) (ro g n d) := by
  rw [JJ,K_3]; /-> ⊢ X2 g M k l m n c d a b = (∑ a_1 ∈ range (nP g m), ↑(Co g m a_1 c) * KK (g / 6) (M + (k + l - M) / 2) ((k + l - M) / 2) ((m + n - M) / 2) (M + (m + n - M) / 2) (rd g k a) (rd g l b) (rd g m a_1) (ro g n d)).re -/ simp only [X2_eq,X2f,X1_eq,X1f,h,e,or_self,if_false,Xs_eq,JJ,K_4,Complex.re_sum,Complex.re_ofReal_mul]
lemma X4_v (g M k l m n a b c d) (h : ¬k*99+a < l*99+b) (e : ¬m*99+c < n*99+d) (f : ¬((k*9+l)*99+a)*99+b < ((m*9+n)*99+c)*99+d) : X4 g M k l m n a b c d = JJ g M k l m n (ro g k a) (ro g l b) (ro g m c) (ro g n d) := by
  rw [JJ,K_1]; simp only [X4_eq,X4f,X3_eq,X3f,h,e,f,or_self,if_false,K_2,Complex.re_sum,Complex.re_ofReal_mul]
  --> ⊢ (∑ x ∈ range (nP g k), Co g k x a * ∑ e ∈ range (nP g l), Co g l e b * if k * 99 + x < l * 99 + e then X2 g M l k m n c d e x else X2 g M k l m n c d x e) = ∑ x ∈ range (nP g k), Co g k x a * ∑ x_1 ∈ range (nP g l), Co g l x_1 b * (KK (g / 6) (M + (k + l - M) / 2) ((k + l - M) / 2) ((m + n - M) / 2) (M + (m + n - M) / 2) (rd g k x) (rd g l x_1) (ro g m c) (ro g n d)).re
  sc x; congr 1; sc y; congr 1; split_ifs <;> rw [X2_v _ _ _ _ _ _ _ _ _ _ (by omega) e]
  --> x : ℕ;  x✝¹ : x ∈ range (nP g k);  y : ℕ;  x✝ : y ∈ range (nP g l);  h✝ : k * 99 + x < l * 99 + y
  --> ⊢ JJ g M l k m n (rd g l y) (rd g k x) (ro g m c) (ro g n d) = (KK (g / 6) (M + (k + l - M) / 2) ((k + l - M) / 2) ((m + n - M) / 2) (M + (m + n - M) / 2) (rd g k x) (rd g l y) (ro g m c) (ro g n d)).re
  exacts [J_a ..,rfl]
lemma Xt_eq (g M k l m n a b c d) : Xt g M k l m n a b c d = JJ g M k l m n (ro g k a) (ro g l b) (ro g m c) (ro g n d) := by
  unfold Xt Xt2 Xt1; split_ifs <;> rw [X4_v _ _ _ _ _ _ _ _ _ _ (by omega) (by omega) (by omega)] <;> with_reducible canon
def orb (g p : ℕ) : Ob := ⟨fun x => Wm (mz (om g p)) x*(ro g (ol g p) (oi g p)).1 x,(Dc.ofR (ro _ _ _).2).mul (Wm_pb _)⟩
lemma orb_den (g p r x) : conj ((orb g p).f x)*(orb g r).f x = mo ((8-om g p)+(om g r-8)) ((om g p-8)+(8-om g r)) x*((ro g (ol g p) (oi g p)).1 x*(ro g (ol g r) (oi g r)).1 x:ℝ) := by
  simp only [orb,Wm,map_mul,mo_cj,Complex.conj_ofReal,← mo_mul,show ∀ m, (mz m).toNat = m-8 by unfold mz; omega,show ∀ m, (-mz m).toNat = 8-m by unfold mz; omega]; push_cast; /-> ⊢ mo (8 - om g p) (om g p - 8) x * ↑(↑(ro g (ol g p) (oi g p)) x) * (mo (om g r - 8) (8 - om g r) x * ↑(↑(ro g (ol g r) (oi g r)) x)) = mo (8 - om g p) (om g p - 8) x * mo (om g r - 8) (8 - om g r) x * (↑(↑(ro g (ol g p) (oi g p)) x) * ↑(↑(ro g (ol g r) (oi g r)) x)) -/ ring
lemma Ri_eq (g p q r s) : Kk (RP (g/6)) (fun x => conj ((orb g p).f x)*(orb g r).f x) (fun x => conj ((orb g q).f x)*(orb g s).f x) = Ri g p q r s := by
  simp only [orb_den]; rw [← KK,Ri]; split_ifs with h
  --> h : om g p + om g q = om g r + om g s
  --> ⊢ KK (g / 6) (8 - om g p + (om g r - 8)) (om g p - 8 + (8 - om g r)) (8 - om g q + (om g s - 8)) (om g q - 8 + (8 - om g s)) (ro g (ol g p) (oi g p)) (ro g (ol g r) (oi g r)) (ro g (ol g q) (oi g q)) (ro g (ol g s) (oi g s)) = ↑(Xt g (om g p - om g r + (om g r - om g p)) (ol g p) (ol g r) (ol g q) (ol g s) (oi g p) (oi g r) (oi g q) (oi g s))
  · apply Complex.ext; swap
    --> ⊢ (KK (g / 6) (8 - om g p + (om g r - 8)) (om g p - 8 + (8 - om g r)) (8 - om g q + (om g s - 8)) (om g q - 8 + (8 - om g s)) (ro g (ol g p) (oi g p)) (ro g (ol g r) (oi g r)) (ro g (ol g q) (oi g q)) (ro g (ol g s) (oi g s))).im = (↑…).im
    · simp only [K_1,K_2,K_3,K_4,K_p,← Complex.ofReal_mul,← Complex.ofReal_sum,Complex.ofReal_im]
    --> ⊢ (KK (g / 6) (8 - om g p + (om g r - 8)) (om g p - 8 + (8 - om g r)) (8 - om g q + (om g s - 8)) (om g q - 8 + (8 - om g s)) (ro g (ol g p) (oi g p)) (ro g (ol g r) (oi g r)) (ro g (ol g q) (oi g q)) (ro g (ol g s) (oi g s))).re = (↑…).re
    rw [Complex.ofReal_re,Xt_eq,JJ]
    --> ⊢ … = (KK (g / 6) (om g p - om g r + (om g r - om g p) + (ol g p + ol g r - …) / 2) ((ol g p + ol g r - (om g p - om g r + (om g r - om g p))) / 2) ((ol g q + ol g s - (om g p - om g r + (om g r - om g p))) / 2) (om g p - om g r + (om g r - om g p) + (ol g q + ol g s - (om g p - om g r + (om g r - om g p))) / 2) (ro g (ol g p) (oi g p)) (ro g (ol g r) (oi g r)) (ro g (ol g q) (oi g q)) (ro g (ol g s) (oi g s))).re
    by_cases l : om g p ≤ om g r
    --> l : om g p ≤ om g r
    · congr 2 <;> unfold ol ab <;> omega
    --> l : ¬om g p ≤ om g r
    · rw [← K_c,Complex.conj_re]; /-> ⊢ (KK (g / 6) (om g p - 8 + (8 - om g r)) (8 - om g p + (om g r - 8)) (om g q - 8 + (8 - om g s)) (8 - om g q + (om g s - 8)) (ro g (ol g p) (oi g p)) (ro g (ol g r) (oi g r)) (ro g (ol g q) (oi g q)) (ro g (ol g s) (oi g s))).re = … -/ congr 2 <;> unfold ol ab <;> omega
  --> h : ¬om g p + om g q = om g r + om g s
  --> ⊢ KK (g / 6) (8 - om g p + (om g r - 8)) (om g p - 8 + (8 - om g r)) (8 - om g q + (om g s - 8)) (om g q - 8 + (8 - om g s)) (ro g (ol g p) (oi g p)) (ro g (ol g r) (oi g r)) (ro g (ol g q) (oi g q)) (ro g (ol g s) (oi g s)) = ↑0
  · simp only [K_1,K_2,K_3,K_4,K_p]; simp (disch := omega) only [if_neg]; /-> ⊢ ∑ x ∈ range (nP g (ol g s)), ↑(Co g (ol g s) x (oi g s)) * ∑ x_1 ∈ range (nP g (ol g q)), ↑(Co g (ol g q) x_1 (oi g q)) * ∑ x_2 ∈ range (nP g (ol g r)), ↑(Co g (ol g r) x_2 (oi g r)) * ∑ x_3 ∈ range (nP g (ol g p)), ↑(Co g (ol g p) x_3 (oi g p)) * ↑(Pk g (ol g p) (ol g r) x_3 x_2 * Pk g (ol g q) (ol g s) x_1 x * ∑ x ∈ range (nR (g / 6)), dRc (g / 6) x * 0) = ↑0 -/ simp
lemma Ri_sw (g p q r s) : Ri g p q r s = Ri g q p s r := Complex.ofReal_injective (by rw [← Ri_eq,← Ri_eq,Kk_sw])
lemma Ri_tr (g p q r s) : Ri g p q r s = Ri g r s p q := by
  simp only [Ri,Xt_eq]; rw [J_a,J_b,add_comm (om g p-_)]; simp only [eq_comm (a := om g p+_)]
lemma bar_o (F : Facts) {g p} (hg : g < 7) (h : p < nB g) : ol g (bar g p) = ol g p ∧ oi g (bar g p) = oi g p ∧ om g (bar g p)+om g p = 16 := by
  obtain ⟨-,-,-,-,-,a,b,-⟩ := F.orb g hg p h; unfold ol ab; /-> a : om g (bar g p) + om g p = 16;  b : oi g (bar g p) = oi g p  ⊢ om g (bar g p) - 8 + (8 - om g (bar g p)) = om g p - 8 + (8 - om g p) ∧ … -/ omega
lemma orb_bar (F : Facts) {g p} (hg : g < 7) (h : p < nB g) (x) : (orb g (bar g p)).f x = conj ((orb g p).f x) := by
  obtain ⟨a,b,c⟩ := bar_o F hg h
  --> a : ol g (bar g p) = ol g p;  b : oi g (bar g p) = oi g p;  c : om g (bar g p) + om g p = 16
  simp only [orb,a,b,map_mul,Complex.conj_ofReal,Wm_cj]; congr 2; unfold mz; /-> ⊢ ↑(om g (bar g p)) - 8 = -(↑(om g p) - 8) -/ omega
lemma Ri_bar (F : Facts) {g p q r s} (hg : g < 7) (a : p < nB g) (b : q < nB g) (c : r < nB g) (d : s < nB g) : Ri g (bar g p) (bar g q) (bar g r) (bar g s) = Ri g p q r s := by
  rw [Ri_tr]; apply Complex.ofReal_injective; /-> ⊢ ↑(Ri g (bar g r) (bar g s) (bar g p) (bar g q)) = ↑(Ri g p q r s) -/ simp only [← Ri_eq,orb_bar F hg,a,b,c,d,Complex.conj_conj,mul_comm]
lemma sum_bar (F : Facts) {g} (hg : g < 7) (f : ℕ → ℝ) : ∑ p ∈ range (nB g), f (bar g p) = ∑ p ∈ range (nB g), f p := by
  have h := fun p h => (F.orb g hg p (mem_range.1 h)).2.2.2
  --> h : ∀ p ∈ range (nB g), bar g p < nB g ∧ bar g (bar g p) = p ∧ om g (bar g p) + om g p = 16 ∧ oi g (bar g p) = oi g p ∧ ∀ q < nB g, om g p ≠ om g q ∨ oi g p ≠ oi g q ∨ p = q
  exact sum_nbij' (bar g) (bar g) (fun p k => mem_range.2 (h p k).1) (fun p k => mem_range.2 (h p k).1) (fun p k => (h p k).2.1) (fun p k => (h p k).2.1) fun _ _ => rfl
lemma So_eq' (g p q) : ∫ x, conj ((orb g p).f x)*(orb g q).f x = So g p q := by
  rw [icg (g := fun x => ∑ a ∈ range (nP g (ol g p)), ∑ b ∈ range (nP g (ol g q)), (Co g (ol g p) a (oi g p)*Co g (ol g q) b (oi g q):ℂ)*(conj (Wm (mz (om g p)) x)*Wm (mz (om g q)) x*((rd g (ol g p) a).1 x*(rd g (ol g q) b).1 x:ℝ)))]
  --> ⊢ ∫ (x : Space), ∑ a ∈ range (nP g (ol g p)), ∑ b ∈ range (nP g (ol g q)), ↑(Co g (ol g p) a (oi g p)) * ↑(Co g (ol g q) b (oi g q)) * ((starRingEnd ℂ) (Wm (mz (om g p)) x) * Wm (mz (om g q)) x * ↑(↑(rd g (ol g p) a) x * ↑(rd g (ol g q) b) x)) = ↑(So g p q)
  · have d (l a l' b) : Dc fun x => conj (Wm (mz (om g p)) x)*Wm (mz (om g q)) x*((rd g l a).1 x*(rd g l' b).1 x:ℝ) := (Dc.mul (rd _ _ _).2 (Dc.pb (rd _ _ _).2)).ofR.mul (by fp)
    rw [isum fun _ => .sum' fun _ => (d ..).mul (.const _)]
    --> ⊢ ∑ i ∈ range (nP g (ol g p)), ∫ (x : Space), ∑ i_1 ∈ range (nP g (ol g q)), ↑(Co g (ol g p) i (oi g p)) * ↑(Co g (ol g q) i_1 (oi g q)) * (… * ↑(↑(rd g (ol g p) i) x * ↑(rd g (ol g q) i_1) x)) = ↑(So g p q)
    conv_lhs => enter [2,a]; rw [isum fun _ => (d ..).mul (.const _)]
    --> ⊢ ∑ a ∈ range (nP g (ol g p)), ∑ i ∈ range (nP g (ol g q)), ∫ (x : Space), ↑(Co g (ol g p) a (oi g p)) * ↑(Co g (ol g q) i (oi g q)) * (… * ↑(↑(rd g (ol g p) a) x * ↑(rd g (ol g q) i) x)) = ↑(So g p q)
    simp only [integral_const_mul,rd,ovW _ _ (add_pos (Ae_p ..) (Ae_p ..)),So_eq,Sof]
    by_cases h : om g p = om g q <;> simp [h,ol,Sa_eq,Saf,zOv_eq]
    --> h : om g p = om g q  ⊢ (long)
    sc a b; /-> a : ℕ;  x✝¹ : a ∈ range (nP g (ab (om g q)));  b : ℕ;  x✝ : b ∈ range (nP g (ab (om g q)))  ⊢ (long) -/ ring
  --> ⊢ ∀ (x : Space), … = ∑ a ∈ range (nP g (ol g p)), ∑ b ∈ range (nP g (ol g q)), ↑(Co g (ol g p) a (oi g p)) * ↑(Co g (ol g q) b (oi g q)) * ((starRingEnd ℂ) (Wm (mz (om g p)) x) * Wm (mz (om g q)) x * ↑(↑(rd g (ol g p) a) x * ↑(rd g (ol g q) b) x))
  · intro x; rw [sum_comm]; simp [orb,ro,mul_sum,sum_mul]; sc a b; /-> x : Space;  a : ℕ;  x✝¹ : a ∈ range (nP g (ol g q));  b : ℕ;  x✝ : b ∈ range (nP g (ol g p))  ⊢ … * (↑(Co g (ol g p) b (oi g p)) * ↑(↑(rd g (ol g p) b) x)) * (Wm (mz (om g q)) x * (↑(Co g (ol g q) a (oi g q)) * ↑(↑(rd g (ol g q) a) x))) = ↑(Co g (ol g p) b (oi g p)) * ↑(Co g (ol g q) a (oi g q)) * ((starRingEnd ℂ) (Wm (mz (om g p)) x) * Wm (mz (om g q)) x * (↑(↑(rd g (ol g p) b) x) * ↑(↑(rd g (ol g q) a) x))) -/ ring
def ob (g p : ℕ) : LS := ∑ a ∈ range (nP g (ol g p)), Co g (ol g p) a (oi g p)•BA g (om g p) a
lemma ob_v (g p x) : (Lw (ob g p)).1 x = ((orb g p).f x).re+((orb g p).f x).im := by
  simp only [orb,Complex.re_mul_ofReal,Complex.im_mul_ofReal,← add_mul,ob,ro,map_sum,map_smul]
  --> ⊢ ↑(∑ x ∈ range (nP g (ol g p)), Co g (ol g p) x (oi g p) • Lw (BA g (om g p) x)) x = ((Wm (mz (om g p)) x).re + (Wm (mz (om g p)) x).im) * ↑(∑ a ∈ range (nP g (ol g p)), Co g (ol g p) a (oi g p) • rd g (ol g p) a) x
  simp [BA,PA_v,cas,rd,ol,mul_sum,mul_left_comm]
lemma ob_H (g p q) : ip (HH g (ob g p)) (Lw (ob g q)) = Ho g p q := by
  simp only [ob,map_sum (HH g),map_sum Lw]; rw [bil_ss]; ipx; simp only [ipH,Ho_eq,Hof]
  --> ⊢ ∑ x ∈ range (nP g (ol g p)), ∑ x_1 ∈ range (nP g (ol g q)), Co g (ol g q) x_1 (oi g q) * (Co g (ol g p) x (oi g p) * if om g p = om g q then Ha g (ab (om g p)) x x_1 else 0) = if om g p = om g q then ∑ a ∈ range (nP g (ol g p)), ∑ b ∈ range (nP g (ol g p)), Co g (ol g p) a (oi g p) * Ha g (ol g p) a b * Co g (ol g p) b (oi g q) else 0
  by_cases h : om g p = om g q <;> simp [h,ol]
  --> h : om g p = om g q
  --> ⊢ ∑ x ∈ range (nP g (ab (om g q))), ∑ x_1 ∈ range (nP g (ab (om g q))), Co g (ab (om g q)) x_1 (oi g q) * (Co g (ab (om g q)) x (oi g p) * Ha g (ab (om g q)) x x_1) = ∑ x ∈ range (nP g (ab (om g q))), ∑ x_1 ∈ range (nP g (ab (om g q))), Co g (ab (om g q)) x (oi g p) * Ha g (ab (om g q)) x x_1 * Co g (ab (om g q)) x_1 (oi g q)
  sc a b; /-> a : ℕ;  x✝¹ : a ∈ range (nP g (ab (om g q)));  b : ℕ;  x✝ : b ∈ range (nP g (ab (om g q)))  ⊢ Co g (ab (om g q)) b (oi g q) * (Co g (ab (om g q)) a (oi g p) * Ha g (ab (om g q)) a b) = Co g (ab (om g q)) a (oi g p) * Ha g (ab (om g q)) a b * Co g (ab (om g q)) b (oi g q) -/ ring
lemma Y0_z (g p q) (h : om g p ≠ om g q) : Y0 g p q = 0 := by simp [Y0_eq,Y0f,h]
lemma onebody (F : Facts) {g} (hg : g < 6) {u} (h : Sm u) : ∑ p ∈ range (nB g), ∑ q ∈ range (nB g), Y0 g p q*rr (∫ x, conj ((orb g p).f x)*u x) (∫ x, conj ((orb g q).f x)*u x) ≤ qf (dKin g) (VP g) u := by
  have g7 : g < 7 := by omega
  let U : DS := ⟨u,h.dc⟩
  refine le_trans ?_ (stage2 F hg U h)
  --> ⊢ … ≤ ∑ m ∈ range 17, QF (nF g (ab m)) (fun a => (ip (Lw (BA g m a))) U) (Tm g (ab m))
  obtain ⟨l,hl⟩ : ∃ l : ℕ → ℝ, ∀ p, l p = ip (Lw (ob g p)) U := ⟨_,fun _ => rfl⟩
  have z (p) (k : p ∈ range (nB g)) : (∫ x, conj ((orb g p).f x)*u x) = ⟨(l p+l (bar g p))/2,(l (bar g p)-l p)/2⟩ := by
    have d := h.dc.ofR.mul (orb g p).d.cj.pb
    --> d : Dc fun x => (starRingEnd ℂ) ((orb g p).f x) * ↑(u x)
    have a (p) : l p = ∫ x, (((orb g p).f x).re+((orb g p).f x).im)*u x := by simp only [hl,ip_def,ob_v]; /-> ⊢ ∫ (x : Space), … * ↑U x = ∫ (x : Space), (((orb g p).f x).re + ((orb g p).f x).im) * u x -/ rfl
    have e := iadd d.re d.im; have f := isub d.re d.im; rw [ire d,iim d] at e f
    --> e : ∫ (x : Space), ((starRingEnd ℂ) ((orb g p).f x) * ↑(u x)).re + ((starRingEnd ℂ) ((orb g p).f x) * ↑(u x)).im = (∫ (x : Space), (starRingEnd ℂ) ((orb g p).f x) * ↑(u x)).re + (∫ (x : Space), (starRingEnd ℂ) ((orb g p).f x) * ↑(u x)).im
    --> f : ∫ (x : Space), ((starRingEnd ℂ) ((orb g p).f x) * ↑(u x)).re - ((starRingEnd ℂ) ((orb g p).f x) * ↑(u x)).im = (∫ (x : Space), (starRingEnd ℂ) ((orb g p).f x) * ↑(u x)).re - (∫ (x : Space), (starRingEnd ℂ) ((orb g p).f x) * ↑(u x)).im
    rw [a,a,(icg fun x => by simp; ring).trans f,(icg (f := fun x => (((orb g (bar g p)).f x).re+((orb g (bar g p)).f x).im)*u x) fun x => by simp [orb_bar F g7 (mem_range.1 k)]; ring).trans e]
    apply Complex.ext <;> simp only [] <;> ring
  trans QF (nB g) l (Ys g)
  --> ⊢ … ≤ QF (nB g) l (Ys g)
  · have e : QF (nB g) l (fun p q => Y0 g (bar g p) (bar g q)) = QF (nB g) (fun p => l (bar g p)) (Y0 g) := by
      symm; rw [QF,← sum_bar F g7]; refine sum_congr rfl fun p a => ?_
      --> p : ℕ;  a : p ∈ range (nB g)
      --> ⊢ ∑ j ∈ range (nB g), l (bar g (bar g p)) * Y0 g (bar g p) j * l (bar g j) = ∑ j ∈ range (nB g), l p * (fun p q => Y0 g (bar g p) (bar g q)) p j * l j
      rw [← sum_bar F g7]; refine sum_congr rfl fun q b => ?_
      --> q : ℕ;  b : q ∈ range (nB g)
      --> ⊢ l (bar g (bar g p)) * Y0 g (bar g p) (bar g q) * l (bar g (bar g q)) = l p * … p q * l q
      simp only [(F.orb g g7 _ (mem_range.1 a)).2.2.2.2.1,(F.orb g g7 _ (mem_range.1 b)).2.2.2.2.1]
    unfold Ys; simp only [div_eq_inv_mul]; rw [QF_cm,QF_add,e]; simp only [QF,← sum_add_distrib,mul_sum]
    --> ⊢ … ≤ ∑ x ∈ range (nB g), ∑ i ∈ range (nB g), 2⁻¹ * (l x * Y0 g x i * l i + l (bar g x) * Y0 g x i * l (bar g i))
    refine le_of_eq (sum_congr rfl fun p a => sum_congr rfl fun q b => ?_); simp only [z p a,z q b,rr]; /-> p : ℕ;  a : p ∈ range (nB g);  q : ℕ;  b : q ∈ range (nB g)  ⊢ Y0 g p q * ((l p + l (bar g p)) / 2 * ((l q + l (bar g q)) / 2) + (l (bar g p) - l p) / 2 * ((l (bar g q) - l q) / 2)) = 2⁻¹ * (l p * Y0 g p q * l q + l (bar g p) * Y0 g p q * l (bar g q)) -/ ring
  --> ⊢ QF (nB g) l (Ys g) ≤ ∑ m ∈ range 17, QF (nF g (ab m)) (fun a => (ip (Lw (BA g m a))) U) (Tm g (ab m))
  trans ∑ m ∈ range 17, QF (nB g) (fun p => if om g p = m then l p else 0) (Ys g)
  --> ⊢ QF (nB g) l (Ys g) ≤ ∑ m ∈ range 17, QF (nB g) (fun p => if om g p = m then l p else 0) (Ys g)
  · simp only [QF]; rw [← sum_comm_cycle]; refine le_of_eq (sum_congr rfl fun p a => sum_congr rfl fun q b => ?_)
    --> p : ℕ;  a : p ∈ range (nB g);  q : ℕ;  b : q ∈ range (nB g)
    --> ⊢ l p * Ys g p q * l q = ∑ z ∈ range 17, (if om g p = z then l p else 0) * Ys g p q * if om g q = z then l q else 0
    rw [mem_range] at a b
    --> a : p < nB g;  b : q < nB g
    rw [sum_eq_single_of_mem (om g p) (mem_range.2 (F.orb g g7 p a).1) fun m _ e => by simp [e.symm]]
    --> ⊢ l p * Ys g p q * l q = (if om g p = om g p then l p else 0) * Ys g p q * if om g q = om g p then l q else 0
    by_cases e : om g q = om g p <;> simp [e]
    --> e : ¬om g q = om g p  ⊢ (l p = 0 ∨ Ys g p q = 0) ∨ l q = 0
    have := bar_o F g7 a; have := bar_o F g7 b
    --> this✝ : ol g (bar g p) = ol g p ∧ oi g (bar g p) = oi g p ∧ om g (bar g p) + om g p = 16
    --> this : ol g (bar g q) = ol g q ∧ oi g (bar g q) = oi g q ∧ om g (bar g q) + om g q = 16
    rw [Ys,Y0_z _ _ _ (by omega),Y0_z _ _ _ (by omega)]; /-> ⊢ (l p = 0 ∨ (0 + 0) / 2 = 0) ∨ l q = 0 -/ simp
  --> ⊢ ∑ m ∈ range 17, QF (nB g) (fun p => if om g p = m then l p else 0) (Ys g) ≤ …
  refine sum_le_sum fun m hm => ?_
  --> m : ℕ;  hm : m ∈ range 17
  --> ⊢ QF (nB g) (fun p => if om g p = m then l p else 0) (Ys g) ≤ QF (nF g (ab m)) (fun a => (ip (Lw (BA g m a))) U) (Tm g (ab m))
  obtain ⟨a,b⟩ := F.st2 g hg m (mem_range.1 hm)
  --> a : nP g (ab m) ≤ nF g (ab m)
  --> b : psd (nF g (ab m)) fun a b => Tm g (ab m) a b - ∑ p ∈ range (nB g), Cm g m p a * YC g m p b
  have b : 0 ≤ QF _ (fun a => ip (Lw (BA g m a)) U) _ := b _
  --> b : 0 ≤ QF (nF g (ab m)) (fun a => (ip (Lw (BA g m a))) U) …
  rw [QF_sub,sub_nonneg,QF_sum] at b; refine le_trans (le_of_eq ?_) b
  --> b : (∑ a ∈ range (nB g), QF (nF g (ab m)) (fun a => (ip (Lw (BA g m a))) U) fun a_1 b => Cm g m a a_1 * YC g m a b) ≤ QF (nF g (ab m)) (fun a => (ip (Lw (BA g m a))) U) (Tm g (ab m))
  --> ⊢ … = ∑ a ∈ range (nB g), QF (nF g (ab m)) (fun a => (ip (Lw (BA g m a))) U) fun a_1 b => Cm g m a a_1 * YC g m a b
  have e : mv (nF g (ab m)) (Cm g m) (fun a => ip (Lw (BA g m a)) U) = fun p => if om g p = m then l p else 0 := by
    ext p; simp only [mv,Cm_eq,Cmf,hl,ob]; ipx
    --> p : ℕ
    --> ⊢ ∑ x ∈ range (nF g (ab m)), (if om g p = m ∧ x < nP g (ab m) then Co g (ab m) x (oi g p) else 0) * (ip (Lw (BA g m x))) U = if om g p = m then ∑ x ∈ range (nP g (ol g p)), Co g (ol g p) x (oi g p) * (ip (Lw (BA g (om g p) x))) U else 0
    by_cases e : om g p = m <;> simp [e,ol]
    --> e : om g p = m
    --> ⊢ (∑ x ∈ range (nF g (ab m)), if x < nP g (ab m) then Co g (ab m) x (oi g p) * (ip (Lw (BA g m x))) U else 0) = ∑ x ∈ range (nP g (ab m)), Co g (ab m) x (oi g p) * (ip (Lw (BA g m x))) U
    rw [← sum_filter]; congr 1; ext; simp; /-> ⊢ a✝ < nP g (ab m) → a✝ < nF g (ab m) -/ omega
  rw [QF]; sc p
  --> p : ℕ;  x✝ : p ∈ range (nB g)
  --> ⊢ (∑ j ∈ range (nB g), (if om g p = m then l p else 0) * Ys g p j * if om g j = m then l j else 0) = QF (nF g (ab m)) (fun a => (ip (Lw (BA g m a))) U) fun a b => Cm g m p a * YC g m p b
  rw [QF_r1,show YC g m = YCf g m by ext; apply YC_eq]; unfold YCf; rw [mv_mv,e]; /-> ⊢ … = (fun p => if om g p = m then l p else 0) p * mv (nB g) (Ys g) (fun p => if om g p = m then l p else 0) p -/ simp only [mv,mul_sum,mul_assoc]

def PP (g : ℕ) := range (nB g) ×ˢ range (nB g)
def pmm (g : ℕ) (u : ℕ × ℕ) := om g u.1+om g u.2
def pb (g : ℕ) (u : ℕ × ℕ) := (bar g u.1,bar g u.2)
lemma mPP {g u} : u ∈ PP g ↔ u.1 < nB g ∧ u.2 < nB g := by simp [PP]
lemma sum_pb (F : Facts) {g} (hg : g < 7) (f : ℕ × ℕ → ℝ) : ∑ u ∈ PP g, f (pb g u) = ∑ u ∈ PP g, f u := by
  simp only [PP,sum_product]; symm; rw [← sum_bar F hg]; sc p; rw [← sum_bar F hg]; /-> p : ℕ;  x✝ : p ∈ range (nB g)  ⊢ ∑ p_1 ∈ range (nB g), f (bar g p, bar g p_1) = ∑ y ∈ range (nB g), f (pb g (p, y)) -/ rfl
lemma pb_f (F : Facts) {g u} (hg : g < 7) (h : u ∈ PP g) : pb g u ∈ PP g ∧ bar g (bar g u.1) = u.1 ∧ bar g (bar g u.2) = u.2 ∧ pmm g (pb g u)+pmm g u = 32 := by
  rw [mPP] at *; have := F.orb g hg _ h.1; have := F.orb g hg _ h.2; simp only [pb,pmm]; omega
lemma Gm_z (F : Facts) {g t p q r s} (hg : g < 6) (ht : t < 2) (a : p < nB g) (b : q < nB g) (c : r < nB g) (d : s < nB g) (h : om g p+om g s ≠ om g q+om g r) : Gm g t p q r s = 0 := by
  have := F.gid g hg t ht p a q b; have := F.gid g hg t ht r c s d
  --> this✝ : gid g t p q = 0 ∨ om g q ≤ om g p;  this : gid g t r s = 0 ∨ om g s ≤ om g r
  rw [Gm,if_neg]; unfold gM; /-> ⊢ ¬(gid g t p q ≠ 0 ∧ gid g t r s ≠ 0 ∧ om g p - om g q = om g r - om g s) -/ omega
def un (A : ℕ → ℕ → ℕ → ℕ → ℝ) (u v : ℕ × ℕ) := A u.1 u.2 v.1 v.2
lemma Zz_z (F : Facts) {g u v} (hg : g < 6) (a : u ∈ PP g) (b : v ∈ PP g) (h : pmm g u ≠ pmm g v) : un (Zz g) u v = 0 := by
  have k {u v} (a : u ∈ PP g) (b : v ∈ PP g) (h : pmm g u ≠ pmm g v) : Z1 g u.1 u.2 v.1 v.2 = 0 := by
    rw [mPP] at a b; unfold pmm at h; simp (disch := omega) only [Z1,Z0,Gm_z F]; /-> a : u.1 < nB g ∧ u.2 < nB g;  b : v.1 < nB g ∧ v.2 < nB g;  h : om g u.1 + om g u.2 ≠ om g v.1 + om g v.2  ⊢ 0 - 0 / 2 - 0 + (0 - 0 / 2 - 0) = 0 -/ simp
  have c := pb_f F (by omega) a; have d := pb_f F (by omega) b
  --> c : pb g u ∈ PP g ∧ bar g (bar g u.1) = u.1 ∧ bar g (bar g u.2) = u.2 ∧ pmm g (pb g u) + pmm g u = 32
  --> d : pb g v ∈ PP g ∧ bar g (bar g v.1) = v.1 ∧ bar g (bar g v.2) = v.2 ∧ pmm g (pb g v) + pmm g v = 32
  have := k c.1 d.1 (by omega); simp only [pb] at this; /-> this : Z1 g (bar g u.1) (bar g u.2) (bar g v.1) (bar g v.2) = 0 -/ simp [un,Zz,k a b h,this]
def SM (g M : ℕ) (f : ℕ × ℕ → ℝ) := ∑ u ∈ PP g, if pmm g u = M then f u else 0
lemma SM_l (F : Facts) {g M} (hg : g < 6) (hM : M < 17) (f) : SM g (16+M) f = ∑ i ∈ range (nD g M), pw g M i/2*(f (dP g M i,dQ g M i)+f (dQ g M i,dP g M i)) := by
  obtain ⟨-,a,b⟩ := F.prs g hg M hM
  --> a : ∀ i < nD g M, dP g M i < nB g ∧ dQ g M i < nB g ∧ om g (dP g M i) + om g (dQ g M i) = 16 + M ∧ dLen g M i ≤ nD g M
  --> b : ∀ p < nB g, ∀ q < nB g, ∑ i ∈ range (nD g M), pw g M i * ((if dP g M i = p ∧ dQ g M i = q then 1 else 0) + if dQ g M i = p ∧ dP g M i = q then 1 else 0) = if om g p + om g q = 16 + M then 2 else 0
  trans ∑ u ∈ PP g, ∑ i ∈ range (nD g M), (pw g M i*((if (dP g M i,dQ g M i) = u then 1 else 0)+(if (dQ g M i,dP g M i) = u then 1 else 0)):ℕ)*(f u/2)
  --> ⊢ SM g (16 + M) f = ∑ u ∈ PP g, ∑ i ∈ range (nD g M), ↑(pw g M i * ((if (dP g M i, dQ g M i) = u then 1 else 0) + if (dQ g M i, dP g M i) = u then 1 else 0)) * (f u / 2)
  · refine sum_congr rfl fun u h => ?_
    --> u : ℕ × ℕ;  h : u ∈ PP g  ⊢ (if pmm g u = 16 + M then f u else 0) = …
    rw [← sum_mul,← Nat.cast_sum]; simp only [Prod.ext_iff]; rw [b _ (mPP.1 h).1 _ (mPP.1 h).2]; unfold pmm; split_ifs <;> simp; /-> h✝ : om g u.1 + om g u.2 = 16 + M  ⊢ f u = 2 * (f u / 2) -/ ring
  --> ⊢ ∑ u ∈ PP g, ∑ i ∈ range (nD g M), ↑(pw g M i * ((if (dP g M i, dQ g M i) = u then 1 else 0) + if (dQ g M i, dP g M i) = u then 1 else 0)) * (f u / 2) = …
  rw [sum_comm]; refine sum_congr rfl fun i h => ?_
  --> i : ℕ;  h : i ∈ range (nD g M)
  --> ⊢ ∑ x ∈ PP g, ↑(pw g M i * ((if (dP g M i, dQ g M i) = x then 1 else 0) + if (dQ g M i, dP g M i) = x then 1 else 0)) * (f x / 2) = …
  simp [mul_add,add_mul,sum_add_distrib,mPP,a i (mem_range.1 h)]; /-> ⊢ ↑(pw g M i) * (f (dP g M i, dQ g M i) / 2) + ↑(pw g M i) * (f (dQ g M i, dP g M i) / 2) = ↑(pw g M i) / 2 * f (dP g M i, dQ g M i) + ↑(pw g M i) / 2 * f (dQ g M i, dP g M i) -/ ring
lemma Ub_row {g M s a n e} (h : Ub_ok g M s a n = 1) (k : e < n) : Ub_T (Ub_at g M s a+e) = Ub g M s a e := by
  simp only [Ub_ok] at h; split_ifs at h with c
  --> c : a < Ub_d (Ub_id g M s) 0 ∧ n ≤ Ub_d (Ub_id g M s) 1 ∧ Ub_k (Ub_id g M s) 0 = g ∧ Ub_k (Ub_id g M s) 1 = M ∧ Ub_k (Ub_id g M s) 2 = s ∧ ∀ e < n, Ub_b ((Ub_o (Ub_id g M s) + (a * Ub_d (Ub_id g M s) 1 + e)) / 256) = Ub_id g M s
  --> h : 1 = 1
  obtain ⟨a,b,c,d,f,u⟩ := c
  --> a : a✝ < Ub_d (Ub_id g M s) 0;  b : n ≤ Ub_d (Ub_id g M s) 1;  c : Ub_k (Ub_id g M s) 0 = g
  --> d : Ub_k (Ub_id g M s) 1 = M;  f : Ub_k (Ub_id g M s) 2 = s
  --> u : ∀ e < n, Ub_b ((Ub_o (Ub_id g M s) + (a✝ * Ub_d (Ub_id g M s) 1 + e)) / 256) = Ub_id g M s
  --> ⊢ Ub_T (Ub_at g M s a✝ + e) = Ub g M s a✝ e
  simp only [Ub,Ub_at,add_assoc]; /-> ⊢ Ub_T (Ub_o (Ub_id g M s) + (a✝ * Ub_d (Ub_id g M s) 1 + e)) = if a✝ < Ub_d (Ub_id g M s) 0 ∧ e < Ub_d (Ub_id g M s) 1 ∧ Ub_b ((Ub_o (Ub_id g M s) + (a✝ * Ub_d (Ub_id g M s) 1 + e)) / 256) = Ub_id g M s ∧ Ub_k (Ub_id g M s) 0 = g ∧ Ub_k (Ub_id g M s) 1 = M ∧ Ub_k (Ub_id g M s) 2 = s then Ub_T (Ub_o (Ub_id g M s) + (a✝ * Ub_d (Ub_id g M s) 1 + e)) else Ubf g M s a✝ e -/ rw [if_pos ⟨a,k.trans_le b,u e k,c,d,f⟩]
lemma Rk_row {g M s a n e} (h : Rk_ok g M s a n = 1) (k : e < n) : Rk_T (Rk_at g M s a+e) = Rk g M s a e := by
  simp only [Rk_ok] at h; split_ifs at h with c
  --> c : a < Rk_d (Rk_id g M s) 0 ∧ n ≤ Rk_d (Rk_id g M s) 1 ∧ Rk_k (Rk_id g M s) 0 = g ∧ Rk_k (Rk_id g M s) 1 = M ∧ Rk_k (Rk_id g M s) 2 = s ∧ ∀ e < n, Rk_b ((Rk_o (Rk_id g M s) + (a * Rk_d (Rk_id g M s) 1 + e)) / 256) = Rk_id g M s
  --> h : 1 = 1
  obtain ⟨a,b,c,d,f,u⟩ := c
  --> a : a✝ < Rk_d (Rk_id g M s) 0;  b : n ≤ Rk_d (Rk_id g M s) 1;  c : Rk_k (Rk_id g M s) 0 = g
  --> d : Rk_k (Rk_id g M s) 1 = M;  f : Rk_k (Rk_id g M s) 2 = s
  --> u : ∀ e < n, Rk_b ((Rk_o (Rk_id g M s) + (a✝ * Rk_d (Rk_id g M s) 1 + e)) / 256) = Rk_id g M s
  --> ⊢ Rk_T (Rk_at g M s a✝ + e) = Rk g M s a✝ e
  simp only [Rk,Rk_at,add_assoc]; /-> ⊢ Rk_T (Rk_o (Rk_id g M s) + (a✝ * Rk_d (Rk_id g M s) 1 + e)) = if a✝ < Rk_d (Rk_id g M s) 0 ∧ e < Rk_d (Rk_id g M s) 1 ∧ Rk_b ((Rk_o (Rk_id g M s) + (a✝ * Rk_d (Rk_id g M s) 1 + e)) / 256) = Rk_id g M s ∧ Rk_k (Rk_id g M s) 0 = g ∧ Rk_k (Rk_id g M s) 1 = M ∧ Rk_k (Rk_id g M s) 2 = s then Rk_T (Rk_o (Rk_id g M s) + (a✝ * Rk_d (Rk_id g M s) 1 + e)) else Rkf g M s a✝ e -/ rw [if_pos ⟨a,k.trans_le b,u e k,c,d,f⟩]
lemma Yb_v (g M s l i) : Yb g M s l i = ∑ j ∈ range (dLen g M i-i), Ub g M s i (i+j)*Rk g M s l (i+j) := by
  rw [Yb_eq]; simp only [Ybf]; split_ifs with h; swap; /-> h : ¬(Uk g M s i = 1 ∧ Rq g M s l = 1 ∧ dLen g M i ≤ Rk_d (Rk_id g M s) 1)  ⊢ … = ∑ j ∈ range (dLen g M i - i), Ub g M s i (i + j) * Rk g M s l (i + j) -/ rfl
  --> h : Uk g M s i = 1 ∧ Rq g M s l = 1 ∧ dLen g M i ≤ Rk_d (Rk_id g M s) 1
  --> ⊢ ∑ j ∈ range (dLen g M i - i), Ub_T (Ub_at g M s i + (i + j)) * Rk_T (Rk_at g M s l + (i + j)) = …
  rw [Uk_eq,Rq_eq,Ukf,Rqf] at h; refine sum_congr rfl fun j k => ?_
  --> h : Ub_ok g M s i (dLen g M i) = 1 ∧ Rk_ok g M s l (Rk_d (Rk_id g M s) 1) = 1 ∧ dLen g M i ≤ Rk_d (Rk_id g M s) 1
  --> j : ℕ;  k : j ∈ range (dLen g M i - i)
  --> ⊢ Ub_T (Ub_at g M s i + (i + j)) * Rk_T (Rk_at g M s l + (i + j)) = Ub g M s i (i + j) * Rk g M s l (i + j)
  rw [mem_range] at k; /-> k : j < dLen g M i - i -/ rw [Ub_row h.1 (by omega),Rk_row h.2.1 (by omega)]
lemma fdot_e (g M s a b) : fdot g M s a b = ∑ i ∈ range (nDk g M), vx g M s a i*vy g M s b i := by
  simp only [fdot,Sx_eq,Sy_eq,Sxf,Syf,vx,vy]; generalize nDk g M = n
  --> n : ℕ  ⊢ (long)
  induction n with
  | zero => simp
  | succ n h =>
    simp only [sum_range_succ]; rw [← h]; clear h
    generalize Qx_T (ox g M s a+n) = x; generalize Qy_T (oy g M s b+n) = y
    --> x y : ℕ  ⊢ (long)
    have e (x : ℕ) : (x:ℝ) = 67108864*(x/67108864:ℕ)+(x%67108864:ℕ) := by exact_mod_cast (Nat.div_add_mod x 67108864).symm
    simp only [Nat.cast_add,Nat.cast_mul,Nat.cast_one]; rw [e x,e y]; ring
lemma Db_p (F : Facts) {g M s} (hg : g < 6) (hM : M < 17) (hs : s < 2) (x) : 0 ≤ QF (nD g M) x (Db g M s) := by
  have p := F.dd g hg s hs (M/6) (by omega) (M%6) (by omega) x
  have q := F.qz g hg s hs (M/6) (by omega) (M%6) (by omega)
  rw [Nat.div_add_mod] at p q
  --> q : ∀ a < nD g M, ∑ i ∈ range (nDk g M), |vx g M s a i| ≤ Nr g M s a ∧ ∑ i ∈ range (nDk g M), |Yb g M s a i| ≤ Nr g M s a ∧ ∀ i < nDk g M, |Rk g M s a i - vx g M s a i| ≤ 5e-16 * Nr g M s a ∧ |Yb g M s a i - vy g M s a i| ≤ 5e-16 * Nr g M s a
  refine le_trans (b := QF (nD g M) x (Df g M s)) p ?_
  --> ⊢ QF (nD g M) x (Df g M s) ≤ QF (nD g M) x (Db g M s)
  unfold Df Db; simp only [QF_add,QF_sub,QF_dg]; rw [add_le_add_iff_right,sub_le_sub_iff_left,← sub_le_iff_le_add',← QF_sub]
  --> ⊢ (QF (nD g M) x fun i j => ∑ i_1 ∈ range (nDk g M), Rk g M s i i_1 * Yb g M s j i_1 - fdot g M s i j) ≤ ∑ i ∈ range (nD g M), 1e-15 * ↑(nD g M) * Nr g M s i ^ 2 * x i ^ 2
  trans 0.000000000000001*(∑ a ∈ range (nD g M), |x a| *Nr g M s a)^2
  --> ⊢ … ≤ 1e-15 * (∑ a ∈ range (nD g M), |x a| * Nr g M s a) ^ 2
  · rw [sq,sum_mul_sum,mul_sum,QF]; refine sum_le_sum fun a ha => ?_
    --> a : ℕ;  ha : a ∈ range (nD g M)
    --> ⊢ ∑ j ∈ range (nD g M), x a * (∑ i ∈ range (nDk g M), Rk g M s a i * Yb g M s j i - fdot g M s a j) * x j ≤ 1e-15 * ∑ j ∈ range (nD g M), |x a| * Nr g M s a * (|x j| * Nr g M s j)
    rw [mul_sum]; refine sum_le_sum fun b hb => (le_abs_self _).trans ?_
    --> b : ℕ;  hb : b ∈ range (nD g M)
    --> ⊢ |x a * (∑ i ∈ range (nDk g M), Rk g M s a i * Yb g M s b i - fdot g M s a b) * x b| ≤ 1e-15 * (|x a| * Nr g M s a * (|x b| * Nr g M s b))
    obtain ⟨a1,-,a2⟩ := q a (mem_range.1 ha); obtain ⟨-,b1,b2⟩ := q b (mem_range.1 hb)
    --> a1 : ∑ i ∈ range (nDk g M), |vx g M s a i| ≤ Nr g M s a
    --> a2 : ∀ i < nDk g M, |Rk g M s a i - vx g M s a i| ≤ 5e-16 * Nr g M s a ∧ |Yb g M s a i - vy g M s a i| ≤ 5e-16 * Nr g M s a
    --> b1 : ∑ i ∈ range (nDk g M), |Yb g M s b i| ≤ Nr g M s b
    --> b2 : ∀ i < nDk g M, |Rk g M s b i - vx g M s b i| ≤ 5e-16 * Nr g M s b ∧ |Yb g M s b i - vy g M s b i| ≤ 5e-16 * Nr g M s b
    have a0 : 0 ≤ Nr g M s a := le_trans (by positivity) a1
    have b0 : 0 ≤ Nr g M s b := le_trans (by positivity) b1
    have k (u v w z A B : ℝ) (h : |u-v| ≤ A) (k : |w-z| ≤ B) : |u*w-v*z| ≤ A*|w|+B*|v| := by
      rw [show u*w-v*z = (u-v)*w+(w-z)*v by ring]; /-> ⊢ |(u - v) * w + (w - z) * v| ≤ A * |w| + B * |v| -/ grw [abs_add_le,abs_mul,abs_mul,h,k]
    have e := (abs_sum_le_sum_abs _ _).trans (sum_le_sum (s := range (nDk g M)) fun i h => k _ _ _ _ _ _ (a2 i (mem_range.1 h)).1 (b2 i (mem_range.1 h)).2)
    --> e : |∑ i ∈ range (nDk g M), (Rk g M s a i * Yb g M s b i - vx g M s a i * vy g M s b i)| ≤ ∑ i ∈ range (nDk g M), (5e-16 * Nr g M s a * |Yb g M s b i| + 5e-16 * Nr g M s b * |vx g M s a i|)
    rw [sum_sub_distrib,← fdot_e,sum_add_distrib,← mul_sum,← mul_sum] at e
    --> e : |∑ x ∈ range (nDk g M), Rk g M s a x * Yb g M s b x - fdot g M s a b| ≤ 5e-16 * Nr g M s a * ∑ i ∈ range (nDk g M), |Yb g M s b i| + 5e-16 * Nr g M s b * ∑ i ∈ range (nDk g M), |vx g M s a i|
    grw [abs_mul,abs_mul,e,a1,b1]; apply le_of_eq; /-> ⊢ |x a| * (5e-16 * Nr g M s a * Nr g M s b + 5e-16 * Nr g M s b * Nr g M s a) * |x b| = … -/ ring
  --> ⊢ 1e-15 * (∑ a ∈ range (nD g M), |x a| * Nr g M s a) ^ 2 ≤ …
  · grw [sq_sum_le_card_mul_sum_sq]; simp only [mul_sum,card_range,mul_pow,sq_abs]; apply le_of_eq; sc a; /-> a : ℕ;  x✝ : a ∈ range (nD g M)  ⊢ 1e-15 * (↑(nD g M) * (x a ^ 2 * Nr g M s a ^ 2)) = 1e-15 * ↑(nD g M) * Nr g M s a ^ 2 * x a ^ 2 -/ ring
lemma Zb_q (F : Facts) {g M s} (hg : g < 6) (hM : M < 17) (hs : s < 2) (x) :
    QF (nD g M) x (fun a b => ∑ i ∈ range (nDk g M), Rk g M s a i*Yb g M s b i) = QF (nD g M) (mv (nD g M) (Rb g M s) x) (Zb g M s) := by
  obtain ⟨k,a,-⟩ := F.prs g hg M hM
  --> k : nDk g M ≤ nD g M
  --> a : ∀ i < nD g M, dP g M i < nB g ∧ dQ g M i < nB g ∧ om g (dP g M i) + om g (dQ g M i) = 16 + M ∧ dLen g M i ≤ nD g M
  have sk := F.sky g hg M hM s hs
  --> sk : ∀ i < nD g M, ∀ j < nD g M, j < i ∨ i < nDk g M ∧ j < dLen g M i ∨ Ub g M s i j = 0
  have z (i j) (h : j < i) : Ub g M s i j = 0 := by simp [Ub_eq,Ubf,h]
  trans QF (nD g M) (mv (nD g M) (Rb g M s) x) (Ub g M s); swap
  --> ⊢ QF (nD g M) (mv (nD g M) (Rb g M s) x) (Ub g M s) = QF (nD g M) (mv (nD g M) (Rb g M s) x) (Zb g M s)
  · refine symeq _ fun i _ j _ => ?_
    --> i : ℕ;  x✝¹ : i < nD g M;  j : ℕ;  x✝ : j < nD g M
    --> ⊢ mv (nD g M) (Rb g M s) x i * Ub g M s i j * mv (nD g M) (Rb g M s) x j + mv (nD g M) (Rb g M s) x j * Ub g M s j i * mv (nD g M) (Rb g M s) x i = mv (nD g M) (Rb g M s) x i * Zb g M s i j * mv (nD g M) (Rb g M s) x j + mv (nD g M) (Rb g M s) x j * Zb g M s j i * mv (nD g M) (Rb g M s) x i
    simp only [Ub_eq,Ubf]; /-> ⊢ (mv (nD g M) (Rb g M s) x i * if j < i then 0 else if i = j then Zb g M s i j else Zb g M s i j + Zb g M s j i) * mv (nD g M) (Rb g M s) x j + (mv (nD g M) (Rb g M s) x j * if i < j then 0 else if j = i then Zb g M s j i else Zb g M s j i + Zb g M s i j) * mv (nD g M) (Rb g M s) x i = … -/ split_ifs <;> first | omega | (subst_vars; ring)
  --> ⊢ … = QF (nD g M) (mv (nD g M) (Rb g M s) x) (Ub g M s)
  rw [QF_sum,QF,← sum_subset (range_mono k) fun i hi h => sum_eq_zero fun j hj => by rw [show Ub g M s i j = 0 by have := sk i (mem_range.1 hi) j (mem_range.1 hj); have := z i j; rw [mem_range] at h; tauto]; /-> i : ℕ;  hi : i ∈ range (nD g M);  h : i ∉ range (nDk g M);  j : ℕ;  hj : j ∈ range (nD g M)  ⊢ mv (nD g M) (Rb g M s) x i * 0 * mv (nD g M) (Rb g M s) x j = 0 -/ simp]
  --> ⊢ (∑ a ∈ range (nDk g M), QF (nD g M) x fun a_1 b => Rk g M s a_1 a * Yb g M s b a) = ∑ x_1 ∈ range (nDk g M), ∑ x_2 ∈ range (nD g M), mv (nD g M) (Rb g M s) x x_1 * Ub g M s x_1 x_2 * mv (nD g M) (Rb g M s) x x_2
  refine sum_congr rfl fun i hi => ?_
  --> i : ℕ;  hi : i ∈ range (nDk g M)
  --> ⊢ (QF (nD g M) x fun a b => Rk g M s a i * Yb g M s b i) = ∑ x_1 ∈ range (nD g M), mv (nD g M) (Rb g M s) x i * Ub g M s i x_1 * mv (nD g M) (Rb g M s) x x_1
  rw [mem_range] at hi; have l := (a i (by omega)).2.2.2
  --> hi : i < nDk g M;  l : dLen g M i ≤ nD g M
  have e (b) : Yb g M s b i = ∑ j ∈ range (nD g M), Ub g M s i j*Rb g M s j b := by
    simp only [Yb_v,Rk_eq,Rkf]; rw [← sum_Ico_eq_sum_range fun j => Ub g M s i j*Rb g M s j b]
    --> ⊢ ∑ k ∈ Ico i (dLen g M i), Ub g M s i k * Rb g M s k b = ∑ j ∈ range (nD g M), Ub g M s i j * Rb g M s j b
    refine sum_subset (fun j => by simp; omega) fun j hj h => ?_
    --> j : ℕ;  hj : j ∈ range (nD g M);  h : j ∉ Ico i (dLen g M i)  ⊢ Ub g M s i j * Rb g M s j b = 0
    rw [mem_Ico] at h; rcases sk i (by omega) j (mem_range.1 hj) with e|e|e
    --> h : ¬(i ≤ j ∧ j < dLen g M i);  e : j < i
    all_goals first | (rw [z i j (by omega)]; simp) | simp [e]
  simp only [e,Rk_eq,Rkf]
  --> ⊢ (QF (nD g M) x fun a b => Rb g M s i a * ∑ j ∈ range (nD g M), Ub g M s i j * Rb g M s j b) = …
  rw [QF_r1 _ _ (Rb g M s) (fun i b => ∑ j ∈ range (nD g M), Ub g M s i j*Rb g M s j b),mv_mv]; simp only [mul_assoc,← mul_sum]; /-> ⊢ mv (nD g M) (Rb g M s) x i * mv (nD g M) (Ub g M s) (mv (nD g M) (Rb g M s) x) i = mv (nD g M) (Rb g M s) x i * ∑ i_1 ∈ range (nD g M), Ub g M s i i_1 * mv (nD g M) (Rb g M s) x i_1 -/ rfl
def BM (g M : ℕ) (y z : ℕ × ℕ → ℝ) := SM g M (fun u => SM g M fun v => y u*un (Ri g) u v*y v-z u*un (Zz g) u v*z v)-1e-9*SM g M fun u => y u^2
lemma Ri_z {g u v} (h : pmm g u ≠ pmm g v) : un (Ri g) u v = 0 := if_neg h
lemma BM_p (F : Facts) {g M} (hg : g < 6) (hM : M < 17) (y z : _ → ℝ) (h : ∀ u ∈ PP g, z u = ∑ v ∈ PP g, un (Ri g) u v*y v) : 0 ≤ BM g (16+M) y z := by
  let x (s i) := pw g M i/2*(y (dP g M i,dQ g M i)+sgn s*y (dQ g M i,dP g M i))
  have a := (F.prs g hg M hM).2.1
  --> a : ∀ i < nD g M, dP g M i < nB g ∧ dQ g M i < nB g ∧ om g (dP g M i) + om g (dQ g M i) = 16 + M ∧ dLen g M i ≤ nD g M
  have h' (p q) (a : p < nB g) (b : q < nB g) (c : om g p+om g q = 16+M) : z (p,q) = SM g (16+M) fun v => un (Ri g) (p,q) v*y v := by
    rw [h _ (mPP.2 ⟨a,b⟩),SM]; sc v; split_ifs with e; rfl; /-> v : ℕ × ℕ;  x✝ : v ∈ PP g;  e : ¬pmm g v = 16 + M  ⊢ un (Ri g) (p, q) v * y v = 0 -/ rw [Ri_z (u := (p,q)) (fun k => e (k.symm.trans c)),zero_mul]
  have e (s i) (hi : i ∈ range (nD g M)) : mv (nD g M) (Rb g M s) (x s) i = z (dP g M i,dQ g M i)+sgn s*z (dQ g M i,dP g M i) := by
    obtain ⟨a,b,c,-⟩ := a i (mem_range.1 hi)
    --> a : dP g M i < nB g;  b : dQ g M i < nB g;  c : om g (dP g M i) + om g (dQ g M i) = 16 + M
    rw [h' _ _ a b c,h' _ _ b a (by omega),SM_l F hg hM,SM_l F hg hM,mul_sum,← sum_add_distrib,mv]; sc j
    --> j : ℕ;  x✝ : j ∈ range (nD g M)
    --> ⊢ Rb g M s i j * x s j = ↑(pw g M j) / 2 * (un (Ri g) (dP g M i, dQ g M i) (dP g M j, dQ g M j) * y (dP g M j, dQ g M j) + un (Ri g) (dP g M i, dQ g M i) (dQ g M j, dP g M j) * y (dQ g M j, dP g M j)) + sgn s * (↑(pw g M j) / 2 * (un (Ri g) (dQ g M i, dP g M i) (dP g M j, dQ g M j) * y (dP g M j, dQ g M j) + un (Ri g) (dQ g M i, dP g M i) (dQ g M j, dP g M j) * y (dQ g M j, dP g M j)))
    simp only [Rb,un,x,Ri_sw g (dQ g M i),sgn]; split_ifs <;> ring
  have p (s) (hs : s < 2) : 0 ≤ QF (nD g M) (x s) (Db g M s) := by
    exact Db_p F hg hM hs _
  unfold Db at p; simp only [QF_add,QF_sub,QF_dg] at p
  --> p : ∀ s < 2, 0 ≤ (QF (nD g M) (x s) (Rb g M s) - QF (nD g M) (x s) fun i j => ∑ i_1 ∈ range (nDk g M), Rk g M s i i_1 * Yb g M s j i_1) + ∑ i ∈ range (nD g M), (↑(if s = 1 ∧ dP g M i = dQ g M i then 1 else 0) - 1e-9 * 2 / ↑(pw g M i)) * x s i ^ 2
  have q := add_nonneg (p 0 (by omega)) (p 1 (by omega))
  rw [Zb_q F hg hM (by omega),Zb_q F hg hM (by omega)] at q
  --> q : 0 ≤ QF (nD g M) (x 0) (Rb g M 0) - QF (nD g M) (mv (nD g M) (Rb g M 0) (x 0)) (Zb g M 0) + ∑ i ∈ range (nD g M), (↑(if 0 = 1 ∧ dP g M i = dQ g M i then 1 else 0) - 1e-9 * 2 / ↑(pw g M i)) * x 0 i ^ 2 + (QF (nD g M) (x 1) (Rb g M 1) - QF (nD g M) (mv (nD g M) (Rb g M 1) (x 1)) (Zb g M 1) + ∑ i ∈ range (nD g M), (↑(if 1 = 1 ∧ dP g M i = dQ g M i then 1 else 0) - 1e-9 * 2 / ↑(pw g M i)) * x 1 i ^ 2)
  refine (div_nonneg q zero_le_two).trans (le_of_eq ?_)
  simp only [BM,SM_l F hg hM,QF,mul_sum,← sum_add_distrib,← sum_sub_distrib,sum_div]
  refine sum_congr rfl fun i hi => ?_
  --> i : ℕ;  hi : i ∈ range (nD g M)  ⊢ (long)
  rw [add_add_add_comm,add_div,sub_eq_add_neg (∑ _ ∈ _, _),← sum_add_distrib,sum_div]; congr 1
  · refine sum_congr rfl fun j hj => ?_
    --> j : ℕ;  hj : j ∈ range (nD g M)  ⊢ (long)
    have Z (a b c d) : Zz g a b c d = Zz g b a d c := by simp only [Zz,Z1]; /-> ⊢ (Z0 g a b c d + Z0 g b a d c + (Z0 g (bar g a) (bar g b) (bar g c) (bar g d) + Z0 g (bar g b) (bar g a) (bar g d) (bar g c))) / 2 = (Z0 g b a d c + Z0 g a b c d + (Z0 g (bar g b) (bar g a) (bar g d) (bar g c) + Z0 g (bar g a) (bar g b) (bar g c) (bar g d))) / 2 -/ ring
    simp only [e _ i hi,e _ j hj]; simp only [x,Rb,Zb,un,Ri_sw g (dQ g M i),Z (dQ g M i)]; simp [sgn]; ring
  --> ⊢ ((↑(if 0 = 1 ∧ dP g M i = dQ g M i then 1 else 0) - 1e-9 * 2 / ↑(pw g M i)) * x 0 i ^ 2 + (↑(if True ∧ dP g M i = dQ g M i then 1 else 0) - 1e-9 * 2 / ↑(pw g M i)) * x 1 i ^ 2) / 2 = -(1e-9 * (↑(pw g M i) / 2 * (y (dP g M i, dQ g M i) ^ 2 + y (dQ g M i, dP g M i) ^ 2)))
  · by_cases k : dP g M i = dQ g M i <;> simp [x,pw,sgn,k] <;> ring
lemma Dpos (F : Facts) {g} (hg : g < 6) (y z : _ → ℝ) (h : ∀ u ∈ PP g, z u = ∑ v ∈ PP g, un (Ri g) u v*y v) :
    ∑ u ∈ PP g, ∑ v ∈ PP g, z u*un (Zz g) u v*z v+1e-9*∑ u ∈ PP g, y u^2 ≤ ∑ u ∈ PP g, ∑ v ∈ PP g, y u*un (Ri g) u v*y v := by
  have g7 : g < 7 := by omega
  have R {u v} (a : u ∈ PP g) (b : v ∈ PP g) : un (Ri g) (pb g u) (pb g v) = un (Ri g) u v := Ri_bar F g7 (mPP.1 a).1 (mPP.1 a).2 (mPP.1 b).1 (mPP.1 b).2
  have p (M) (hM : M ∈ range 33) : 0 ≤ BM g M y z := by
    rw [mem_range] at hM
    --> hM : M < 33
    by_cases l : 16 ≤ M
    --> l : 16 ≤ M
    · convert BM_p F hg (M := M-16) (by omega) y z h using 2; /-> ⊢ M = 16 + (M - 16) -/ omega
    --> l : ¬16 ≤ M
    refine (BM_p F hg (M := 16-M) (by omega) (y ∘ pb g) (z ∘ pb g) fun u a => ?_).trans (le_of_eq ?_)
    --> u : ℕ × ℕ;  a : u ∈ PP g  ⊢ (z ∘ pb g) u = ∑ v ∈ PP g, un (Ri g) u v * (y ∘ pb g) v
    · rw [Function.comp,h _ (pb_f F g7 a).1,← sum_pb F g7]; /-> ⊢ ∑ u_1 ∈ PP g, un (Ri g) (pb g u) (pb g u_1) * y (pb g u_1) = ∑ v ∈ PP g, un (Ri g) u v * (y ∘ pb g) v -/ exact sum_congr rfl fun v b => by rw [R a b]; /-> v : ℕ × ℕ;  b : v ∈ PP g  ⊢ un (Ri g) u v * y (pb g v) = un (Ri g) u v * (y ∘ pb g) v -/ rfl
    --> ⊢ BM g (16 + (16 - M)) (y ∘ pb g) (z ∘ pb g) = BM g M y z
    have s {f k : _ → ℝ} (e : ∀ u ∈ PP g, f u = k (pb g u)) : SM g (16+(16-M)) f = SM g M k := by
      symm; rw [SM,← sum_pb F g7]; /-> ⊢ (∑ u ∈ PP g, if pmm g (pb g u) = M then k (pb g u) else 0) = SM g (16 + (16 - M)) f -/ refine sum_congr rfl fun u a => if_congr (by have := pb_f F g7 a; omega) (e u a).symm rfl
    refine congrArg₂ (fun a b : ℝ => a-1e-9*b) (s fun u a => s fun v b => ?_) (s fun _ _ => rfl)
    --> u : ℕ × ℕ;  a : u ∈ PP g;  v : ℕ × ℕ;  b : v ∈ PP g
    --> ⊢ (y ∘ pb g) u * un (Ri g) u v * (y ∘ pb g) v - (z ∘ pb g) u * un (Zz g) u v * (z ∘ pb g) v = y (pb g u) * un (Ri g) (pb g u) (pb g v) * y (pb g v) - z (pb g u) * un (Zz g) (pb g u) (pb g v) * z (pb g v)
    rw [R a b]; simp only [un,Zz,pb,Function.comp,(pb_f F g7 a).2,(pb_f F g7 b).2]; ring
  have s (f : ℕ → _ → ℝ) : ∑ M ∈ range 33, SM g M (f M) = ∑ u ∈ PP g, f (pmm g u) u := by
    unfold SM; rw [sum_comm]; refine sum_congr rfl fun u a => ?_
    --> u : ℕ × ℕ;  a : u ∈ PP g  ⊢ (∑ x ∈ range 33, if pmm g u = x then f x u else 0) = f (pmm g u) u
    rw [sum_ite_eq,if_pos]; have := pb_f F g7 a; rw [mem_range]; /-> this : pb g u ∈ PP g ∧ bar g (bar g u.1) = u.1 ∧ bar g (bar g u.2) = u.2 ∧ pmm g (pb g u) + pmm g u = 32  ⊢ pmm g u < 33 -/ omega
  have q := sum_nonneg p
  --> q : 0 ≤ ∑ i ∈ range 33, BM g i y z
  simp only [BM,sum_sub_distrib,← mul_sum,s] at q
  --> q : 0 ≤ (∑ u ∈ PP g, SM g (pmm g u) fun v => y u * un (Ri g) u v * y v - z u * un (Zz g) u v * z v) - 1e-9 * ∑ u ∈ PP g, y u ^ 2
  rw [sum_congr rfl (g := fun u => ∑ v ∈ PP g, (y u*un (Ri g) u v*y v-z u*un (Zz g) u v*z v))] at q
  --> q : 0 ≤ ∑ u ∈ PP g, ∑ v ∈ PP g, (y u * un (Ri g) u v * y v - z u * un (Zz g) u v * z v) - 1e-9 * ∑ u ∈ PP g, y u ^ 2
  · simp only [sum_sub_distrib] at q; /-> q : 0 ≤ ∑ x ∈ PP g, ∑ x_1 ∈ PP g, y x * un (Ri g) x x_1 * y x_1 - ∑ x ∈ PP g, ∑ x_1 ∈ PP g, z x * un (Zz g) x x_1 * z x_1 - 1e-9 * ∑ u ∈ PP g, y u ^ 2 -/ linarith
  --> ⊢ ∀ x ∈ PP g, (SM g (pmm g x) fun v => y x * un (Ri g) x v * y v - z x * un (Zz g) x v * z v) = ∑ v ∈ PP g, (y x * un (Ri g) x v * y v - z x * un (Zz g) x v * z v)
  refine fun u a => sum_congr rfl fun v b => ?_
  --> u : ℕ × ℕ;  a : u ∈ PP g;  v : ℕ × ℕ;  b : v ∈ PP g
  --> ⊢ (if pmm g v = pmm g u then (fun v => y u * un (Ri g) u v * y v - z u * un (Zz g) u v * z v) v else 0) = y u * un (Ri g) u v * y v - z u * un (Zz g) u v * z v
  split_ifs with e; rfl; /-> e : ¬pmm g v = pmm g u  ⊢ 0 = y u * un (Ri g) u v * y v - z u * un (Zz g) u v * z v -/ simp [Ri_z (Ne.symm e),Zz_z F hg a b (Ne.symm e)]
end
noncomputable section
open MeasureTheory Finset Real Numerics Equiv
open scoped ComplexConjugate
lemma tay {x h H t : ℝ} (a b : ℝ) (x0 : 0 ≤ x) (h0 : 0 ≤ h) (h1 : h ≤ H) (t0 : 0 ≤ t) :
    exp (-t*x^2)*(a*x+b+h*(a-2*t*x*(a*x+b))-H^2*(2*|a| *t*x+(|a*x+b|+|a| *H)*(t+t^2*(2*x+H)^2))) ≤ (a*(x+h)+b)*exp (-t*(x+h)^2) := by
  have H0 := h0.trans h1
  --> H0 : 0 ≤ H
  have e (u : ℝ) (u0 : 0 ≤ u) : exp (-u) ≤ 1-u+u^2 := by
    rw [exp_neg,inv_le_iff_one_le_mul₀ (exp_pos _)]; /-> ⊢ 1 ≤ (1 - u + u ^ 2) * rexp u -/ nlinarith [mul_le_mul_of_nonneg_left (add_one_le_exp u) (by nlinarith : 0 ≤ 1-u+u^2),pow_nonneg u0 3]
  obtain ⟨r,r0,r1⟩ : ∃ r, exp (-(t*h*(2*x+h))) = 1-2*t*x*h+r ∧ |r| ≤ h^2*(t+t^2*(2*x+h)^2) := by
    refine ⟨_,(add_sub_cancel _ _).symm,abs_le.2 ⟨?_,?_⟩⟩
    --> ⊢ -(h ^ 2 * (t + t ^ 2 * (2 * x + h) ^ 2)) ≤ rexp (-(t * h * (2 * x + h))) - (1 - 2 * t * x * h)
    · linarith [add_one_le_exp (-(t*h*(2*x+h))),sq_nonneg (t*h*(2*x+h))]
    --> ⊢ rexp (-(t * h * (2 * x + h))) - (1 - 2 * t * x * h) ≤ h ^ 2 * (t + t ^ 2 * (2 * x + h) ^ 2)
    · linarith [e (t*h*(2*x+h)) (by positivity),mul_nonneg t0 (sq_nonneg h)]
  rw [show -t*(x+h)^2 = -t*x^2+-(t*h*(2*x+h)) by ring,exp_add,r0,mul_left_comm (a*(x+h)+b)]
  --> ⊢ … ≤ rexp (-t * x ^ 2) * ((a * (x + h) + b) * (1 - 2 * t * x * h + r))
  refine mul_le_mul_of_nonneg_left ?_ (exp_pos _).le
  --> ⊢ … - … ≤ (a * (x + h) + b) * (1 - 2 * t * x * h + r)
  have u : |(a*x+b+a*h)*r| ≤ (|a*x+b|+|a| *H)*(H^2*(t+t^2*(2*x+H)^2)) := by
    rw [abs_mul]; gcongr
    --> ⊢ |a * x + b + a * h| ≤ |a * x + b| + |a| * H
    · grw [abs_add_le,abs_mul a h,abs_of_nonneg h0,h1]
    --> ⊢ |r| ≤ H ^ 2 * (t + t ^ 2 * (2 * x + H) ^ 2)
    · exact r1.trans (by gcongr)
  have v : a*(h^2*t*x) ≤ |a| *(H^2*t*x) := mul_le_mul (le_abs_self a) (by gcongr) (by positivity) (abs_nonneg _)
  linarith [(abs_le.1 u).1]
lemma chk (F : Facts) {c} (hc : c < 2) (y : Space) : ∃ D : (ℕ → ℝ) → ℝ → Prop, (∀ {f v}, (∀ j < 2*nGr c+1, 0 ≤ f j) → D f v → 0 ≤ v) ∧
    (∀ a b {t}, 0 ≤ t → D (fun j => lo2 c j a b t) ((a*‖y‖+b)*ga t 0 y)) ∧ (∀ {f g v w}, D f v → D g w → D (fun j => f j+g j) (v+w)) ∧
    (∀ {n} {f : ℕ → ℕ → ℝ} {v : ℕ → ℝ}, (∀ i, D (f i) (v i)) → D (fun j => ∑ i ∈ range n, f i j) (∑ i ∈ range n, v i)) ∧
    (∀ {p : Prop} [Decidable p] {f v}, D f v → D (fun j => if p then f j else 0) (if p then v else 0)) := by
  obtain ⟨j,k,u,w,hj,hk,u0,w0,h⟩ : ∃ j k, ∃ u w : ℝ, j < 2*nGr c+1 ∧ k < 2*nGr c+1 ∧ 0 ≤ u ∧ 0 ≤ w ∧ ∀ a b t, 0 ≤ t → u*lo2 c j a b t+w*lo2 c k a b t ≤ (a*‖y‖+b)*ga t 0 y := by
    simp only [ga,sub_zero]; have r0 := norm_nonneg y; generalize ‖y‖ = r at *
    --> r : ℝ;  r0 : 0 ≤ r
    --> ⊢ ∃ j k u w, j < 2 * nGr c + 1 ∧ k < 2 * nGr c + 1 ∧ 0 ≤ u ∧ 0 ≤ w ∧ ∀ (a b t : ℝ), 0 ≤ t → … ≤ (a * r + b) * rexp (-t * r ^ 2)
    obtain ⟨g0,g1,g2⟩ := F.grid c hc
    --> g0 : dGr c 0 = 0;  g1 : 0 < dGr c (nGr c);  g2 : ∀ j < nGr c, 0 ≤ dGr c j
    obtain ⟨i,hi,a,b⟩ := cell (fun i => dGr c (i+1)) r (nGr c)
    --> i : ℕ;  hi : i ≤ nGr c;  a : i = 0 ∨ dGr c (i - 1 + 1) ≤ r;  b : i = nGr c ∨ r < dGr c (i + 1)
    have l : dGr c i ≤ r := by rcases i with _|i; linarith; /-> hi : i + 1 ≤ nGr c;  a : i + 1 = 0 ∨ dGr c (i + 1 - 1 + 1) ≤ r;  b : i + 1 = nGr c ∨ r < dGr c (i + 1 + 1)  ⊢ dGr c (i + 1) ≤ r -/ simpa using a
    by_cases e : i = nGr c
    --> e : i = nGr c
    · refine ⟨2*nGr c,0,r,0,by omega,by omega,r0,le_rfl,fun a b t ht => ?_⟩
      --> a b t : ℝ;  ht : 0 ≤ t
      --> ⊢ r * lo2 c (2 * nGr c) a b t + 0 * lo2 c 0 a b t ≤ (a * r + b) * rexp (-t * r ^ 2)
      rw [zero_mul,add_zero,lo2,if_neg (by omega)]; rw [e] at l; generalize dGr c (nGr c) = x at *
      --> x : ℝ;  g1 : 0 < x;  l : x ≤ r
      --> ⊢ r * ((if t = 0 then a else -|a| * rexp (-t * x ^ 2)) - |b| * rexp (-t * x ^ 2) / x) ≤ (a * r + b) * rexp (-t * r ^ 2)
      have k (a : ℝ) : -|a| *exp (-t*x^2) ≤ a*exp (-t*r^2) := by
        refine le_trans ?_ (mul_le_mul_of_nonneg_right (neg_abs_le a) (exp_pos _).le); simp only [neg_mul]; /-> ⊢ -(|a| * rexp (-(t * x ^ 2))) ≤ -(|a| * rexp (-(t * r ^ 2))) -/ gcongr
      have p : |b| *exp (-t*x^2) ≤ r*(|b| *exp (-t*x^2)/x) := by rw [mul_div_left_comm]; /-> ⊢ |b| * rexp (-t * x ^ 2) ≤ |b| * rexp (-t * x ^ 2) * (r / x) -/ exact le_mul_of_one_le_right (by positivity) ((one_le_div g1).2 l)
      have q := k b
      --> q : -|b| * rexp (-t * x ^ 2) ≤ b * rexp (-t * r ^ 2)
      split_ifs with z
      --> z : t = 0  ⊢ r * (a - |b| * rexp (-t * x ^ 2) / x) ≤ (a * r + b) * rexp (-t * r ^ 2)
      · simp [z] at p q ⊢; /-> p : |b| ≤ r * (|b| / x);  q : -|b| ≤ b  ⊢ r * (a - |b| / x) ≤ a * r + b -/ linarith
      --> z : ¬t = 0
      --> ⊢ r * (-|a| * rexp (-t * x ^ 2) - |b| * rexp (-t * x ^ 2) / x) ≤ (a * r + b) * rexp (-t * r ^ 2)
      · linarith [mul_le_mul_of_nonneg_left (k a) r0]
    --> e : ¬i = nGr c
    have b := b.resolve_left e
    --> b : r < dGr c (i + 1)
    have H : 0 < dGr c (i+1)-dGr c i := by linarith
    refine ⟨2*i,2*i+1,(dGr c (i+1)-r)/(dGr c (i+1)-dGr c i),(r-dGr c i)/(dGr c (i+1)-dGr c i),by omega,by omega,div_nonneg (by linarith) H.le,div_nonneg (by linarith) H.le,fun p q t ht => ?_⟩
    --> p q t : ℝ;  ht : 0 ≤ t
    --> ⊢ (dGr c (i + 1) - r) / (dGr c (i + 1) - dGr c i) * lo2 c (2 * i) p q t + (r - dGr c i) / (dGr c (i + 1) - dGr c i) * lo2 c (2 * i + 1) p q t ≤ (p * r + q) * rexp (-t * r ^ 2)
    have := tay p q (g2 i (by omega)) (sub_nonneg.2 l) (sub_le_sub_right b.le _) ht
    --> this : rexp (-t * dGr c i ^ 2) * (p * dGr c i + q + (r - dGr c i) * (p - 2 * t * dGr c i * (p * dGr c i + q)) - (dGr c (i + 1) - dGr c i) ^ 2 * (2 * |p| * t * dGr c i + (|p * dGr c i + q| + |p| * (dGr c (i + 1) - dGr c i)) * (t + t ^ 2 * (2 * dGr c i + (dGr c (i + 1) - dGr c i)) ^ 2))) ≤ (p * (dGr c i + (r - dGr c i)) + q) * rexp (-t * (dGr c i + (r - dGr c i)) ^ 2)
    rw [add_sub_cancel] at this; refine le_trans (le_of_eq ?_) this
    --> this : … ≤ (p * r + q) * rexp (-t * r ^ 2)
    --> ⊢ … = rexp (-t * dGr c i ^ 2) * (p * dGr c i + q + (r - dGr c i) * (p - 2 * t * dGr c i * (p * dGr c i + q)) - (dGr c (i + 1) - dGr c i) ^ 2 * (2 * |p| * t * dGr c i + (|p * dGr c i + q| + |p| * (dGr c (i + 1) - dGr c i)) * (t + t ^ 2 * (2 * dGr c i + (dGr c (i + 1) - dGr c i)) ^ 2)))
    rw [lo2,lo2,if_pos (by omega),if_pos (by omega)]
    --> ⊢ … * lo1 c (2 * i) p q t + … * lo1 c (2 * i + 1) p q t = …
    simp only [lo1,show 2*i/2 = i by omega,show (2*i+1)/2 = i by omega,show 2*i%2 = 0 by omega,show (2*i+1)%2 = 1 by omega]
    generalize exp _ = E; generalize (_ : ℝ)^2*(2*|p| *t*_+_) = Q; push_cast; field_simp; /-> E Q : ℝ  ⊢ E * ((dGr c (i + 1) - r) * (dGr c i * p + q + (dGr c (i + 1) - dGr c i) * 0 * (p - dGr c i * (dGr c i * p + q) * 2 * t) - Q) + (r - dGr c i) * (dGr c i * p + q + (dGr c (i + 1) - dGr c i) * (p - dGr c i * (dGr c i * p + q) * 2 * t) - Q)) = (dGr c (i + 1) - dGr c i) * E * (dGr c i * p + q + (p - dGr c i * (dGr c i * p + q) * 2 * t) * (r - dGr c i) - Q) -/ ring
  refine ⟨fun f v => u*f j+w*f k ≤ v,fun a b => le_trans (add_nonneg (mul_nonneg u0 (a j hj)) (mul_nonneg w0 (a k hk))) b,h,fun a b => by dsimp only at *; linarith,fun a => ?_,fun a => ?_⟩
  --> f✝ : ℕ → ℕ → ℝ;  v✝ : ℕ → ℝ;  a : ∀ (i : ℕ), (fun f v => u * f j + w * f k ≤ v) (f✝ i) (v✝ i)
  --> ⊢ (fun f v => u * f j + w * f k ≤ v) (fun j => ∑ i ∈ range n✝, f✝ i j) (∑ i ∈ range n✝, v✝ i)
  · simp only [mul_sum,← sum_add_distrib]; /-> ⊢ ∑ x ∈ range n✝, (u * f✝ x j + w * f✝ x k) ≤ ∑ i ∈ range n✝, v✝ i -/ exact sum_le_sum fun i _ => a i
  --> p✝ : Prop;  f✝ : ℕ → ℝ;  a : (fun f v => u * f j + w * f k ≤ v) f✝ v✝
  --> ⊢ (fun f v => u * f j + w * f k ≤ v) (fun j => if p✝ then f✝ j else 0) (if p✝ then v✝ else 0)
  · dsimp only; split_ifs; exact a; /-> h✝ : ¬p✝  ⊢ u * 0 + w * 0 ≤ 0 -/ simp
@[simp] lemma ga_0 (c x : Space) : ga 0 c x = 1 := by simp [ga]
lemma ga_add (a b) (c x : Space) : ga (a+b) c x = ga a c x*ga b c x := by simp only [ga,← exp_add]; congr 1; /-> ⊢ -(a + b) * ‖x - c‖ ^ 2 = -a * ‖x - c‖ ^ 2 + -b * ‖x - c‖ ^ 2 -/ ring
lemma ga_sh (a) (c x : Space) : ga a 0 (x-c) = ga a c x := by simp [ga]
lemma Kt_p (i) : 0 < Kt i := pz_pos _
lemma Oh_n (i) : 0 ≤ Oh i := abs_nonneg _
lemma Ut_n (a i) : 0 ≤ Ut a i := by have := Kt_p i; have := Oh_n a; unfold Ut kmu; /-> this✝ : 0 < Kt i;  this : 0 ≤ Oh a  ⊢ 0 ≤ 1 / (1 / Kt i + Oh a) -/ positivity
def KP (y : Space) := ∑ i ∈ range nK, Kc i*ga (Kt i) 0 y
def UA (g A : ℕ) (y : Space) := ∑ a ∈ range 3, ∑ i ∈ range nK, Uc g A a i*ga (Ut a i) 0 y
def VA (g A : ℕ) (y : Space) := ∑ u ∈ range (nV g), (if dVa g u = A then dVc g u else 0)*ga (Vt g u) 0 y
@[fun_prop] lemma KP_pb : Pb (fun x => KP x) := .sum' fun u => (Pb.const _).mul (ga_pb (Kt_p u).le _)
@[fun_prop] lemma UA_pb (g A) : Pb (fun x => UA g A x) := .sum' fun _ => .sum' fun _ => (Pb.const _).mul (ga_pb (Ut_n ..) _)
@[fun_prop] lemma VA_pb (g A) : Pb (fun x => VA g A x) := .sum' fun _ => (Pb.const _).mul (ga_pb (Vt_nn ..) _)
lemma VP_A (F : Facts) {g} (hg : g < 7) (x) : VP g x = ∑ A : Fin 3, VA g A (x-ax (site A)) := by
  rw [← sum_range fun A => VA g A (x-ax (site A))]; unfold VA; rw [sum_comm]
  --> ⊢ VP g x = ∑ y ∈ range (nV g), ∑ x_1 ∈ range 3, (if dVa g y = x_1 then dVc g y else 0) * ga (Vt g y) 0 (x - ax (site x_1))
  exact sum_congr rfl fun u h => by simp [F.va g hg u (mem_range.1 h),ga_sh,Vz]
lemma RP_lo (F : Facts) (y) : 0.00001 ≤ RP 0 y := by
  obtain ⟨D,z,t,a,s,-⟩ := chk F one_lt_two y
  --> D : (ℕ → ℝ) → ℝ → Prop;  z : ∀ {f : ℕ → ℝ} {v : ℝ}, (∀ j < 2 * nGr 1 + 1, 0 ≤ f j) → D f v → 0 ≤ v
  --> t : ∀ (a b : ℝ) {t : ℝ}, 0 ≤ t → D (fun j => lo2 1 j a b t) ((a * ‖y‖ + b) * ga t 0 y)
  --> a : ∀ {f g : ℕ → ℝ} {v w : ℝ}, D f v → D g w → D (fun j => f j + g j) (v + w)
  --> s : ∀ {n : ℕ} {f : ℕ → ℕ → ℝ} {v : ℕ → ℝ}, (∀ (i : ℕ), D (f i) (v i)) → D (fun j => ∑ i ∈ range n, f i j) (∑ i ∈ range n, v i)
  have := z F.rpos (a (s fun i => t _ _ (Rt_nn ..)) (t _ _ le_rfl))
  --> this : 0 ≤ ∑ i ∈ range (nR 0), (dRc 0 i * ‖y‖ + dRc 0 i) * ga (Rt 0 i) 0 y + (-1e-5 * ‖y‖ + -1e-5) * ga 0 0 y
  simp only [← mul_add_one,mul_right_comm _ (‖y‖+1),← sum_mul,ga_0] at this; rw [← RP] at this; /-> this : 0 ≤ RP 0 y * (‖y‖ + 1) + -1e-5 * 1 * (‖y‖ + 1) -/ nlinarith [norm_nonneg y]
lemma RP_p (F : Facts) (y) : 0 < RP 0 y := by linarith [RP_lo F y]
lemma RPi (F : Facts) : Pb fun y => 1/RP 0 y := .of_bd (continuous_const.div (RP_pb 0).1 fun y => (RP_p F y).ne') (1/0.00001) fun y => by
  --> ⊢ ‖1 / RP 0 y‖ ≤ 1 / 1e-5
  rw [norm_of_nonneg (one_div_pos.2 (RP_p F y)).le]; gcongr; /-> ⊢ 1e-5 ≤ RP 0 y -/ exact RP_lo F y
lemma ker_le (F : Facts) (y : Space) (h : 0 < ‖y‖) : 1/RP 0 y+KP y-dC0 ≤ 1/‖y‖ := by
  obtain ⟨D,z,t,a,s,-⟩ := chk F one_lt_two y
  --> D : (ℕ → ℝ) → ℝ → Prop;  z : ∀ {f : ℕ → ℝ} {v : ℝ}, (∀ j < 2 * nGr 1 + 1, 0 ≤ f j) → D f v → 0 ≤ v
  --> t : ∀ (a b : ℝ) {t : ℝ}, 0 ≤ t → D (fun j => lo2 1 j a b t) ((a * ‖y‖ + b) * ga t 0 y)
  --> a : ∀ {f g : ℕ → ℝ} {v w : ℝ}, D f v → D g w → D (fun j => f j + g j) (v + w)
  --> s : ∀ {n : ℕ} {f : ℕ → ℕ → ℝ} {v : ℕ → ℝ}, (∀ (i : ℕ), D (f i) (v i)) → D (fun j => ∑ i ∈ range n, f i j) (∑ i ∈ range n, v i)
  have k := z F.ker (a (s fun i => a (t _ _ (Rt_nn ..)) (s fun k => t _ _ (add_nonneg (Rt_nn ..) (Kt_p k).le))) (t _ _ le_rfl))
  --> k : 0 ≤ ∑ i ∈ range (nR 0), ((dC0 * dRc 0 i * ‖y‖ + dRc 0 i) * ga (Rt 0 i) 0 y + ∑ i_1 ∈ range nK, (-Kc i_1 * dRc 0 i * ‖y‖ + 0) * ga (Rt 0 i + Kt i_1) 0 y) + (-1 * ‖y‖ + 0) * ga 0 0 y
  rw [sum_congr rfl (g := fun i => dRc 0 i*ga (Rt 0 i) 0 y*(dC0*‖y‖+1+-‖y‖*KP y)),← sum_mul,← RP,ga_0] at k
  --> k : 0 ≤ RP 0 y * (dC0 * ‖y‖ + 1 + -‖y‖ * KP y) + (-1 * ‖y‖ + 0) * 1
  · have := RP_p F y; field_simp; /-> this : 0 < RP 0 y  ⊢ (1 + RP 0 y * KP y - RP 0 y * dC0) * ‖y‖ ≤ RP 0 y -/ linarith
  --> ⊢ ∀ x ∈ range (nR 0), (dC0 * dRc 0 x * ‖y‖ + dRc 0 x) * ga (Rt 0 x) 0 y + ∑ i ∈ range nK, (-Kc i * dRc 0 x * ‖y‖ + 0) * ga (Rt 0 x + Kt i) 0 y = dRc 0 x * ga (Rt 0 x) 0 y * (dC0 * ‖y‖ + 1 + -‖y‖ * KP y)
  intro i _; rw [mul_add]; congr 1; ring; simp only [KP,mul_sum,ga_add]; sc k; /-> i : ℕ;  a✝ : i ∈ range (nR 0);  k : ℕ;  x✝ : k ∈ range nK  ⊢ (-Kc k * dRc 0 i * ‖y‖ + 0) * (ga (Rt 0 i) 0 y * ga (Kt k) 0 y) = dRc 0 i * ga (Rt 0 i) 0 y * (-‖y‖ * (Kc k * ga (Kt k) 0 y)) -/ ring
lemma atom_le (F : Facts) {g A} (hg : g < 6) (hA : A < 3) (y : Space) (h : 0 < ‖y‖) : dZ g A*hd (Hs g A) (Hl g A) y ≤ UA g A y-dEs g A-VA g A y := by
  obtain ⟨D,z,t,a,s,i⟩ := chk F two_pos y
  --> D : (ℕ → ℝ) → ℝ → Prop;  z : ∀ {f : ℕ → ℝ} {v : ℝ}, (∀ j < 2 * nGr 0 + 1, 0 ≤ f j) → D f v → 0 ≤ v
  --> t : ∀ (a b : ℝ) {t : ℝ}, 0 ≤ t → D (fun j => lo2 0 j a b t) ((a * ‖y‖ + b) * ga t 0 y)
  --> a : ∀ {f g : ℕ → ℝ} {v w : ℝ}, D f v → D g w → D (fun j => f j + g j) (v + w)
  --> s : ∀ {n : ℕ} {f : ℕ → ℕ → ℝ} {v : ℕ → ℝ}, (∀ (i : ℕ), D (f i) (v i)) → D (fun j => ∑ i ∈ range n, f i j) (∑ i ∈ range n, v i)
  --> i : ∀ {p : Prop} [inst : Decidable p] {f : ℕ → ℝ} {v : ℝ}, D f v → D (fun j => if p then f j else 0) (if p then v else 0)
  have k := z (F.atom g hg A hA) (a (a (a (s fun _ => s fun _ => t _ _ (Ut_n ..)) (a (a (a (t _ _ le_rfl) (t _ _ (by positivity))) (t _ _ (by positivity))) (t _ _ (by positivity)))) (t _ _ le_rfl)) (s fun _ => i (t _ _ (Vt_nn ..))))
  rw [show (∑ u ∈ range (nV g), if dVa g u = A then (-dVc g u*‖y‖+0)*ga (Vt g u) 0 y else 0) = VA g A y*-‖y‖ by rw [VA,sum_mul]; sc u; split_ifs <;> ring] at k
  --> k : 0 ≤ ∑ i ∈ range 3, ∑ i_1 ∈ range nK, (Uc g A i i_1 * ‖y‖ + 0) * ga (Ut i i_1) 0 y + ((0 * ‖y‖ + -↑(dZ g A)) * ga 0 0 y + (0 * ‖y‖ + 1.05 * ↑(dZ g A)) * ga (Hs g A ^ 2) 0 y + (-1.05 * ↑(dZ g A) * Hs g A * ‖y‖ + 0) * ga (Hs g A ^ 2 / 2) 0 y + (-1.05 * ↑(dZ g A) * Hl g A * ‖y‖ + 0) * ga (2 * Hs g A ^ 2) 0 y) + (-dEs g A * ‖y‖ + 0) * ga 0 0 y + VA g A y * -‖y‖
  simp only [add_zero,mul_right_comm _ ‖y‖,← sum_mul,ga_0] at k
  --> k : 0 ≤ (∑ i ∈ range 3, ∑ i_1 ∈ range nK, Uc g A i i_1 * ga (Ut i i_1) 0 y) * ‖y‖ + ((0 * ‖y‖ + -↑(dZ g A)) * 1 + … + -1.05 * ↑(dZ g A) * Hs g A * ga (Hs g A ^ 2 / 2) 0 y * ‖y‖ + -1.05 * ↑(dZ g A) * Hl g A * ga (2 * Hs g A ^ 2) 0 y * ‖y‖) + -dEs g A * 1 * ‖y‖ + VA g A y * -‖y‖
  rw [← UA] at k; rw [hd,hx]; generalize ga (Hs g A^2/2) 0 y = p at *; generalize ga (2*Hs g A^2) 0 y = q at *; field_simp; /-> p q : ℝ;  k : 0 ≤ UA g A y * ‖y‖ + (… + -1.05 * ↑(dZ g A) * Hs g A * p * ‖y‖ + -1.05 * ↑(dZ g A) * Hl g A * q * ‖y‖) + -dEs g A * 1 * ‖y‖ + VA g A y * -‖y‖  ⊢ ↑(dZ g A) * (1 - 1.05 * ga (Hs g A ^ 2) 0 y + 1.05 * ‖y‖ * (Hs g A * p + Hl g A * q)) ≤ ‖y‖ * (UA g A y - dEs g A - VA g A y) -/ linarith
lemma uatom_le (F : Facts) {A} (hA : A < 3) (y : Space) (h : 0 < ‖y‖) : -VA 6 A y ≤ dZ 6 A*(1/‖y‖) := by
  obtain ⟨D,z,t,a,s,i⟩ := chk F two_pos y
  --> D : (ℕ → ℝ) → ℝ → Prop;  z : ∀ {f : ℕ → ℝ} {v : ℝ}, (∀ j < 2 * nGr 0 + 1, 0 ≤ f j) → D f v → 0 ≤ v
  --> t : ∀ (a b : ℝ) {t : ℝ}, 0 ≤ t → D (fun j => lo2 0 j a b t) ((a * ‖y‖ + b) * ga t 0 y)
  --> a : ∀ {f g : ℕ → ℝ} {v w : ℝ}, D f v → D g w → D (fun j => f j + g j) (v + w)
  --> s : ∀ {n : ℕ} {f : ℕ → ℕ → ℝ} {v : ℕ → ℝ}, (∀ (i : ℕ), D (f i) (v i)) → D (fun j => ∑ i ∈ range n, f i j) (∑ i ∈ range n, v i)
  --> i : ∀ {p : Prop} [inst : Decidable p] {f : ℕ → ℝ} {v : ℝ}, D f v → D (fun j => if p then f j else 0) (if p then v else 0)
  have k := z (F.uatom A hA) (a (t _ _ le_rfl) (s fun _ => i (t _ _ (Vt_nn ..))))
  --> k : 0 ≤ (0 * ‖y‖ + ↑(dZ 6 A)) * ga 0 0 y + ∑ i ∈ range (nV 6), if dVa 6 i = A then (dVc 6 i * ‖y‖ + 0) * ga (Vt 6 i) 0 y else 0
  simp only [add_zero,mul_right_comm _ ‖y‖,← ite_zero_mul,← sum_mul,ga_0] at k
  --> k : 0 ≤ (0 * ‖y‖ + ↑(dZ 6 A)) * 1 + (∑ i ∈ range (nV 6), (if dVa 6 i = A then dVc 6 i else 0) * ga (Vt 6 i) 0 y) * ‖y‖
  rw [← VA] at k; field_simp; /-> k : 0 ≤ (0 * ‖y‖ + ↑(dZ 6 A)) * 1 + VA 6 A y * ‖y‖  ⊢ -(VA 6 A y * ‖y‖) ≤ ↑(dZ 6 A) -/ linarith
lemma uker_le (F : Facts) (y : Space) (h : 0 < ‖y‖) : hd (Hs 6 0) (Hl 6 0) y ≤ RP 1 y := by
  obtain ⟨D,z,t,a,s,i⟩ := chk F two_pos y
  --> D : (ℕ → ℝ) → ℝ → Prop;  z : ∀ {f : ℕ → ℝ} {v : ℝ}, (∀ j < 2 * nGr 0 + 1, 0 ≤ f j) → D f v → 0 ≤ v
  --> t : ∀ (a b : ℝ) {t : ℝ}, 0 ≤ t → D (fun j => lo2 0 j a b t) ((a * ‖y‖ + b) * ga t 0 y)
  --> a : ∀ {f g : ℕ → ℝ} {v w : ℝ}, D f v → D g w → D (fun j => f j + g j) (v + w)
  --> s : ∀ {n : ℕ} {f : ℕ → ℕ → ℝ} {v : ℕ → ℝ}, (∀ (i : ℕ), D (f i) (v i)) → D (fun j => ∑ i ∈ range n, f i j) (∑ i ∈ range n, v i)
  --> i : ∀ {p : Prop} [inst : Decidable p] {f : ℕ → ℝ} {v : ℝ}, D f v → D (fun j => if p then f j else 0) (if p then v else 0)
  have k := z F.uker (a (s fun _ => t _ _ (Rt_nn ..)) (a (a (a (t _ _ le_rfl) (t _ _ (by positivity))) (t _ _ (by positivity))) (t _ _ (by positivity))))
  --> k : 0 ≤ ∑ i ∈ range (nR 1), (dRc 1 i * ‖y‖ + 0) * ga (Rt 1 i) 0 y + ((0 * ‖y‖ + -1) * ga 0 0 y + (0 * ‖y‖ + 1.05 * 1) * ga (Hs 6 0 ^ 2) 0 y + (-1.05 * 1 * Hs 6 0 * ‖y‖ + 0) * ga (Hs 6 0 ^ 2 / 2) 0 y + (-1.05 * 1 * Hl 6 0 * ‖y‖ + 0) * ga (2 * Hs 6 0 ^ 2) 0 y)
  simp only [add_zero,mul_right_comm _ ‖y‖,← sum_mul,ga_0] at k
  --> k : 0 ≤ (∑ i ∈ range (nR 1), dRc 1 i * ga (Rt 1 i) 0 y) * ‖y‖ + ((0 * ‖y‖ + -1) * 1 + … + -1.05 * 1 * Hs 6 0 * ga (Hs 6 0 ^ 2 / 2) 0 y * ‖y‖ + -1.05 * 1 * Hl 6 0 * ga (2 * Hs 6 0 ^ 2) 0 y * ‖y‖)
  rw [← RP] at k; rw [hd,hx]; generalize ga (Hs 6 0^2/2) 0 y = p at *; generalize ga (2*Hs 6 0^2) 0 y = q at *; field_simp; /-> p q : ℝ;  k : 0 ≤ RP 1 y * ‖y‖ + (… + -1.05 * 1 * Hs 6 0 * p * ‖y‖ + -1.05 * 1 * Hl 6 0 * q * ‖y‖)  ⊢ 1 - 1.05 * ga (Hs 6 0 ^ 2) 0 y + 1.05 * ‖y‖ * (Hs 6 0 * p + Hl 6 0 * q) ≤ ‖y‖ * RP 1 y -/ linarith
lemma nu_m {a b c d : ℝ} (ha : 0 < a) (hc : 0 < c) (h : a*b = c*d) : nu a*nu b = nu c*nu d := by
  unfold nu; rw [mul_mul_mul_comm,mul_mul_mul_comm (π/c),← sqrt_mul (by positivity),← sqrt_mul (by positivity),div_mul_div_comm,div_mul_div_comm,h]
lemma gramK {t : ℝ} (ht : 0 < t) : ∃ f : ℝ → Space → DS, ∀ h k, 0 ≤ h → 0 ≤ k → ∀ x y, ip (f h x) (f k y) = kco t (h+k)*ga (kmu t (h+k)) 0 (x-y) := by
  have p (h : ℝ) : 0 < 1/(1/(2*t)+|h|) := by positivity
  refine ⟨fun h x => (√(nu t)/nu (1/(1/(2*t)+|h|)))•Lw (PG (p h) x),fun h k h0 k0 x y => ?_⟩
  --> h k : ℝ;  h0 : 0 ≤ h;  k0 : 0 ≤ k;  x y : Space
  --> ⊢ (ip ((fun h x => (√(nu t) / nu (1 / (1 / (2 * t) + |h|))) • Lw (PG ⋯ x)) h x)) ((fun h x => (√(nu t) / nu (1 / (1 / (2 * t) + |h|))) • Lw (PG ⋯ x)) k y) = …
  ipx; rw [(RlGG ..).s]
  --> ⊢ √(nu t) / nu (1 / (1 / (2 * t) + |k|)) * (√(nu t) / nu (1 / (1 / (2 * t) + |h|)) * (1 * ov 0 (1 / (1 / (2 * t) + |h|)) (1 / (1 / (2 * t) + |k|)) (‖x - y‖ ^ 2))) = …
  have e : 1/(1/(2*t)+|h|)*(1/(1/(2*t)+|k|))/(1/(1/(2*t)+|h|)+1/(1/(2*t)+|k|)) = kmu t (h+k) := by rw [kmu,abs_of_nonneg h0,abs_of_nonneg k0]; field_simp; /-> ⊢ 2 * (1 + t * (h + k)) = 1 + 2 * t * k + (1 + 2 * t * h) -/ ring
  have a0 := p h; have b0 := p k
  --> a0 : 0 < 1 / (1 / (2 * t) + |h|);  b0 : 0 < 1 / (1 / (2 * t) + |k|)
  generalize 1/(1/(2*t)+|h|) = a at *; generalize 1/(1/(2*t)+|k|) = b at *
  --> a : ℝ;  a0 : 0 < a;  b : ℝ;  b0 : 0 < b;  e : a * b / (a + b) = kmu t (h + k)
  --> ⊢ √(nu t) / nu b * (√(nu t) / nu a * (1 * ov 0 a b (‖x - y‖ ^ 2))) = …
  simp only [kco,zNu_eq,← e,ov,ek,ga,sub_zero]; generalize exp _ = E
  --> E : ℝ
  --> ⊢ √(nu t) / nu b * (√(nu t) / nu a * (1 * (nu (a + b) * E / (a + b) ^ 0))) = nu t / nu (a * b / (a + b)) * E
  have m := nu_m (b := b) (d := a*b/(a+b)) a0 (add_pos a0 b0) (by field_simp)
  --> m : nu a * nu b = nu (a + b) * nu (a * b / (a + b))
  have := nu_pos a0; have := nu_pos b0; have := nu_pos (by positivity : 0 < a*b/(a+b))
  --> this✝¹ : 0 < nu a;  this✝ : 0 < nu b;  this : 0 < nu (a * b / (a + b))
  generalize nu (a*b/(a+b)) = u at *; field_simp; rw [sq_sqrt (nu_pos ht).le]; /-> u : ℝ;  m : nu a * nu b = nu (a + b) * u;  this : 0 < u  ⊢ nu t * nu (a + b) * E * u = nu b * nu a * E * nu t -/ linear_combination -nu t*E*m
lemma offd {n} (i : Fin n) (f : Fin n → ℝ) : (∑ j, if i = j then 0 else f j) = ∑ j, f j-f i := by
  rw [eq_sub_iff_add_eq,← Fintype.sum_ite_eq i f,← sum_add_distrib]; sc j; /-> j : Fin n;  x✝ : j ∈ univ  ⊢ ((if i = j then 0 else f j) + if i = j then f j else 0) = f j -/ split_ifs <;> simp
lemma onsager (g) (x : Cf 14) : ∑ i, ∑ A ∈ range 3, UA g A (x i-ax (site A))-Eons g ≤ (∑ i, ∑ j, KP (x i-x j))/2-7*KP 0 := by
  choose f hf using fun k => gramK (Kt_p k)
  --> f : ℕ → ℝ → Space → ↥DS
  --> hf : ∀ (k : ℕ) (h k_1 : ℝ), 0 ≤ h → 0 ≤ k_1 → ∀ (x y : Space), (ip (f k h x)) (f k k_1 y) = kco (Kt k) (h + k_1) * ga (kmu (Kt k) (h + k_1)) 0 (x - y)
  let X (k) := ∑ i, f k 0 (x i)
  let Y (k) := ∑ A ∈ range 3, ∑ a ∈ range 3, dOx g (3*A+a)•f k (Oh a) (ax (site A))
  have h := sum_le_sum (s := range nK) fun k _ => mul_le_mul_of_nonneg_left (ip_am (X k) (Y k) one_pos) (show 0 ≤ Kc k from abs_nonneg _)
  --> h : ∑ i ∈ range nK, Kc i * (2 * (ip (X i)) (Y i)) ≤ ∑ i ∈ range nK, Kc i * ((ip (X i)) (X i) / 1 + 1 * (ip (Y i)) (Y i))
  simp only [div_one,one_mul,mul_add,sum_add_distrib,mul_left_comm _ (2:ℝ),← mul_sum] at h
  --> h : 2 * ∑ i ∈ range nK, Kc i * (ip (X i)) (Y i) ≤ ∑ x ∈ range nK, Kc x * (ip (X x)) (X x) + ∑ x ∈ range nK, Kc x * (ip (Y x)) (Y x)
  have a : ∑ k ∈ range nK, Kc k*ip (X k) (X k) = ∑ i, ∑ j, KP (x i-x j) := by
    simp only [X,bil_ss,mul_sum,KP]; rw [← sum_comm_cycle]; sc i j k; /-> i : Fin 14;  x✝² : i ∈ univ;  j : Fin 14;  x✝¹ : j ∈ univ;  k : ℕ;  x✝ : k ∈ range nK  ⊢ Kc k * (ip (f k 0 (x i))) (f k 0 (x j)) = Kc k * ga (Kt k) 0 (x i - x j) -/ simp [hf,kco,kmu,zNu_eq,(nu_pos (Kt_p k)).ne']
  have b : ∑ k ∈ range nK, Kc k*ip (X k) (Y k) = ∑ i, ∑ A ∈ range 3, UA g A (x i-ax (site A)) := by
    simp only [X,Y,bil_ss,mul_sum,UA]; rw [← sum_comm_cycle]; sc i A; ipx; simp only [mul_sum]; rw [sum_comm]; sc a k; simp [hf,Oh_n,Uc,Ut]; /-> i : Fin 14;  x✝³ : i ∈ univ;  A : ℕ;  x✝² : A ∈ range 3;  a : ℕ;  x✝¹ : a ∈ range 3;  k : ℕ;  x✝ : k ∈ range nK  ⊢ Kc k * (dOx g (3 * A + a) * (kco (Kt k) (Oh a) * ga (kmu (Kt k) (Oh a)) 0 (x i - ax (site A)))) = dOx g (3 * A + a) * Kc k * kco (Kt k) (Oh a) * ga (kmu (Kt k) (Oh a)) 0 (x i - ax (site A)) -/ ring
  have c : Eons g = 7*KP 0+(∑ k ∈ range nK, Kc k*ip (Y k) (Y k))/2 := by
    unfold Eons; congr 2; /-> ⊢ ∑ i ∈ range nK, Kc i = KP 0 -/ simp [KP,ga]
    --> ⊢ ∑ A ∈ range 3, ∑ a ∈ range 3, ∑ B ∈ range 3, ∑ b ∈ range 3, dOx g (3 * A + a) * dOx g (3 * B + b) * ∑ i ∈ range nK, Kc i * (kco (Kt i) (Oh a + Oh b) * rexp (-kmu (Kt i) (Oh a + Oh b) * (site A - site B) ^ 2)) = ∑ k ∈ range nK, Kc k * (ip (Y k)) (Y k)
    simp only [Y,bil_ss,mul_sum]; symm; rw [← sum_comm_cycle]; sc A; symm; rw [sum_comm]; sc B; rw [sum_comm_cycle]; sc k a b
    --> A : ℕ;  x✝⁴ : A ∈ range 3;  B : ℕ;  x✝³ : B ∈ range 3;  k : ℕ;  x✝² : k ∈ range nK;  a : ℕ
    --> x✝¹ : a ∈ range 3;  b : ℕ;  x✝ : b ∈ range 3
    --> ⊢ … * (Kc k * (kco (Kt k) (Oh a + Oh b) * rexp (-kmu (Kt k) (Oh a + Oh b) * (site A - site B) ^ 2))) = Kc k * (ip (dOx g (3 * A + a) • f k (Oh a) (ax (site A)))) (dOx g (3 * B + b) • f k (Oh b) (ax (site B)))
    ipx; rw [hf _ _ _ (Oh_n _) (Oh_n _),ga,sub_zero,ax_d]; /-> ⊢ … = Kc k * (dOx g (3 * B + b) * (dOx g (3 * A + a) * (kco (Kt k) (Oh a + Oh b) * rexp (-kmu (Kt k) (Oh a + Oh b) * (site A - site B) ^ 2)))) -/ ring
  linarith
lemma Eg_eq {f : Cf 14 → ℝ} (h : Sm f) (k b) {V W} (p : Pb V) (q : Pb W) : Eg k V W b f = k*∑ i, KE i f+∫ x, (∑ i, V (x i)+(∑ i, ∑ j, W (x i-x j))/2-7*W 0+b)*f x^2 := by
  have := h.dc
  --> this : Dc f
  rw [icg (g := fun x => ∑ i, V (x i)*f x^2+1/2*∑ i, ∑ j, W (x i-x j)*f x^2+(b-7*W 0)*f x^2) (by intro x; simp only [← sum_mul]; /-> x : Cf 14  ⊢ … = (∑ i, V (x i)) * f x ^ 2 + 1 / 2 * ((∑ i, ∑ i_1, W (x i - x i_1)) * f x ^ 2) + (b - 7 * W 0) * f x ^ 2 -/ ring)]
  --> ⊢ Eg k V W b f = k * ∑ i, KE i f + ∫ (x : Cf 14), ∑ i, V (x i) * f x ^ 2 + 1 / 2 * ∑ i, ∑ j, W (x i - x j) * f x ^ 2 + (b - 7 * W 0) * f x ^ 2
  ilin; simp [Eg,offd,E1,E2,PE,sum_add_distrib,← sum_div,← mul_sum,integral_const_mul]; /-> ⊢ (k * ∑ i, KE i f + ∑ x, ∫ (x_1 : Cf 14), V (x_1 x) * f x_1 ^ 2) + ((∑ x, ∑ j, ∫ (x_1 : Cf 14), W (x_1 x - x_1 j) * f x_1 ^ 2) - 14 * (W 0 * ∫ (a : Cf 14), f a ^ 2)) / 2 + b * ∫ (a : Cf 14), f a ^ 2 = k * ∑ i, KE i f + (((∑ i, ∫ (x : Cf 14), V (x i) * f x ^ 2) + 2⁻¹ * ∑ x, ∑ i, ∫ (x_1 : Cf 14), W (x_1 x - x_1 i) * f x_1 ^ 2) + (b - 7 * W 0) * ∫ (a : Cf 14), f a ^ 2) -/ ring
def EC (g : ℕ) (f : Cf 14 → ℝ) := Ec (fun A => dZ g A) (fun A => ax (site A)) f
lemma dZ_p (F : Facts) {g} (hg : g < 7) (A : Fin 3) : (0:ℝ) < dZ g A := by interval_cases g <;> fin_cases A <;> simp [F.zs]
lemma KE_nn {n} (i : Fin n) (f) : 0 ≤ KE i f := by unfold KE; /-> ⊢ 0 ≤ ∑ k, ∫ (x : Cf n), dd (ev i k) f x ^ 2 -/ positivity
lemma EC_lo (F : Facts) {g} (hg : g < 6) {f} (h : Sm f) (cs : HasCompactSupport f) : Eg (dKin g) (VP g) (fun y => 1/RP 0 y) (14*∑ A ∈ range 3, dEs g A-Eons g-91*dC0) f ≤ EC g f := by
  have := h.dc; have p := RPi F; have kl := ker_le F
  --> this : Dc f;  p : Pb fun y => 1 / RP 0 y
  --> kl : ∀ (y : Space), 0 < ‖y‖ → 1 / RP 0 y + KP y - dC0 ≤ 1 / ‖y‖
  obtain ⟨R,hR⟩ : ∃ R : Space → ℝ, ∀ y, 1/RP 0 y = R y := ⟨_,fun _ => rfl⟩
  simp only [hR] at p kl ⊢
  --> p : Pb fun y => R y;  kl : ∀ (y : Space), 0 < ‖y‖ → R y + KP y - dC0 ≤ 1 / ‖y‖
  --> ⊢ Eg (dKin g) (VP g) (fun y => R y) (14 * ∑ A ∈ range 3, dEs g A - Eons g - 91 * dC0) f ≤ EC g f
  trans Eg (dKin g) (fun x => ∑ A : Fin 3, -(UA g A (x-ax (site A))-dEs g A-VA g A (x-ax (site A)))) (fun y => R y+KP y-dC0) 0 f
  --> ⊢ … ≤ Eg (dKin g) (fun x => ∑ A, -(UA g (↑A) (x - ax (site ↑A)) - dEs g ↑A - VA g (↑A) (x - ax (site ↑A)))) (fun y => R y + KP y - dC0) 0 f
  · rw [Eg_eq h _ _ (VP_pb g) p,Eg_eq h _ _ (by fp) (by fp),add_le_add_iff_left]
    --> ⊢ ∫ (x : Cf 14), (∑ i, VP g (x i) + (∑ i, ∑ j, R (x i - x j)) / 2 - 7 * R 0 + …) * f x ^ 2 ≤ ∫ (x : Cf 14), (∑ i, ∑ A, -(UA g (↑A) (x i - ax (site ↑A)) - dEs g ↑A - VA g (↑A) (x i - ax (site ↑A))) + (∑ i, ∑ j, (R (x i - x j) + KP (x i - x j) - dC0)) / 2 - 7 * (R 0 + KP 0 - dC0) + 0) * f x ^ 2
    refine imono (fun x => mul_le_mul_of_nonneg_right ?_ (sq_nonneg _)) (by fp) (by fp)
    --> x : Cf 14
    --> ⊢ ∑ i, VP g (x i) + (∑ i, ∑ j, R (x i - x j)) / 2 - 7 * R 0 + (14 * ∑ A ∈ range 3, dEs g A - Eons g - 91 * dC0) ≤ ∑ i, ∑ A, -(UA g (↑A) (x i - ax (site ↑A)) - dEs g ↑A - VA g (↑A) (x i - ax (site ↑A))) + (∑ i, ∑ j, (R (x i - x j) + KP (x i - x j) - dC0)) / 2 - 7 * (R 0 + KP 0 - dC0) + 0
    have o := onsager g x
    --> o : ∑ i, ∑ A ∈ range 3, UA g A (x i - ax (site A)) - Eons g ≤ (∑ i, ∑ j, KP (x i - x j)) / 2 - 7 * KP 0
    simp only [sum_range] at o ⊢; simp [VP_A F (show g < 7 by omega),sum_add_distrib]; linarith
  --> ⊢ Eg (dKin g) (fun x => ∑ A, -(UA g (↑A) (x - ax (site ↑A)) - dEs g ↑A - VA g (↑A) (x - ax (site ↑A)))) (fun y => R y + KP y - dC0) 0 f ≤ EC g f
  rw [Eg,zero_mul,add_zero,EC,Ec]; refine sum_le_sum fun i _ => add_le_add ?_ ?_
  --> i : Fin 14;  x✝ : i ∈ univ
  --> ⊢ E1 (dKin g) … i f ≤ 1 / 2 * KE i f - ∑ A, ↑(dZ g ↑A) * ∫ (x : Cf 14), f x ^ 2 / ‖x i - ax (site ↑A)‖
  · have a (A : Fin 3) := mul_le_mul_of_nonneg_left (coul_up (pj i) (ax (site A)) _ (pj1 i) h cs (s := Hs g A) (l := Hl g A) (abs_nonneg _) (pz_pos _) (G := fun y => (dZ g A:ℝ)⁻¹*(UA g A y-dEs g A-VA g A y)) (by fp) fun y k => (le_inv_mul_iff₀ (dZ_p F (by omega) A)).2 (atom_le F hg A.2 y k)) (dZ_p F (g := g) (by omega) A).le
    --> a : ∀ (A : Fin 3), ↑(dZ g ↑A) * ∫ (x : Cf 14), f x ^ 2 / ‖(pj i) x - ax (site ↑A)‖ ≤ ↑(dZ g ↑A) * ((∫ (x : Cf 14), (↑(dZ g ↑A))⁻¹ * (UA g (↑A) ((pj i) x - ax (site ↑A)) - dEs g ↑A - VA g (↑A) ((pj i) x - ax (site ↑A))) * f x ^ 2) + 1.05 / (4 * Hl g ↑A) * ∑ k, ∫ (x : Cf 14), dd (ev i k) f x ^ 2)
    simp only [mul_assoc,integral_const_mul,mul_add,mul_inv_cancel_left₀ (dZ_p F (g := g) (by omega) _).ne',pj_v] at a
    --> a : ∀ (A : Fin 3), ↑(dZ g ↑A) * ∫ (x : Cf 14), f x ^ 2 / ‖x i - ax (site ↑A)‖ ≤ (∫ (a : Cf 14), (UA g (↑A) (a i - ax (site ↑A)) - dEs g ↑A - VA g (↑A) (a i - ax (site ↑A))) * f a ^ 2) + ↑(dZ g ↑A) * (1.05 / (4 * Hl g ↑A) * …)
    have k := mul_le_mul_of_nonneg_right (F.kin.1 g hg) (KE_nn i f)
    --> k : (dKin g + ∑ A ∈ range 3, ↑(dZ g A) * (1.05 / (4 * Hl g A))) * KE i f ≤ 1 / 2 * KE i f
    simp only [E1,PE,sum_mul]; rw [isum (by fp)]; rw [← KE] at a
    --> a : ∀ (A : Fin 3), … ≤ … + ↑(dZ g ↑A) * (1.05 / (4 * Hl g ↑A) * KE i f)
    --> ⊢ dKin g * KE i f + ∑ i_1, ∫ (x : Cf 14), -(UA g (↑i_1) (x i - ax (site ↑i_1)) - dEs g ↑i_1 - VA g (↑i_1) (x i - ax (site ↑i_1))) * f x ^ 2 ≤ …
    simp only [neg_mul,integral_neg,sum_range,Fin.sum_univ_three] at k ⊢; /-> k : (dKin g + (↑(dZ g ↑0) * (1.05 / (4 * Hl g ↑0)) + ↑(dZ g ↑1) * (1.05 / (4 * Hl g ↑1)) + ↑(dZ g ↑2) * (1.05 / (4 * Hl g ↑2)))) * KE i f ≤ 1 / 2 * KE i f  ⊢ (long) -/ linarith [a 0,a 1,a 2]
  --> i : Fin 14;  x✝ : i ∈ univ
  --> ⊢ (∑ j, if i = j then 0 else E2 (fun y => R y + KP y - dC0) i j f) / 2 ≤ (∑ j, if i = j then 0 else ∫ (x : Cf 14), f x ^ 2 / ‖x i - x j‖) / 2
  · gcongr with j; split_ifs with e; /-> j : Fin 14;  a✝ : j ∈ univ;  e : i = j  ⊢ 0 ≤ 0 -/ rfl
    --> j : Fin 14;  a✝ : j ∈ univ;  e : ¬i = j
    --> ⊢ E2 (fun y => R y + KP y - dC0) i j f ≤ ∫ (x : Cf 14), f x ^ 2 / ‖x i - x j‖
    simpa [E2,PE] using coul_lo _ 0 _ (pj2 e) h cs (G := fun y => R y+KP y-dC0) (by fp) kl
lemma EC_up (F : Facts) {f} (h : Sm f) (cs : HasCompactSupport f) : EC 6 f ≤ Eg (dKin 6) (VP 6) (RP 1) 0 f := by
  have := h.dc; have g7 : 6 < 7 := by omega
  --> this : Dc f
  rw [Eg,zero_mul,add_zero,EC,Ec]; refine sum_le_sum fun i _ => ?_
  --> i : Fin 14;  x✝ : i ∈ univ
  --> ⊢ (1 / 2 * KE i f - ∑ A, ↑(dZ 6 ↑A) * ∫ (x : Cf 14), f x ^ 2 / ‖x i - ax (site ↑A)‖) + (∑ j, if i = j then 0 else ∫ (x : Cf 14), f x ^ 2 / ‖x i - x j‖) / 2 ≤ E1 (dKin 6) (VP 6) i f + (∑ j, if i = j then 0 else E2 (RP 1) i j f) / 2
  have a (A : Fin 3) := mul_le_mul_of_nonneg_left (coul_lo (pj i) (ax (site A)) _ (pj1 i) h cs (G := fun y => (dZ 6 A:ℝ)⁻¹*(-VA 6 A y)) (by fp) fun y k => (inv_mul_le_iff₀ (dZ_p F g7 A)).2 (uatom_le F A.2 y k)) (dZ_p F g7 A).le
  --> a : ∀ (A : Fin 3), ↑(dZ 6 ↑A) * ∫ (x : Cf 14), (↑(dZ 6 ↑A))⁻¹ * -VA 6 (↑A) ((pj i) x - ax (site ↑A)) * f x ^ 2 ≤ ↑(dZ 6 ↑A) * ∫ (x : Cf 14), f x ^ 2 / ‖(pj i) x - ax (site ↑A)‖
  simp only [mul_assoc,integral_const_mul,mul_inv_cancel_left₀ (dZ_p F g7 _).ne',pj_v,neg_mul,integral_neg] at a
  --> a : ∀ (A : Fin 3), -∫ (a : Cf 14), VA 6 (↑A) (a i - ax (site ↑A)) * f a ^ 2 ≤ ↑(dZ 6 ↑A) * ∫ (x : Cf 14), f x ^ 2 / ‖x i - ax (site ↑A)‖
  have b : (∑ j, if i = j then 0 else ∫ x, f x^2/‖x i-x j‖) ≤ ∑ j, if i = j then 0 else E2 (RP 1) i j f+1.05/(4*Hl 6 0)*KE i f := by
    gcongr with j; split_ifs with e; rfl
    --> j : Fin 14;  a✝ : j ∈ univ;  e : ¬i = j
    --> ⊢ ∫ (x : Cf 14), f x ^ 2 / ‖x i - x j‖ ≤ E2 (RP 1) i j f + 1.05 / (4 * Hl 6 0) * KE i f
    simpa [E2,PE,KE] using coul_up _ 0 _ (pj2 e) h cs (s := Hs 6 0) (l := Hl 6 0) (abs_nonneg _) (pz_pos _) (RP_pb 1) (uker_le F)
  have k := mul_le_mul_of_nonneg_right F.kin.2 (KE_nn i f)
  --> k : (1 / 2 + 13 / 2 * (1.05 / (4 * Hl 6 0))) * KE i f ≤ dKin 6 * KE i f
  simp only [E1,PE,VP_A F g7,sum_mul]; rw [isum (by fp)]
  --> ⊢ … ≤ (dKin 6 * KE i f + ∑ i_1, ∫ (x : Cf 14), VA 6 (↑i_1) (x i - ax (site ↑i_1)) * f x ^ 2) + …
  simp only [offd,sum_add_distrib,sum_const,card_fin,nsmul_eq_mul,Nat.cast_ofNat,Fin.sum_univ_three] at b ⊢; /-> b : (∑ j, …) - ∫ (x : Cf 14), f x ^ 2 / ‖x i - x i‖ ≤ ∑ x, E2 (RP 1) i x f + 14 * (1.05 / (4 * Hl 6 0) * KE i f) - (E2 (RP 1) i i f + 1.05 / (4 * Hl 6 0) * KE i f)  ⊢ (long) -/ linarith [a 0,a 1,a 2]
lemma Lg_gram (g s M) : ∃ L : ℕ → ℕ → ℝ, ∀ i j, Lg g s M i j = ∑ k ∈ range (nLr g s M), L k i*L k j := by
  refine ⟨fun k i => dLs g s M i*(Lu g s M i k-16777216),fun i j => ?_⟩
  --> i j : ℕ
  --> ⊢ Lg g s M i j = ∑ k ∈ range (nLr g s M), (fun k i => dLs g s M i * (↑(Lu g s M i k) - 16777216)) k i * (fun k i => dLs g s M i * (↑(Lu g s M i k) - 16777216)) k j
  rw [Lg,show (if i < j then Ln g s M j i else Ln g s M i j) = ∑ k ∈ range (nLr g s M), Lu g s M i k*Lu g s M j k by simp only [Ln_eq,Lnf]; /-> ⊢ (if i < j then if j < i then 0 else ∑ k ∈ range (nLr g s M), Lu g s M j k * Lu g s M i k else if i < j then 0 else …) = ∑ k ∈ range (nLr g s M), Lu g s M i k * Lu g s M j k -/ split_ifs <;> first | omega | simp only [mul_comm]]
  --> ⊢ dLs g s M i * dLs g s M j * (↑(∑ k ∈ range (nLr g s M), Lu g s M i k * Lu g s M j k + nLr g s M * 281474976710656) - ↑(16777216 * (Lt g s M i + Lt g s M j))) = …
  simp only [Lt_eq,Ltf]; generalize nLr g s M = n
  --> n : ℕ
  --> ⊢ dLs g s M i * dLs g s M j * (↑(∑ k ∈ range n, Lu g s M i k * Lu g s M j k + n * 281474976710656) - ↑(16777216 * (∑ k ∈ range n, Lu g s M i k + ∑ k ∈ range n, Lu g s M j k))) = ∑ x ∈ range n, dLs g s M i * (↑(Lu g s M i x) - 16777216) * (dLs g s M j * (↑(Lu g s M j x) - 16777216))
  induction n with
  --> ⊢ dLs g s M i * dLs g s M j * (↑(∑ k ∈ range 0, Lu g s M i k * Lu g s M j k + 0 * 281474976710656) - ↑(16777216 * (∑ k ∈ range 0, Lu g s M i k + ∑ k ∈ range 0, Lu g s M j k))) = ∑ x ∈ range 0, …
  | zero => simp
  --> h : dLs g s M i * dLs g s M j * (↑(∑ k ∈ range n, Lu g s M i k * Lu g s M j k + n * 281474976710656) - ↑(16777216 * (∑ k ∈ range n, Lu g s M i k + ∑ k ∈ range n, Lu g s M j k))) = ∑ x ∈ range n, dLs g s M i * (↑(Lu g s M i x) - 16777216) * (dLs g s M j * (↑(Lu g s M j x) - 16777216))
  --> ⊢ dLs g s M i * dLs g s M j * (↑(∑ k ∈ range (n + 1), Lu g s M i k * Lu g s M j k + (n + 1) * 281474976710656) - ↑(16777216 * (∑ k ∈ range (n + 1), Lu g s M i k + ∑ k ∈ range (n + 1), Lu g s M j k))) = ∑ x ∈ range (n + 1), …
  | succ n h => simp only [sum_range_succ]; push_cast at *; linear_combination h
def Gv (g : ℕ) (u : ℕ × ℕ) := if gid g 0 u.1 u.2 ≠ 0 ∧ gM g u.1 u.2 = 0 then Lg g 0 0 (gid g 0 u.1 u.2) 0 else 0
lemma Gm_pos (F : Facts) {g} (hg : g < 7) (t) (A : ℕ × ℕ → ℕ × ℕ → ℝ) (b : ℕ × ℕ → ℝ) (d : ℝ) (h : ∀ (L : _ → ℝ) c, 0 ≤ ∑ u ∈ PP g, ∑ v ∈ PP g, L u*L v*A u v-2*∑ u ∈ PP g, L u*c*b u+c*c*d) :
    0 ≤ ∑ u ∈ PP g, ∑ v ∈ PP g, un (Gm g t) u v*A u v-2*∑ u ∈ PP g, (if gid g t u.1 u.2 ≠ 0 ∧ gM g u.1 u.2 = 0 then Lg g t 0 (gid g t u.1 u.2) 0 else 0)*b u+Lg g t 0 0 0*d := by
  choose L e using Lg_gram g t
  --> L : ℕ → ℕ → ℕ → ℝ;  e : ∀ (M i j : ℕ), Lg g t M i j = ∑ k ∈ range (nLr g t M), L M k i * L M k j
  refine (sum_nonneg (s := (range 17).sigma fun M => range (nLr g t M)) fun k _ => h (fun u => if gid g t u.1 u.2 ≠ 0 ∧ gM g u.1 u.2 = k.1 then L k.1 k.2 (gid g t u.1 u.2) else 0) (if k.1 = 0 then L 0 k.2 0 else 0)).trans (le_of_eq ?_)
  rw [sum_add_distrib,sum_sub_distrib,← mul_sum,← sum_comm_cycle]; congr 1; congr 1
  --> ⊢ ∑ x ∈ PP g, ∑ y ∈ PP g, ∑ z ∈ (range 17).sigma fun M => range (nLr g t M), ((if gid g t x.1 x.2 ≠ 0 ∧ gM g x.1 x.2 = z.fst then L z.fst z.snd (gid g t x.1 x.2) else 0) * if gid g t y.1 y.2 ≠ 0 ∧ gM g y.1 y.2 = z.fst then L z.fst z.snd (gid g t y.1 y.2) else 0) * A x y = …
  · refine sum_congr rfl fun u a => ?_; sc v; rw [← sum_mul,sum_sigma]; congr 1
    --> u : ℕ × ℕ;  a : u ∈ PP g;  v : ℕ × ℕ;  x✝ : v ∈ PP g
    --> ⊢ (∑ a ∈ range 17, ∑ s ∈ range (nLr g t a), (if gid g t u.1 u.2 ≠ 0 ∧ gM g u.1 u.2 = ⟨a, s⟩.fst then L ⟨a, s⟩.fst ⟨a, s⟩.snd (gid g t u.1 u.2) else 0) * if gid g t v.1 v.2 ≠ 0 ∧ gM g v.1 v.2 = ⟨a, s⟩.fst then L ⟨a, s⟩.fst ⟨a, s⟩.snd (gid g t v.1 v.2) else 0) = un (Gm g t) u v
    rw [sum_eq_single_of_mem (gM g u.1 u.2) (by have := (F.orb g hg _ (mPP.1 a).1).1; rw [mem_range,gM]; omega) fun M _ k => by simp [k.symm]]
    --> ⊢ (∑ s ∈ range (nLr g t (gM g u.1 u.2)), (if gid g t u.1 u.2 ≠ 0 ∧ gM g u.1 u.2 = ⟨gM g u.1 u.2, s⟩.fst then L ⟨gM g u.1 u.2, s⟩.fst ⟨gM g u.1 u.2, s⟩.snd (gid g t u.1 u.2) else 0) * if gid g t v.1 v.2 ≠ 0 ∧ gM g v.1 v.2 = ⟨gM g u.1 u.2, s⟩.fst then L ⟨gM g u.1 u.2, s⟩.fst ⟨gM g u.1 u.2, s⟩.snd (gid g t v.1 v.2) else 0) = un (Gm g t) u v
    simp only [un,Gm,e,and_true]; split_ifs <;> first | omega | simp
  --> ⊢ 2 * ∑ i ∈ (range 17).sigma fun M => range (nLr g t M), ∑ u ∈ PP g, ((if gid g t u.1 u.2 ≠ 0 ∧ gM g u.1 u.2 = i.fst then L i.fst i.snd (gid g t u.1 u.2) else 0) * if i.fst = 0 then L 0 i.snd 0 else 0) * b u = …
  · congr 1; rw [sum_comm]; sc u; rw [← sum_mul,sum_sigma]; congr 1; /-> u : ℕ × ℕ;  x✝ : u ∈ PP g  ⊢ (∑ a ∈ range 17, ∑ s ∈ range (nLr g t a), (if gid g t u.1 u.2 ≠ 0 ∧ gM g u.1 u.2 = ⟨a, s⟩.fst then L ⟨a, s⟩.fst ⟨a, s⟩.snd (gid g t u.1 u.2) else 0) * if ⟨a, s⟩.fst = 0 then L 0 ⟨a, s⟩.snd 0 else 0) = if … then Lg g t 0 (gid g t u.1 u.2) 0 else 0 -/ simp [e]
  --> ⊢ ∑ x ∈ (range 17).sigma fun M => range (nLr g t M), ((if x.fst = 0 then L 0 x.snd 0 else 0) * if x.fst = 0 then L 0 x.snd 0 else 0) * d = Lg g t 0 0 0 * d
  · rw [← sum_mul,sum_sigma]; congr 1; /-> ⊢ (∑ a ∈ range 17, ∑ s ∈ range (nLr g t a), (if ⟨a, s⟩.fst = 0 then L 0 ⟨a, s⟩.snd 0 else 0) * if ⟨a, s⟩.fst = 0 then L 0 ⟨a, s⟩.snd 0 else 0) = Lg g t 0 0 0 -/ simp [e]
lemma r4 (g) (e : (ℕ × ℕ) × ℕ × ℕ → (ℕ × ℕ) × ℕ × ℕ) (f : ℕ × ℕ → ℕ × ℕ → ℝ) (i : e.Injective := by intro a b; simp only [Prod.ext_iff]; omega) (m : ∀ w ∈ PP g ×ˢ PP g, e w ∈ PP g ×ˢ PP g := by intro w; simp only [mem_product,mPP]; omega) :
    ∑ u ∈ PP g, ∑ v ∈ PP g, f (e (u,v)).1 (e (u,v)).2 = ∑ u ∈ PP g, ∑ v ∈ PP g, f u v := by
  simp only [← sum_product']; /-> ⊢ ∑ x ∈ PP g ×ˢ PP g, f (e (x.1, x.2)).1 (e (x.1, x.2)).2 = ∑ x ∈ PP g ×ˢ PP g, f x.1 x.2 -/ exact sum_nbij e m i.injOn (surjOn_of_injOn_of_card_le e m i.injOn le_rfl) fun _ _ => rfl
lemma sos (F : Facts) {g} (hg : g < 6) {P : WS 14} (h : Anti P) (n1 : hp P P = 1) (re : ∀ s x, conj (P.1 s x) = P.1 s x) :
    0 ≤ ∑ u ∈ PP g, Y0 g u.1 u.2*gam P (orb g) u.1 u.2+91*hp P (MW _ (RPi F) P)+Lg g 0 0 0 0 := by
  have g7 : g < 7 := by omega
  have a := Gm_pos F g7 0 _ _ 1 fun L c => by rw [mul_one]; /-> L : ℕ × ℕ → ℝ;  c : ℝ  ⊢ 0 ≤ ∑ u ∈ PP g, ∑ v ∈ PP g, L u * L v * ?m.95 u v - 2 * ∑ u ∈ PP g, L u * c * ?m.96 u + c * c -/ exact G0_pos h (So_eq' g) (PP g) L n1 c
  --> a : 0 ≤ ∑ u ∈ PP g, ∑ v ∈ PP g, un (Gm g 0) u v * (So g u.1 v.1 * gam P (orb g) u.2 v.2 + Gam P (orb g) u.2 v.1 u.1 v.2) - 2 * ∑ u ∈ PP g, (if gid g 0 u.1 u.2 ≠ 0 ∧ gM g u.1 u.2 = 0 then Lg g 0 0 (gid g 0 u.1 u.2) 0 else 0) * gam P (orb g) u.1 u.2 + Lg g 0 0 0 0 * 1
  have b := Gm_pos F g7 1 _ (fun _ => 0) 0 fun L c => by simp only [mul_zero,sum_const_zero,sub_zero,add_zero]; /-> L : ℕ × ℕ → ℝ;  c : ℝ  ⊢ 0 ≤ ∑ u ∈ PP g, ∑ v ∈ PP g, L u * L v * ?m.116 u v -/ exact G1_pos h (So_eq' g) (PP g) L
  --> b : 0 ≤ ∑ u ∈ PP g, ∑ v ∈ PP g, un (Gm g 1) u v * (3 / 2 * So g u.1 v.1 * gam P (orb g) u.2 v.2 - Gam P (orb g) u.2 v.1 u.1 v.2 / 2 - Gam P (orb g) u.2 v.1 v.2 u.1) - 2 * ∑ u ∈ PP g, (if gid g 1 u.1 u.2 ≠ 0 ∧ gM g u.1 u.2 = 0 then Lg g 1 0 (gid g 1 u.1 u.2) 0 else 0) * 0 + Lg g 1 0 0 0 * 0
  have d := D_bd (RP_pb 0) (RPi F) (RP_p F) P (o := orb g) (PP g) (un (Ri g)) (un (Zz g)) (fun u v => by rw [← Nat.div_eq_of_lt hg]; exact Ri_eq ..) (by norm_num) (Dpos F hg)
  --> d : ∑ u ∈ PP g, ∑ v ∈ PP g, un (Zz g) u v * Gam P (orb g) u.1 u.2 v.1 v.2 ≤ 182 * (hp P) ((MW (fun x => 1 / RP 0 x) ⋯) P)
  have sw := Gam_sw h (orb g)
  --> sw : ∀ (p q r s : ℕ), Gam P (orb g) p q r s = Gam P (orb g) q p s r
  have br (u v) (a : u ∈ PP g) (b : v ∈ PP g) : un (Gam P (orb g)) (pb g u) (pb g v) = un (Gam P (orb g)) u v := by
    have e {u} (k : u ∈ PP g) (a b s x) : (an (orb g (bar g u.2)) b (an (orb g (bar g u.1)) a P)).1 s x = conj ((an (orb g u.2) b (an (orb g u.1) a P)).1 s x) := by
      simp only [an_v,← integral_conj,map_mul,re,orb_bar F g7,mPP.1 k]
    simp only [un,pb,Gam,hp_def,e a,e b,rr,Complex.conj_re,Complex.conj_im,neg_mul_neg]
  generalize Gam P (orb g) = G at *; generalize gam P (orb g) = y at *
  --> G : ℕ → ℕ → ℕ → ℕ → ℝ
  --> d : ∑ u ∈ PP g, ∑ v ∈ PP g, un (Zz g) u v * G u.1 u.2 v.1 v.2 ≤ 182 * (hp P) ((MW (fun x => 1 / RP 0 x) ⋯) P)
  --> sw : ∀ (p q r s : ℕ), G p q r s = G q p s r
  --> br : ∀ (u v : ℕ × ℕ), u ∈ PP g → v ∈ PP g → un G (pb g u) (pb g v) = un G u v;  y : ℕ → ℕ → ℝ
  --> a : 0 ≤ ∑ u ∈ PP g, ∑ v ∈ PP g, un (Gm g 0) u v * (So g u.1 v.1 * y u.2 v.2 + G u.2 v.1 u.1 v.2) - 2 * ∑ u ∈ PP g, … * y u.1 u.2 + Lg g 0 0 0 0 * 1
  --> b : 0 ≤ ∑ u ∈ PP g, ∑ v ∈ PP g, un (Gm g 1) u v * (3 / 2 * So g u.1 v.1 * y u.2 v.2 - G u.2 v.1 u.1 v.2 / 2 - G u.2 v.1 v.2 u.1) - … + Lg g 1 0 0 0 * 0
  --> ⊢ 0 ≤ ∑ u ∈ PP g, Y0 g u.1 u.2 * y u.1 u.2 + 91 * (hp P) ((MW (fun y => 1 / RP 0 y) ⋯) P) + Lg g 0 0 0 0
  have z1 : ∑ u ∈ PP g, ∑ v ∈ PP g, un (Z1 g) (pb g u) (pb g v)*un G u v = ∑ u ∈ PP g, ∑ v ∈ PP g, un (Z1 g) u v*un G u v := by
    symm; rw [← sum_pb F g7]; refine sum_congr rfl fun u a => ?_; rw [← sum_pb F g7]; /-> u : ℕ × ℕ;  a : u ∈ PP g  ⊢ ∑ u_1 ∈ PP g, un (Z1 g) (pb g u) (pb g u_1) * un G (pb g u) (pb g u_1) = … -/ exact sum_congr rfl fun v b => by rw [br u v a b]
  have z2 := r4 g (fun w => ((w.1.2,w.1.1),w.2.2,w.2.1)) fun u v => un (Z0 g) u v*un G u v
  --> z2 : ∑ u ∈ PP g, ∑ v ∈ PP g, un (Z0 g) (((u, v).1.2, (u, v).1.1), (u, v).2.2, (u, v).2.1).1 (((u, v).1.2, (u, v).1.1), (u, v).2.2, (u, v).2.1).2 * un G (((u, v).1.2, (u, v).1.1), (u, v).2.2, (u, v).2.1).1 (((u, v).1.2, (u, v).1.1), (u, v).2.2, (u, v).2.1).2 = ∑ u ∈ PP g, ∑ v ∈ PP g, un (Z0 g) u v * un G u v
  simp only [un,fun u : ℕ × ℕ => sw u.2 u.1] at z2
  --> z2 : ∑ x ∈ PP g, ∑ v ∈ PP g, Z0 g x.2 x.1 v.2 v.1 * G x.1 x.2 v.1 v.2 = ∑ u ∈ PP g, ∑ v ∈ PP g, Z0 g u.1 u.2 v.1 v.2 * G u.1 u.2 v.1 v.2
  have z3 (t) := r4 g (fun w => ((w.1.2,w.2.1),w.1.1,w.2.2)) fun u v => Gm g t v.1 u.1 u.2 v.2*un G u v
  have z4 := r4 g (fun w => ((w.1.2,w.2.1),w.2.2,w.1.1)) fun u v => Gm g 1 v.2 u.1 u.2 v.1*un G u v
  have z5 := r4 g (fun w => ((w.1.2,w.2.2),w.1.1,w.2.1)) fun u v => (Gm g 0 v.1 u.1 v.2 u.2+3/2*Gm g 1 v.1 u.1 v.2 u.2)*So g v.1 v.2*y u.1 u.2
  have z6 : ∑ u ∈ PP g, Y0 g u.1 u.2*y u.1 u.2 = ∑ u ∈ PP g, ∑ v ∈ PP g, (Gm g 0 v.1 u.1 v.2 u.2+3/2*Gm g 1 v.1 u.1 v.2 u.2)*So g v.1 v.2*y u.1 u.2-2*∑ u ∈ PP g, Gv g u*y u.1 u.2 := by
    rw [mul_sum,← sum_sub_distrib]; refine sum_congr rfl fun u a => ?_
    --> u : ℕ × ℕ;  a : u ∈ PP g  ⊢ Y0 g u.1 u.2 * y u.1 u.2 = … - 2 * (Gv g u * y u.1 u.2)
    rw [← sum_mul,← mul_assoc,← sub_mul,Y0_eq,Y0f]; congr 1; rw [mPP] at a
    --> a : u.1 < nB g ∧ u.2 < nB g
    --> ⊢ (if om g u.1 = om g u.2 then (∑ p ∈ range (nB g), ∑ r ∈ range (nB g), if om g p = om g r then (Gm g 0 p u.1 r u.2 + 3 / 2 * Gm g 1 p u.1 r u.2) * So g p r else 0) - 2 * if gid g 0 u.1 u.2 ≠ 0 ∧ gM g u.1 u.2 = 0 then Lg g 0 0 (gid g 0 u.1 u.2) 0 else 0 else 0) = ∑ i ∈ PP g, (Gm g 0 i.1 u.1 i.2 u.2 + 3 / 2 * Gm g 1 i.1 u.1 i.2 u.2) * So g i.1 i.2 - 2 * Gv g u
    have s (p r) (e : ¬om g p = om g r) : So g p r = 0 := by rw [So_eq,Sof,if_neg e]
    by_cases e : om g u.1 = om g u.2
    --> e : om g u.1 = om g u.2
    · rw [if_pos e,PP,sum_product]; congr 1; sc p r; split_ifs with k; rfl; /-> p : ℕ;  x✝¹ : p ∈ range (nB g);  r : ℕ;  x✝ : r ∈ range (nB g);  k : ¬om g p = om g r  ⊢ 0 = (Gm g 0 (p, r).1 u.1 (p, r).2 u.2 + 3 / 2 * Gm g 1 (p, r).1 u.1 (p, r).2 u.2) * So g (p, r).1 (p, r).2 -/ simp [s _ _ k]
    --> e : ¬om g u.1 = om g u.2
    · rw [if_neg e,Gv,if_neg (by have := F.gid g hg 0 two_pos _ a.1 _ a.2; unfold gM; omega),sum_eq_zero]; /-> ⊢ 0 = 0 - 2 * 0 -/ simp
      --> ⊢ ∀ x ∈ PP g, (Gm g 0 x.1 u.1 x.2 u.2 + 3 / 2 * Gm g 1 x.1 u.1 x.2 u.2) * So g x.1 x.2 = 0
      intro v b; rw [mPP] at b; by_cases k : om g v.1 = om g v.2
      --> v : ℕ × ℕ;  b : v.1 < nB g ∧ v.2 < nB g;  k : om g v.1 = om g v.2
      --> ⊢ (Gm g 0 v.1 u.1 v.2 u.2 + 3 / 2 * Gm g 1 v.1 u.1 v.2 u.2) * So g v.1 v.2 = 0
      · simp (disch := omega) only [Gm_z F]; /-> ⊢ (0 + 3 / 2 * 0) * So g v.1 v.2 = 0 -/ simp
      --> v : ℕ × ℕ;  b : v.1 < nB g ∧ v.2 < nB g;  k : ¬om g v.1 = om g v.2
      --> ⊢ (Gm g 0 v.1 u.1 v.2 u.2 + 3 / 2 * Gm g 1 v.1 u.1 v.2 u.2) * So g v.1 v.2 = 0
      · simp [s _ _ k]
  simp only [mul_zero,sum_const_zero] at b
  --> b : 0 ≤ … - 0 + 0
  have : ∑ u ∈ PP g, ∑ v ∈ PP g, (un (Gm g 0) u v*(So g u.1 v.1*y u.2 v.2)+un (Gm g 1) u v*(3/2*So g u.1 v.1*y u.2 v.2)) = _ := Eq.trans (by sc u v; simp only [un]; ring) z5
  --> this : ∑ u ∈ PP g, ∑ v ∈ PP g, (un (Gm g 0) u v * (So g u.1 v.1 * y u.2 v.2) + un (Gm g 1) u v * (3 / 2 * So g u.1 v.1 * y u.2 v.2)) = ∑ u ∈ PP g, ∑ v ∈ PP g, (Gm g 0 v.1 u.1 v.2 u.2 + 3 / 2 * Gm g 1 v.1 u.1 v.2 u.2) * So g v.1 v.2 * y u.1 u.2
  rw [← this] at z6
  --> z6 : … = ∑ u ∈ PP g, ∑ v ∈ PP g, (un (Gm g 0) u v * (So g u.1 v.1 * y u.2 v.2) + un (Gm g 1) u v * (3 / 2 * So g u.1 v.1 * y u.2 v.2)) - 2 * ∑ u ∈ PP g, Gv g u * y u.1 u.2
  simp only [un,pb,Zz,Z1,Z0,Gv,div_mul_eq_mul_div,add_mul,sub_mul,mul_add,mul_sub,sum_add_distrib,sum_sub_distrib,← mul_div_assoc,← sum_div] at a b d z1 z2 z3 z4 z6
  --> z3 : ∀ (t : ℕ), ∑ u ∈ PP g, ∑ v ∈ PP g, Gm g t u.1 u.2 v.1 v.2 * G u.2 v.1 u.1 v.2 = ∑ u ∈ PP g, ∑ v ∈ PP g, Gm g t v.1 u.1 u.2 v.2 * G u.1 u.2 v.1 v.2
  --> z4 : ∑ u ∈ PP g, ∑ v ∈ PP g, Gm g 1 u.1 u.2 v.1 v.2 * G u.2 v.1 v.2 u.1 = ∑ u ∈ PP g, ∑ v ∈ PP g, Gm g 1 v.2 u.1 u.2 v.1 * G u.1 u.2 v.1 v.2
  --> a : 0 ≤ ∑ x ∈ PP g, ∑ x_1 ∈ PP g, Gm g 0 x.1 x.2 x_1.1 x_1.2 * (So g x.1 x_1.1 * y x.2 x_1.2) + ∑ x ∈ PP g, ∑ x_1 ∈ PP g, Gm g 0 x.1 x.2 x_1.1 x_1.2 * G x.2 x_1.1 x.1 x_1.2 - … + Lg g 0 0 0 0 * 1
  --> b : 0 ≤ (∑ i ∈ PP g, ∑ i_1 ∈ PP g, Gm g 1 i.1 i.2 i_1.1 i_1.2 * (3 * So g i.1 i_1.1 * y i.2 i_1.2)) / 2 - (∑ i ∈ PP g, ∑ i_1 ∈ PP g, Gm g 1 i.1 i.2 i_1.1 i_1.2 * G i.2 i_1.1 i.1 i_1.2) / 2 - ∑ x ∈ PP g, ∑ x_1 ∈ PP g, Gm g 1 x.1 x.2 x_1.1 x_1.2 * G x.2 x_1.1 x_1.2 x.1 - 0 + 0
  --> z6 : … = ∑ x ∈ PP g, ∑ x_1 ∈ PP g, Gm g 0 x.1 x.2 x_1.1 x_1.2 * (So g x.1 x_1.1 * y x.2 x_1.2) + (∑ i ∈ PP g, ∑ i_1 ∈ PP g, Gm g 1 i.1 i.2 i_1.1 i_1.2 * (3 * So g i.1 i_1.1 * y i.2 i_1.2)) / 2 - 2 * ∑ u ∈ PP g, (if gid g 0 u.1 u.2 ≠ 0 ∧ gM g u.1 u.2 = 0 then Lg g 0 0 (gid g 0 u.1 u.2) 0 else 0) * y u.1 u.2
  linarith [z3 0,z3 1]
lemma gam_sum (P : WS 14) (o) (n) (A : ℕ → ℕ → ℝ) : ∑ u ∈ range n ×ˢ range n, A u.1 u.2*gam P o u.1 u.2 = 14*∑ a, ∑ p ∈ range n, ∑ q ∈ range n, A p q*hp (an (o p) a P) (an (o q) a P) := by
  simp only [sum_product,gam,mul_sum]; rw [sum_comm_cycle]; sc a p q; /-> a : Fin 2;  x✝² : a ∈ univ;  p : ℕ;  x✝¹ : p ∈ range n;  q : ℕ;  x✝ : q ∈ range n  ⊢ A p q * (14 * (hp ((an (o p) a) P)) ((an (o q) a) P)) = 14 * (A p q * (hp ((an (o p) a) P)) ((an (o q) a) P)) -/ ring
lemma Eg_lo (F : Facts) {g} (hg : g < 6) {f : Cf 14 → ℝ} (h : Sm f) (pa : Pauli 7 f) (n1 : ∫ x, f x^2 = 1) (b) : b-Lg g 0 0 0 0 ≤ Eg (dKin g) (VP g) (fun y => 1/RP 0 y) b f := by
  obtain ⟨u,c,a,c1,e⟩ := spinup pa
  --> u : Sp 14 → Cf 14 → ℝ;  c : Sp 14 → ℝ
  --> a : ∀ (p : Perm (Fin 14)) (s : Fin 14 → Fin 2), pm p (sg p) (u (s ∘ ⇑p)) = u s;  c1 : ∑ s, c s ^ 2 = 1
  --> e : ∀ (s : Sp 14), ∃ p, u s = pm p (c s) f
  choose p e using e
  --> p : Sp 14 → Perm (Fin 14);  e : ∀ (s : Sp 14), u s = pm (p s) (c s) f
  have S (s) : Sm (u s) := by rw [e]; /-> ⊢ Sm (pm (p s) (c s) f) -/ exact h.pm ..
  have r := red S a (dKin g) (VP g) (fun y => 1/RP 0 y) b
  --> r : ∑ s, Eg (dKin g) (VP g) (fun y => 1 / RP 0 y) b (u s) = 14 * ∑ s, E1 (dKin g) (VP g) 0 (u s) + 91 * ∑ s, E2 (fun y => 1 / RP 0 y) 0 1 (u s) + b * ∑ s, ∫ (x : Cf 14), u s x ^ 2
  conv_lhs at r => simp only [e,Eg_pm h,← sum_mul,c1,one_mul]
  --> r : Eg (dKin g) (VP g) (fun y => 1 / RP 0 y) b f = …
  have N : ∑ s, ∫ x, u s x^2 = 1 := by simp only [e,N_pm,n1,mul_one,c1]
  obtain ⟨P,hP⟩ : ∃ P : WS 14, ∀ s x, P.1 s x = u s x := ⟨⟨fun s x => u s x,fun s => (S s).dc.ofR⟩,fun _ _ => rfl⟩
  have k := sos F hg (P := P) (fun p => by ext s x; rw [Rp_v,hP,hP,← a p s]; simp [pm]) (by rw [← N,hp_def]; simp [rr,hP,sq]) (by simp [hP])
  --> k : 0 ≤ ∑ u ∈ PP g, Y0 g u.1 u.2 * gam P (orb g) u.1 u.2 + 91 * (hp P) ((MW (fun y => 1 / RP 0 y) ⋯) P) + Lg g 0 0 0 0
  rw [show hp P (MW _ (RPi F) P) = ∑ s, E2 (fun y => 1/RP 0 y) 0 1 (u s) by rw [hp_def]; sc s; exact icg fun x => by simp only [MW_v,hP,rr,← Complex.ofReal_mul,Complex.ofReal_re,Complex.ofReal_im]; ring,PP,gam_sum] at k
  --> k : 0 ≤ 14 * ∑ a, ∑ p ∈ range (nB g), ∑ q ∈ range (nB g), Y0 g p q * (hp ((an (orb g p) a) P)) ((an (orb g q) a) P) + 91 * ∑ s, E2 (fun y => 1 / RP 0 y) 0 1 (u s) + Lg g 0 0 0 0
  have : ∑ a, ∑ p ∈ range (nB g), ∑ q ∈ range (nB g), Y0 g p q*hp (an (orb g p) a P) (an (orb g q) a P) ≤ ∑ s, E1 (dKin g) (VP g) 0 (u s) := by
    rw [scons]; refine sum_le_sum fun a _ => ?_; rw [hp_q]; refine sum_le_sum fun s _ => ?_
    --> a : Fin 2;  x✝¹ : a ∈ univ;  s : Sp 13;  x✝ : s ∈ univ
    --> ⊢ ∫ (x : Cf 13), ∑ i ∈ range (nB g), ∑ j ∈ range (nB g), Y0 g i j * rr (↑((an (orb g i) a) P) s x) (↑((an (orb g j) a) P) s x) ≤ E1 (dKin g) (VP g) 0 (u (Fin.cons a s))
    obtain ⟨d,e⟩ := E1_sl (S (Fin.cons a s)) (dKin g) (VP_pb g)
    --> d : Dc fun y => qf (dKin g) (fun x => VP g x) fun x => u (Fin.cons a s) (Fin.cons x y)
    --> e : E1 (dKin g) (fun x => VP g x) 0 (u (Fin.cons a s)) = ∫ (y : Cf 13), qf (dKin g) (fun x => VP g x) fun x => u (Fin.cons a s) (Fin.cons x y)
    rw [e]; refine imono (fun y => ?_) (qdc ..) d
    --> y : Cf 13
    --> ⊢ ∑ i ∈ range (nB g), ∑ j ∈ range (nB g), Y0 g i j * rr (↑((an (orb g i) a) P) s y) (↑((an (orb g j) a) P) s y) ≤ qf (dKin g) (fun x => VP g x) fun x => u (Fin.cons a s) (Fin.cons x y)
    simp only [an_v,hP]; /-> ⊢ ∑ x ∈ range (nB g), ∑ x_1 ∈ range (nB g), Y0 g x x_1 * rr (∫ (x_2 : Space), (starRingEnd ℂ) ((orb g x).f x_2) * ↑(u (Fin.cons a s) (Fin.cons x_2 y))) (∫ (x : Space), (starRingEnd ℂ) ((orb g x_1).f x) * ↑(u (Fin.cons a s) (Fin.cons x y))) ≤ … -/ exact onebody F hg ((S _).sl y)
  rw [r,N]; /-> ⊢ b - Lg g 0 0 0 0 ≤ 14 * ∑ s, E1 (dKin g) (VP g) 0 (u s) + 91 * ∑ s, E2 (fun y => 1 / RP 0 y) 0 1 (u s) + b * 1 -/ linarith
end
noncomputable section
open MeasureTheory Finset Real Numerics Equiv
open scoped ComplexConjugate
lemma gs {V : Type} [AddCommGroup V] [Module ℝ V] (B : V →ₗ[ℝ] V →ₗ[ℝ] ℝ) (c : ∀ x y, B x y = B y x) (n : ℕ) (e u : ℕ → V) (p : ∀ j < n, 0 < B (u j) (u j))
    (h : ∀ j < n, u j = e j-∑ i ∈ range j, (B (e j) (u i)/B (u i) (u i))•u i) : ∀ j < n, ∀ i < j, B (u j) (u i) = 0 := by
  intro j; induction' j using Nat.strong_induction_on with j ih
  --> j : ℕ;  ih : ∀ m < j, m < n → ∀ i < m, (B (u m)) (u i) = 0  ⊢ j < n → ∀ i < j, (B (u j)) (u i) = 0
  intro hj i hi; rw [h j hj]; ipx
  --> hj : j < n;  i : ℕ;  hi : i < j
  --> ⊢ (B (e j)) (u i) - ∑ x ∈ range j, (B (e j)) (u x) / (B (u x)) (u x) * (B (u x)) (u i) = 0
  rw [sum_eq_single_of_mem i (mem_range.2 hi),div_mul_cancel₀ _ (p i (by omega)).ne',sub_self]
  --> ⊢ ∀ b ∈ range j, b ≠ i → (B (e j)) (u b) / (B (u b)) (u b) * (B (u b)) (u i) = 0
  intro k hk e; rw [mem_range] at hk
  --> h : ∀ j < n, u j = e✝ j - ∑ i ∈ range j, ((B (e✝ j)) (u i) / (B (u i)) (u i)) • u i;  k : ℕ
  --> hk : k < j;  e : k ≠ i  ⊢ (B (e✝ j)) (u k) / (B (u k)) (u k) * (B (u k)) (u i) = 0
  rcases e.lt_or_gt with l|l
  --> l : k < i
  · rw [c (u k) (u i),ih i hi (by omega) k l,mul_zero]
  --> l : i < k
  · rw [ih k hk (by omega) i l,mul_zero]
lemma So6 (F : Facts) {p q} (hp : p < nB 6) (hq : q < nB 6) : So 6 p q = if p = q then 1 else 0 := by
  obtain ⟨-,l5,i0,-,-,-,-,inj⟩ := F.orb 6 (by omega) p hp
  --> l5 : ol 6 p < 5;  i0 : oi 6 p < nO 6 (ol 6 p)
  --> inj : ∀ q < nB 6, om 6 p ≠ om 6 q ∨ oi 6 p ≠ oi 6 q ∨ p = q
  obtain ⟨-,-,j0,-⟩ := F.orb 6 (by omega) q hq
  --> j0 : oi 6 q < nO 6 (ol 6 q)
  rw [So_eq,Sof]; by_cases k : om 6 p = om 6 q; swap
  --> k : ¬om 6 p = om 6 q
  --> ⊢ (if om 6 p = om 6 q then ∑ a ∈ range (nP 6 (ol 6 p)), ∑ b ∈ range (nP 6 (ol 6 p)), Co 6 (ol 6 p) a (oi 6 p) * Sa 6 (ol 6 p) a b * Co 6 (ol 6 p) b (oi 6 q) else 0) = if p = q then 1 else 0
  · rw [if_neg k,if_neg fun e => k (by rw [e])]
  --> k : om 6 p = om 6 q
  --> ⊢ (if om 6 p = om 6 q then ∑ a ∈ range (nP 6 (ol 6 p)), ∑ b ∈ range (nP 6 (ol 6 p)), Co 6 (ol 6 p) a (oi 6 p) * Sa 6 (ol 6 p) a b * Co 6 (ol 6 p) b (oi 6 q) else 0) = if p = q then 1 else 0
  rw [if_pos k,if_congr (show p = q ↔ oi 6 p = oi 6 q from ⟨fun e => by rw [e],by have := inj q hq; omega⟩) rfl rfl]
  --> ⊢ … = if oi 6 p = oi 6 q then 1 else 0
  simp only [ol,← k] at *; clear inj k; generalize om 6 p = m at *; generalize oi 6 p = i at *; generalize oi 6 q = j at *
  --> m : ℕ;  l5 : ab m < 5;  i : ℕ;  i0 : i < nO 6 (ab m);  j : ℕ;  j0 : j < nO 6 (ab m)
  --> ⊢ ∑ a ∈ range (nP 6 (ab m)), ∑ b ∈ range (nP 6 (ab m)), Co 6 (ab m) a i * Sa 6 (ab m) a b * Co 6 (ab m) b j = if i = j then 1 else 0
  obtain ⟨e,he⟩ : ∃ e : ℕ → DS, ∀ b, e b = ∑ a ∈ range (nP 6 (ab m)), dC 6 (ab m) a b•Lw (BA 6 m a) := ⟨_,fun _ => rfl⟩
  obtain ⟨u,hu⟩ : ∃ u : ℕ → DS, ∀ i, u i = ∑ b ∈ range (nO 6 (ab m)), GU (ab m) i b•e b := ⟨_,fun _ => rfl⟩
  have s (b c) : ip (e b) (e c) = S0 (ab m) b c := by simp only [he,bil_ss,S0_eq,S0f,S0a_eq,S0af,mul_sum]; sc x y; ipx; simp [ipS]; /-> x : ℕ;  x✝¹ : x ∈ range (nP 6 (ab m));  y : ℕ;  x✝ : y ∈ range (nP 6 (ab m))  ⊢ dC 6 (ab m) y c * (dC 6 (ab m) x b * Sa 6 (ab m) x y) = dC 6 (ab m) x b * (Sa 6 (ab m) x y * dC 6 (ab m) y c) -/ ring
  have n (i) : ip (u i) (u i) = GN (ab m) i := by rw [hu,bil_ss,GN]; sc x y; ipx; rw [s]; /-> x : ℕ;  x✝¹ : x ∈ range (nO 6 (ab m));  y : ℕ;  x✝ : y ∈ range (nO 6 (ab m))  ⊢ GU (ab m) i y * (GU (ab m) i x * S0 (ab m) x y) = GU (ab m) i x * S0 (ab m) x y * GU (ab m) i y -/ ring
  have o := gs ip ip_c (nO 6 (ab m)) e u (fun j h => by rw [n]; exact F.gn _ l5 j h) fun j h => by
    --> j0 : j✝ < nO 6 (ab m);  h : j < nO 6 (ab m)
    --> ⊢ u j = e j - ∑ i ∈ range j, ((ip (e j)) (u i) / (ip (u i)) (u i)) • u i
    have t (i) : ip (e j) (u i) = ∑ b ∈ range (nO 6 (ab m)), S0 (ab m) j b*GU (ab m) i b := by rw [hu]; ipx; /-> ⊢ ∑ x ∈ range (nO 6 (ab m)), GU (ab m) i x * (ip (e j)) (e x) = … -/ simp only [s,mul_comm]
    simp only [n,t,GN]; rw [hu]
    --> ⊢ ∑ b ∈ range (nO 6 (ab m)), GU (ab m) j b • e b = e j - ∑ x ∈ range j, ((∑ b ∈ range (nO 6 (ab m)), S0 (ab m) j b * GU (ab m) x b) / ∑ b ∈ range (nO 6 (ab m)), ∑ c ∈ range (nO 6 (ab m)), GU (ab m) x b * S0 (ab m) b c * GU (ab m) x c) • u x
    conv_lhs => enter [2,b]; rw [GU,if_pos h,sub_smul (R := ℝ) _ _ (e b),sum_smul (R := ℝ) (x := e b)]
    --> ⊢ ∑ b ∈ range (nO 6 (ab m)), (↑(if b = j then 1 else 0) • e b - ∑ i ∈ range j, (((∑ b ∈ range (nO 6 (ab m)), S0 (ab m) j b * GU (ab m) i b) / ∑ b ∈ range (nO 6 (ab m)), ∑ c ∈ range (nO 6 (ab m)), GU (ab m) i b * S0 (ab m) b c * GU (ab m) i c) * GU (ab m) i b) • e b) = …
    rw [sum_sub_distrib,sum_comm]; congr 1
    --> ⊢ ∑ x ∈ range (nO 6 (ab m)), ↑(if x = j then 1 else 0) • e x = e j
    · rw [sum_eq_single_of_mem j (mem_range.2 h) fun b _ k => by rw [if_neg k,Nat.cast_zero]; exact zero_smul ℝ (e b)]; /-> ⊢ ↑(if j = j then 1 else 0) • e j = e j -/ simp
    --> ⊢ ∑ y ∈ range j, ∑ x ∈ range (nO 6 (ab m)), (((∑ b ∈ range (nO 6 (ab m)), S0 (ab m) j b * GU (ab m) y b) / ∑ b ∈ range (nO 6 (ab m)), ∑ c ∈ range (nO 6 (ab m)), GU (ab m) y b * S0 (ab m) b c * GU (ab m) y c) * GU (ab m) y x) • e x = …
    · simp only [hu,smul_sum,smul_smul]
  --> o : ∀ j < nO 6 (ab m), ∀ i < j, (ip (u j)) (u i) = 0
  have c (i) (h : i < nO 6 (ab m)) : (√(GN (ab m) i))⁻¹•u i = ∑ a ∈ range (nP 6 (ab m)), Co 6 (ab m) a i•Lw (BA 6 m a) := by
    simp only [hu,he,Co,h,if_true,smul_sum,smul_smul,sum_div,sum_smul]; rw [sum_comm]; sc a b; congr 1; /-> a : ℕ;  x✝¹ : a ∈ range (nP 6 (ab m));  b : ℕ;  x✝ : b ∈ range (nO 6 (ab m))  ⊢ (√(GN (ab m) i))⁻¹ * (GU (ab m) i b * dC 6 (ab m) a b) = dC 6 (ab m) a b * GU (ab m) i b / √(GN (ab m) i) -/ ring
  trans ip ((√(GN (ab m) i))⁻¹•u i) ((√(GN (ab m) j))⁻¹•u j)
  --> ⊢ … = (ip ((√(GN (ab m) i))⁻¹ • u i)) ((√(GN (ab m) j))⁻¹ • u j)
  · rw [c i i0,c j j0,bil_ss]; sc a b; ipx; simp [ipS]; /-> a : ℕ;  x✝¹ : a ∈ range (nP 6 (ab m));  b : ℕ;  x✝ : b ∈ range (nP 6 (ab m))  ⊢ Co 6 (ab m) a i * Sa 6 (ab m) a b * Co 6 (ab m) b j = Co 6 (ab m) b j * (Co 6 (ab m) a i * Sa 6 (ab m) a b) -/ ring
  --> ⊢ (ip ((√(GN (ab m) i))⁻¹ • u i)) ((√(GN (ab m) j))⁻¹ • u j) = if i = j then 1 else 0
  ipx; rcases lt_trichotomy i j with h|h|h
  --> h : i < j  ⊢ (√(GN (ab m) j))⁻¹ * ((√(GN (ab m) i))⁻¹ * (ip (u i)) (u j)) = if i = j then 1 else 0
  · rw [ip_c,o j j0 i h]; /-> ⊢ (√(GN (ab m) j))⁻¹ * ((√(GN (ab m) i))⁻¹ * 0) = if i = j then 1 else 0 -/ simp [h.ne]
  --> h : i = j  ⊢ (√(GN (ab m) j))⁻¹ * ((√(GN (ab m) i))⁻¹ * (ip (u i)) (u j)) = if i = j then 1 else 0
  · have := F.gn _ l5 j j0; rw [h,n,if_pos rfl]; field_simp; /-> this : 0 < GN (ab m) j  ⊢ GN (ab m) j = √(GN (ab m) j) ^ 2 -/ rw [sq_sqrt this.le]
  --> h : j < i  ⊢ (√(GN (ab m) j))⁻¹ * ((√(GN (ab m) i))⁻¹ * (ip (u i)) (u j)) = if i = j then 1 else 0
  · rw [o i i0 j h]; simp [h.ne']
def spn (p : ℕ) : Fin 2 := ⟨p%2,by omega⟩
lemma spn_e (p q) : spn p = spn q ↔ p%2 = q%2 := Fin.ext_iff
lemma hS {p} (h : p ∈ range nS) : p/2 < nB 6 := by rw [mem_range,nS] at h; /-> h : p < 2 * nB 6 -/ omega
def wf : (n : ℕ) → FK →ₗ[ℝ] WS n
  | 0 => (LinearMap.proj [] : FK →ₗ[ℝ] ℝ).smulRight ⟨fun _ _ => 1,fun _ => .of_cs continuous_const (.of_compactSpace _)⟩
  | n+1 => ∑ p ∈ range nS, (te (orb 6 (p/2)) (spn p)).comp ((wf n).comp (aa p))
lemma wf_0 (G s x) : (wf 0 G).1 s x = G [] := by simp [wf]
lemma wf_s (n G) : wf (n+1) G = ∑ p ∈ range nS, te (orb 6 (p/2)) (spn p) (wf n (aa p G)) := by rw [wf,LinearMap.sum_apply]; /-> ⊢ ∑ d ∈ range nS, (te (orb 6 (d / 2)) (spn d) ∘ₗ wf n ∘ₗ aa d) G = … -/ rfl
attribute [irreducible] wf
lemma wf_v (n G s x) : (wf (n+1) G).1 s x = ∑ p ∈ range nS, (te (orb 6 (p/2)) (spn p) (wf n (aa p G))).1 s x := by simp [wf_s]
lemma wf_i (F : Facts) (n G H) : hp (wf n G) (wf n H) = n.factorial*fi nS n G H := by
  induction n generalizing G H with
  --> ⊢ (hp ((wf 0) G)) ((wf 0) H) = ↑(Nat.factorial 0) * ((fi nS 0) G) H
  | zero => simp [hp_def,wf_0,rr,fi_0,Measure.real,volume_pi]
  | succ n ih =>
    --> ih : ∀ (G H : FK), (hp ((wf n) G)) ((wf n) H) = ↑n.factorial * ((fi nS n) G) H
    --> ⊢ (hp ((wf (n + 1)) G)) ((wf (n + 1)) H) = ↑(n + 1).factorial * ((fi nS (n + 1)) G) H
    rw [wf_s,wf_s,bil_ss,Nat.factorial_succ,mul_comm (n+1)]; push_cast; rw [mul_assoc,← fi_s,mul_sum]
    --> ⊢ ∑ i ∈ range nS, ∑ j ∈ range nS, (hp ((te (orb 6 (i / 2)) (spn i)) ((wf n) ((aa i) G)))) ((te (orb 6 (j / 2)) (spn j)) ((wf n) ((aa j) H))) = ∑ i ∈ range nS, ↑n.factorial * ((fi nS n) ((aa i) G)) ((aa i) H)
    refine sum_congr rfl fun p a => ?_
    --> p : ℕ;  a : p ∈ range nS
    --> ⊢ ∑ j ∈ range nS, (hp ((te (orb 6 (p / 2)) (spn p)) ((wf n) ((aa p) G)))) … = ↑n.factorial * ((fi nS n) ((aa p) G)) ((aa p) H)
    simp only [adj,an_te (So_eq' _ _ _),map_smul,ih,spn_e,smul_eq_mul]
    --> ⊢ ∑ x ∈ range nS, (if p % 2 = x % 2 then So 6 (p / 2) (x / 2) else 0) * (↑n.factorial * ((fi nS n) ((aa p) G)) ((aa x) H)) = …
    rw [sum_eq_single_of_mem p a fun q b e => by rw [So6 F (hS a) (hS b)]; split_ifs <;> first | omega | simp]; /-> ⊢ (if p % 2 = p % 2 then So 6 (p / 2) (p / 2) else 0) * (↑n.factorial * ((fi nS n) ((aa p) G)) ((aa p) H)) = … -/ simp [So6 F (hS a) (hS a)]
lemma wf_a {n k G} (h : G ∈ Al n k) : Anti (wf n G) := by
  induction n generalizing k G with
  --> h : G ∈ Al 0 k  ⊢ Anti ((wf 0) G)
  | zero => intro p; /-> p : Perm (Fin 0)  ⊢ (Rp p) ((wf 0) G) = (wf 0) G -/ rw [Subsingleton.elim p 1,Rp_1]
  | succ n ih =>
    --> ih : ∀ {k : ℤ} {G : FK}, G ∈ Al n k → Anti ((wf n) G);  h : G ∈ Al (n + 1) k  ⊢ Anti ((wf (n + 1)) G)
    have f : Fx (wf (n+1) G) := fun p e => by simp only [wf_s,map_sum,(ih (h.1 _)).te _ _ p e]
    intro p; by_cases e : p 0 = 0; /-> p : Perm (Fin (n + 1));  e : p 0 = 0  ⊢ (Rp p) ((wf (n + 1)) G) = (wf (n + 1)) G -/ exact f p e
    --> p : Perm (Fin (n + 1));  e : ¬p 0 = 0  ⊢ (Rp p) ((wf (n + 1)) G) = (wf (n + 1)) G
    rcases n with _|n; /-> ih : ∀ {k : ℤ} {G : FK}, G ∈ Al 0 k → Anti ((wf 0) G);  h : G ∈ Al (0 + 1) k;  f : Fx ((wf (0 + 1)) G);  p : Perm (Fin (0 + 1))  ⊢ (Rp p) ((wf (0 + 1)) G) = (wf (0 + 1)) G -/ exact (e (by omega)).elim
    --> ih : ∀ {k : ℤ} {G : FK}, G ∈ Al (n + 1) k → Anti ((wf (n + 1)) G);  h : G ∈ Al (n + 1 + 1) k
    --> f : Fx ((wf (n + 1 + 1)) G);  p : Perm (Fin (n + 1 + 1))
    --> ⊢ (Rp p) ((wf (n + 1 + 1)) G) = (wf (n + 1 + 1)) G
    obtain ⟨q,a,b⟩ := f.cls p e
    --> q : Perm (Fin (n + 2));  a : (Rp q) ((wf (n + 1 + 1)) G) = (wf (n + 1 + 1)) G
    --> b : (Rp p) ((wf (n + 1 + 1)) G) = (Rp q) ((Rp (swap 0 1)) ((wf (n + 1 + 1)) G))
    rw [b,show Rp (swap 0 1) (wf (n+1+1) G) = wf (n+1+1) G from ?_,a]
    --> ⊢ (Rp (swap 0 1)) ((wf (n + 1 + 1)) G) = (wf (n + 1 + 1)) G
    simp only [wf_s,map_sum,te_sw]; rw [sum_comm]; sc p q; rw [h.2 q p]; /-> e : ¬p✝ 0 = 0;  a : (Rp q✝) ((wf (n + 1 + 1)) G) = (wf (n + 1 + 1)) G;  b : (Rp p✝) ((wf (n + 1 + 1)) G) = (Rp q✝) ((Rp (swap 0 1)) ((wf (n + 1 + 1)) G));  p : ℕ;  x✝¹ : p ∈ range nS;  q : ℕ;  x✝ : q ∈ range nS  ⊢ -(te (orb 6 (p / 2)) (spn p)) ((te (orb 6 (q / 2)) (spn q)) ((wf n) ((aa p) ((aa q) G)))) = (te (orb 6 (p / 2)) (spn p)) ((te (orb 6 (q / 2)) (spn q)) ((wf n) (-(aa p) ((aa q) G)))) -/ simp only [map_neg]
lemma wf_z {n k G} (h : G ∈ Al n k) (s : Sp n) (e : ∑ i, ((s i).val:ℤ) ≠ k) (x) : (wf n G).1 s x = 0 := by
  induction n generalizing k G with
  --> h : G ∈ Al 0 k;  s : Sp 0;  x : Cf 0  ⊢ ↑((wf 0) G) s x = 0
  | zero => simp [wf_0,h.1 (by simpa using e.symm)]
  | succ n ih =>
    --> ih : ∀ {k : ℤ} {G : FK}, G ∈ Al n k → ∀ (s : Sp n), ∑ i, ↑↑(s i) ≠ k → ∀ (x : Cf n), ↑((wf n) G) s x = 0
    --> h : G ∈ Al (n + 1) k;  s : Sp (n + 1);  x : Cf (n + 1)  ⊢ ↑((wf (n + 1)) G) s x = 0
    rw [wf_v]; refine sum_eq_zero fun p _ => ?_; rw [te_v]; split_ifs with a; swap; /-> p : ℕ;  x✝ : p ∈ range nS;  a : ¬s 0 = spn p  ⊢ 0 = 0 -/ rfl
    --> p : ℕ;  x✝ : p ∈ range nS;  a : s 0 = spn p
    --> ⊢ (orb 6 (p / 2)).f (x 0) * ↑((wf n) ((aa p) G)) (Fin.tail s) (Fin.tail x) = 0
    rw [ih (h.1 p),mul_zero]; rw [Fin.sum_univ_succ,a] at e; simp only [Fin.tail,spn] at *; /-> e : ↑(p % 2) + ∑ i, ↑↑(s i.succ) ≠ k;  a : s 0 = ⟨p % 2, ⋯⟩  ⊢ ∑ i, ↑↑(s i.succ) ≠ k - ↑p % 2 -/ omega
def oz (p : ℕ) (z : ℂ) : LS := ((z.re-z.im)/2)•ob 6 p+((z.re+z.im)/2)•ob 6 (bar 6 p)
lemma oz_v (F : Facts) {p} (h : p < nB 6) (z x) : (Lw (oz p z)).1 x = ((orb 6 p).f x*z).re := by
  simp [oz,ob_v,orb_bar F (by omega) h]; /-> ⊢ (z.re - z.im) / 2 * (((orb 6 p).f x).re + ((orb 6 p).f x).im) + (z.re + z.im) / 2 * (((orb 6 p).f x).re + -((orb 6 p).f x).im) = ((orb 6 p).f x).re * z.re - ((orb 6 p).f x).im * z.im -/ ring
lemma wf_sm (F : Facts) (n G s) (z : ℂ) : Sm fun x => (z*(wf n G).1 s x).re := by
  induction n generalizing G z with
  --> s : Sp 0  ⊢ Sm fun x => (z * ↑((wf 0) G) s x).re
  | zero => simp only [wf_0]; /-> ⊢ Sm fun x => (z * ↑(G [])).re -/ exact .of_cs contDiff_const (.of_compactSpace _)
  | succ n ih =>
    --> ih : ∀ (G : FK) (s : Sp n) (z : ℂ), Sm fun x => (z * ↑((wf n) G) s x).re;  s : Sp (n + 1)
    --> ⊢ Sm fun x => (z * ↑((wf (n + 1)) G) s x).re
    simp only [wf_v,mul_sum,Complex.re_sum,te_v,sum_range]; refine .sum _ fun p => ?_
    --> p : Fin nS
    --> ⊢ Sm fun x => (z * if s 0 = spn ↑p then (orb 6 (↑p / 2)).f (x 0) * ↑((wf n) ((aa ↑p) G)) (Fin.tail s) (Fin.tail x) else 0).re
    split_ifs; swap; /-> h✝ : ¬s 0 = spn ↑p  ⊢ Sm fun x => (z * 0).re -/ simpa using Sm.zero
    --> h✝ : s 0 = spn ↑p
    --> ⊢ Sm fun x => (z * ((orb 6 (↑p / 2)).f (x 0) * ↑((wf n) ((aa ↑p) G)) (Fin.tail s) (Fin.tail x))).re
    refine (congrArg Sm (funext fun x => ?_)).mpr (((LS.is (oz (p/2) z)).s.ht (ih (aa p G) (Fin.tail s) 1)).sub ((LS.is (oz (p/2) (z*.I))).s.ht (ih (aa p G) (Fin.tail s) .I)))
    --> x : Cf (n + 1)
    --> ⊢ … = ↑(Lw (oz (↑p / 2) z)) (x 0) * (1 * ↑((wf n) ((aa ↑p) G)) (Fin.tail s) (Fin.tail x)).re - ↑(Lw (oz (↑p / 2) (z * Complex.I))) (x 0) * (Complex.I * ↑((wf n) ((aa ↑p) G)) (Fin.tail s) (Fin.tail x)).re
    simp [oz_v F (hS (mem_range.2 p.2))]; ring
lemma oz_H (F : Facts) {p q} (a : p < nB 6) (b : q < nB 6) (z w) : ip (HH 6 (oz p (1*z))) (Lw (oz q (1*w)))+ip (HH 6 (oz p (.I*z))) (Lw (oz q (.I*w))) = Ho 6 p q*rr z w := by
  obtain ⟨p1,p2,p3⟩ := bar_o F (by omega) a; obtain ⟨q1,q2,q3⟩ := bar_o F (by omega) b
  --> p1 : ol 6 (bar 6 p) = ol 6 p;  p2 : oi 6 (bar 6 p) = oi 6 p;  p3 : om 6 (bar 6 p) + om 6 p = 16
  --> q1 : ol 6 (bar 6 q) = ol 6 q;  q2 : oi 6 (bar 6 q) = oi 6 q;  q3 : om 6 (bar 6 q) + om 6 q = 16
  have e : Ho 6 (bar 6 p) (bar 6 q) = Ho 6 p q := by simp only [Ho_eq,Hof,p1,p2,q2]; /-> ⊢ (if om 6 (bar 6 p) = om 6 (bar 6 q) then ∑ x ∈ range (nP 6 (ol 6 p)), ∑ x_1 ∈ range (nP 6 (ol 6 p)), Co 6 (ol 6 p) x (oi 6 p) * Ha 6 (ol 6 p) x x_1 * Co 6 (ol 6 p) x_1 (oi 6 q) else 0) = if om 6 p = om 6 q then ∑ a ∈ range (nP 6 (ol 6 p)), ∑ b ∈ range (nP 6 (ol 6 p)), Co 6 (ol 6 p) a (oi 6 p) * Ha 6 (ol 6 p) a b * Co 6 (ol 6 p) b (oi 6 q) else 0 -/ exact if_congr (by omega) rfl rfl
  have f : Ho 6 (bar 6 p) q = Ho 6 p (bar 6 q) := by simp only [Ho_eq,Hof,p1,p2,q2]; /-> ⊢ (if om 6 (bar 6 p) = om 6 q then ∑ x ∈ range (nP 6 (ol 6 p)), ∑ x_1 ∈ range (nP 6 (ol 6 p)), Co 6 (ol 6 p) x (oi 6 p) * Ha 6 (ol 6 p) x x_1 * Co 6 (ol 6 p) x_1 (oi 6 q) else 0) = if om 6 p = om 6 (bar 6 q) then ∑ x ∈ range (nP 6 (ol 6 p)), ∑ x_1 ∈ range (nP 6 (ol 6 p)), Co 6 (ol 6 p) x (oi 6 p) * Ha 6 (ol 6 p) x x_1 * Co 6 (ol 6 p) x_1 (oi 6 q) else 0 -/ exact if_congr (by omega) rfl rfl
  unfold oz; ipx; simp only [ob_H,e,f]; simp [rr]; /-> ⊢ (w.re - w.im) / 2 * ((z.re - z.im) / 2 * Ho 6 p q + (z.re + z.im) / 2 * Ho 6 p (bar 6 q)) + (w.re + w.im) / 2 * ((z.re - z.im) / 2 * Ho 6 p (bar 6 q) + (z.re + z.im) / 2 * Ho 6 p q) + ((-w.im - w.re) / 2 * ((-z.im - z.re) / 2 * Ho 6 p q + (-z.im + z.re) / 2 * Ho 6 p (bar 6 q)) + (-w.im + w.re) / 2 * ((-z.im - z.re) / 2 * Ho 6 p (bar 6 q) + (-z.im + z.re) / 2 * Ho 6 p q)) = Ho 6 p q * (z.re * w.re + z.im * w.im) -/ ring
def pt {n} (z : ℂ) (P : WS n) (s : Sp n) (x : Cf n) := (z*P.1 s x).re
lemma wf_E1 (F : Facts) (n G) : ∑ s, E1 (dKin 6) (VP 6) 0 (pt 1 (wf (n+1) G) s)+∑ s, E1 (dKin 6) (VP 6) 0 (pt .I (wf (n+1) G) s) = ∑ p ∈ range nS, ∑ r ∈ range nS, (if p%2 = r%2 then Ho 6 (p/2) (r/2) else 0)*hp (wf n (aa p G)) (wf n (aa r G)) := by
  trans ∑ a, ∑ p ∈ (range nS).filter (a = spn ·), ∑ r ∈ (range nS).filter (a = spn ·), Ho 6 (p/2) (r/2)*hp (wf n (aa p G)) (wf n (aa r G)); swap
  --> ⊢ ∑ a, ∑ p ∈ range nS with a = spn p, ∑ r ∈ range nS with a = spn r, Ho 6 (p / 2) (r / 2) * … = ∑ p ∈ range nS, ∑ r ∈ range nS, (if p % 2 = r % 2 then Ho 6 (p / 2) (r / 2) else 0) * (hp ((wf n) ((aa p) G))) ((wf n) ((aa r) G))
  · simp only [sum_filter]; rw [sum_comm]; /-> ⊢ (∑ y ∈ range nS, ∑ x, if x = spn y then ∑ a ∈ range nS, if x = spn a then Ho 6 (y / 2) (a / 2) * (hp ((wf n) ((aa y) G))) ((wf n) ((aa a) G)) else 0 else 0) = … -/ simp [spn_e]
  --> ⊢ … = ∑ a, ∑ p ∈ range nS with a = spn p, ∑ r ∈ range nS with a = spn r, Ho 6 (p / 2) (r / 2) * …
  rw [← sum_add_distrib,scons]; sc a; rw [hp_q]; sc s
  --> a : Fin 2;  x✝¹ : a ∈ univ;  s : Sp n;  x✝ : s ∈ univ
  --> ⊢ E1 (dKin 6) (VP 6) 0 (pt 1 ((wf (n + 1)) G) (Fin.cons a s)) + E1 (dKin 6) (VP 6) 0 (pt Complex.I ((wf (n + 1)) G) (Fin.cons a s)) = ∫ (x : Cf n), ∑ i ∈ range nS with a = spn i, ∑ j ∈ range nS with a = spn j, Ho 6 (i / 2) (j / 2) * rr (↑((wf n) ((aa i) G)) s x) (↑((wf n) ((aa j) G)) s x)
  have e (z) := E1_sl (f := pt z (wf (n+1) G) (Fin.cons a s)) (wf_sm F _ _ _ z) (dKin 6) (VP_pb 6)
  --> e : ∀ (z : ℂ), (Dc fun y => qf (dKin 6) (fun x => VP 6 x) fun x => pt z ((wf (n + 1)) G) (Fin.cons a s) (Fin.cons x y)) ∧ E1 (dKin 6) (fun x => VP 6 x) 0 (pt z ((wf (n + 1)) G) (Fin.cons a s)) = ∫ (y : Cf n), qf (dKin 6) (fun x => VP 6 x) fun x => pt z ((wf (n + 1)) G) (Fin.cons a s) (Fin.cons x y)
  rw [(e _).2,(e _).2,← iadd (e _).1 (e _).1]; refine icg fun y => ?_
  --> y : Cf n
  --> ⊢ ((qf (dKin 6) (fun x => VP 6 x) fun x => pt 1 ((wf (n + 1)) G) (Fin.cons a s) (Fin.cons x y)) + qf (dKin 6) (fun x => VP 6 x) fun x => pt Complex.I ((wf (n + 1)) G) (Fin.cons a s) (Fin.cons x y)) = ∑ i ∈ range nS with a = spn i, ∑ j ∈ range nS with a = spn j, Ho 6 (i / 2) (j / 2) * rr (↑((wf n) ((aa i) G)) s y) (↑((wf n) ((aa j) G)) s y)
  have k (z) : (fun x => pt z (wf (n+1) G) (Fin.cons a s) (Fin.cons x y)) = (Lw (∑ p ∈ (range nS).filter (a = spn ·), oz (p/2) (z*(wf n (aa p G)).1 s y))).1 := by
    ext x; simp only [pt,wf_v,te_v,Fin.cons_zero,Fin.tail_cons,← sum_filter,mul_sum,Complex.re_sum,map_sum,Submodule.coe_sum,Finset.sum_apply]
    --> x : Space
    --> ⊢ ∑ i ∈ range nS with a = spn i, (z * ((orb 6 (i / 2)).f x * ↑((wf n) ((aa i) G)) s y)).re = ∑ c ∈ range nS with a = spn c, ↑(Lw (oz (c / 2) (z * ↑((wf n) ((aa c) G)) s y))) x
    exact sum_congr rfl fun p h => by rw [oz_v F (hS (mem_filter.1 h).1),mul_left_comm]
  rw [k,k,qf_L _ _ (VP_pb 6),qf_L _ _ (VP_pb 6),← HH]; simp only [map_sum Lw,map_sum (HH 6),bil_ss,← sum_add_distrib]
  --> ⊢ ∑ x ∈ range nS with a = spn x, ∑ x_1 ∈ range nS with a = spn x_1, ((ip ((HH 6) (oz (x / 2) (1 * ↑((wf n) ((aa x) G)) s y)))) (Lw (oz (x_1 / 2) (1 * ↑((wf n) ((aa x_1) G)) s y))) + (ip ((HH 6) (oz (x / 2) (Complex.I * ↑((wf n) ((aa x) G)) s y)))) (Lw (oz (x_1 / 2) (Complex.I * ↑((wf n) ((aa x_1) G)) s y)))) = …
  exact sum_congr rfl fun p u => sum_congr rfl fun q v => oz_H F (hS (mem_filter.1 u).1) (hS (mem_filter.1 v).1) _ _
def Ws (p q r s : ℕ) := if p%2 = r%2 ∧ q%2 = s%2 then Ri 6 (p/2) (q/2) (r/2) (s/2) else 0
lemma pt_E2 {n W} (h : Pb W) (P : WS (n+2)) : ∑ s, E2 W 0 1 (pt 1 P s)+∑ s, E2 W 0 1 (pt .I P s) = hp P (MW W h P) := by
  rw [← sum_add_distrib,hp_def]; sc s
  --> s : Sp (n + 2);  x✝ : s ∈ univ
  --> ⊢ E2 W 0 1 (pt 1 P s) + E2 W 0 1 (pt Complex.I P s) = ∫ (x : Cf (n + 2)), rr (↑P s x) (↑((MW W h) P) s x)
  have d (z : ℂ) := ((wdc P s).mul (.const z)).re.sq.mul (h.comp ((Pb.app 0).sub (Pb.app 1)))
  --> d : ∀ (z : ℂ), Dc fun x => W (x 0 - x 1) * (z * ↑P s x).re ^ 2
  refine (iadd (d 1) (d .I)).symm.trans (icg fun x => ?_); simp [MW_v,rr]; /-> x : Cf (n + 2)  ⊢ W (x 0 - x 1) * (↑P s x).re ^ 2 + W (x 0 - x 1) * (↑P s x).im ^ 2 = (↑P s x).re * (W (x 0 - x 1) * (↑P s x).re) + (↑P s x).im * (W (x 0 - x 1) * (↑P s x).im) -/ ring
lemma wf_E2 (n G) : hp (wf (n+2) G) (MW _ (RP_pb 1) (wf (n+2) G)) = ∑ p ∈ range nS, ∑ q ∈ range nS, ∑ r ∈ range nS, ∑ s ∈ range nS, Ws p q r s*hp (wf n (aa q (aa p G))) (wf n (aa s (aa r G))) := by
  simp only [wf_s,map_sum (te _ _),map_sum (MW _ _),bil_ss]; sc p; rw [sum_comm]; sc q r s
  --> p : ℕ;  x✝³ : p ∈ range nS;  q : ℕ;  x✝² : q ∈ range nS;  r : ℕ;  x✝¹ : r ∈ range nS;  s : ℕ
  --> x✝ : s ∈ range nS
  --> ⊢ (hp ((te (orb 6 (p / 2)) (spn p)) ((te (orb 6 (q / 2)) (spn q)) ((wf n) ((aa q) ((aa p) G)))))) ((MW (fun x => RP 1 x) ⋯) ((te (orb 6 (r / 2)) (spn r)) ((te (orb 6 (s / 2)) (spn s)) ((wf n) ((aa s) ((aa r) G)))))) = …
  rw [MW_te _ (Ri_eq 6 _ _ _ _)]; /-> ⊢ (if spn p = spn r ∧ spn q = spn s then Ri 6 (p / 2) (q / 2) (r / 2) (s / 2) else 0) * … = Ws p q r s * (hp ((wf n) ((aa q) ((aa p) G)))) ((wf n) ((aa s) ((aa r) G))) -/ simp only [Ws,spn_e]
lemma tt_z (a b i j) (h : ¬(14 ≤ a ∧ 14 ≤ b ∧ a < nS ∧ b < nS ∧ i < 14 ∧ j < 14 ∧ a%2+b%2 = i%2+j%2)) : tt a b i j = 0 := if_neg (by omega)
lemma tt_k (F : Facts) : Tk tt := by
  have h (a b i j) : tt a b i j = -tt b a i j ∧ tt a b i j = -tt a b j i := by
    by_cases e : a < nS ∧ b < nS ∧ i < 14 ∧ j < 14
    --> e : a < nS ∧ b < nS ∧ i < 14 ∧ j < 14
    · exact F.tt.2 a e.1 b e.2.1 i e.2.2.1 j e.2.2.2
    --> e : ¬(a < nS ∧ b < nS ∧ i < 14 ∧ j < 14)
    · simp (disch := omega) only [tt_z]; /-> ⊢ 0 = -0 ∧ 0 = -0 -/ simp
  exact ⟨fun a b => ⟨fun i j => (h a b i j).2,fun _ _ _ => tt_z _ _ _ _ (by omega)⟩,fun a b i j => (h a b i j).1,fun _ _ _ _ _ => tt_z _ _ _ _ (by omega)⟩
lemma tA_e (F : Facts) : tA = cA tt := by
  ext p q r s; have k := fun a b => ((tt_k F).a a b).s
  --> p q r s : ℕ;  k : ∀ (a b i j : ℕ), tt a b i j = -tt a b j i  ⊢ tA p q r s = cA tt p q r s
  rw [cA,tri _ _ fun i j => by rw [k p q i,k r s i]; ring,tA,mul_sum]; sc i
  --> i : ℕ;  x✝ : i ∈ range 14
  --> ⊢ (2 * ∑ j ∈ range i, if Numerics.mk p q i j = 1 then tt p q i j * tt r s i j else 0) = tt p q i i * tt r s i i + 2 * ∑ j ∈ range i, tt p q i j * tt r s i j
  rw [show tt p q i i = 0 by linarith [k p q i i],zero_mul,zero_add]; congr 1; sc j; split_ifs with e; rfl; /-> j : ℕ;  x✝ : j ∈ range i;  e : ¬Numerics.mk p q i j = 1  ⊢ 0 = tt p q i j * tt r s i j -/ simp [tt,e]
lemma tB_e : tB = cB nS tt := by ext p q r s; unfold tB cB; /-> p q r s : ℕ  ⊢ (if q < 14 ∧ s < 14 then ∑ b ∈ range nS, ∑ j ∈ range 14, tt p b s j * tt r b q j else 0) = ∑ b ∈ range nS, ∑ j ∈ range 14, tt p b s j * tt r b q j -/ by_cases a : q < 14 <;> by_cases b : s < 14 <;> simp [a,b,tt_z]
lemma tC_e : tC = cC nS tt := by
  ext p q r s; unfold tC cC; split_ifs with h; /-> p q r s : ℕ;  h : p < 14 ∧ q < 14 ∧ r < 14 ∧ s < 14  ⊢ ∑ a ∈ range nS, ∑ b ∈ range nS, tt a b r s * tt a b p q = ∑ a ∈ range nS, ∑ b ∈ range nS, tt a b r s * tt a b p q -/ rfl
  --> p q r s : ℕ;  h : ¬(p < 14 ∧ q < 14 ∧ r < 14 ∧ s < 14)
  --> ⊢ 0 = ∑ a ∈ range nS, ∑ b ∈ range nS, tt a b r s * tt a b p q
  simp only [not_and_or] at h; /-> h : ¬p < 14 ∨ ¬q < 14 ∨ ¬r < 14 ∨ ¬s < 14 -/ rcases h with h|h|h|h <;> simp [h,tt_z]
lemma go_e : go = cO nS tt := by ext p r; simp only [go,tC_e,cC,cO,cB]; /-> p r : ℕ  ⊢ ∑ x ∈ range 14, ∑ a ∈ range nS, ∑ b ∈ range nS, tt a b r x * tt a b p x = ∑ a ∈ range nS, ∑ b ∈ range nS, ∑ j ∈ range 14, tt a b r j * tt a b p j -/ exact sum_comm_cycle.symm
lemma gv_e (F : Facts) : gv = cV nS tt := by ext; /-> x✝¹ x✝ : ℕ  ⊢ gv x✝¹ x✝ = cV nS tt x✝¹ x✝ -/ simp only [gv,tA_e F,cV]
lemma nT_e (F : Facts) : nT = cN nS tt := by simp only [nT,gv_e F,cN]
lemma dl_e : dl = de := by ext; /-> x✝¹ x✝ : ℕ  ⊢ dl x✝¹ x✝ = de x✝¹ x✝ -/ simp [dl,de]
lemma gx_e (F : Facts) : gx = cX nS tt := by
  ext p q r s; simp only [gx,cX,dl_e,gv_e F,go_e,← tB_e]; split_ifs with h; /-> p q r s : ℕ;  h : q < 14 ∧ s < 14  ⊢ de q s * (8 * cV nS tt p r - 8 * cO nS tt p r) - 16 * tB p q r s = de q s * (8 * cV nS tt p r - 8 * cO nS tt p r) - 16 * tB p q r s -/ rfl
  --> p q r s : ℕ;  h : ¬(q < 14 ∧ s < 14)
  --> ⊢ 0 = de q s * (8 * cV nS tt p r - 8 * cO nS tt p r) - 16 * tB p q r s
  rw [tB,if_neg h,de,if_neg (by omega)]; /-> ⊢ 0 = 0 * (8 * cV nS tt p r - 8 * cO nS tt p r) - 16 * 0 -/ simp
lemma asum (n : ℕ) (w y : ℕ → ℕ → ℝ) (h : ∀ i j, y i j = -y j i) : ∑ i ∈ range n, ∑ j ∈ range n, w i j*y i j = ∑ i ∈ range n, ∑ j ∈ range i, (w i j-w j i)*y i j := by
  rw [tri2]; sc i; rw [show y i i = 0 by linarith [h i i],mul_zero,zero_add]; sc j; rw [h j i]; /-> i : ℕ;  x✝¹ : i ∈ range n;  j : ℕ;  x✝ : j ∈ range i  ⊢ w i j * y i j + w j i * -y i j = (w i j - w j i) * y i j -/ ring
lemma spin7 (s : Sp 14) (h : ∑ i, ((s i).val:ℤ) = 7) : ∃ p : Perm _, s ∘ p = s0 := by
  have a (k : Fin 2) : Fintype.card {i // s0 i = k} = Fintype.card {i // s i = k} := by
    rw [show Fintype.card {i // s0 i = k} = 7 by revert k; decide,Fintype.card_subtype,card_filter]
    --> ⊢ 7 = ∑ i, if s i = k then 1 else 0
    have e : ∀ j k : Fin 2, ((if j = k then 1 else 0:ℕ):ℤ) = 1-k.val+(2*k.val-1)*j.val := by decide
    apply Nat.cast_injective (R := ℤ); rw [Nat.cast_sum]; simp only [e,sum_add_distrib,← mul_sum,h]; simp; /-> ⊢ 7 = 14 - 14 * ↑↑k + (2 * ↑↑k - 1) * 7 -/ ring
  exact ⟨Equiv.ofFiberEquiv fun k => Fintype.equivOfCardEq (a k),funext (Equiv.ofFiberEquiv_map _)⟩
lemma upper (F : Facts) : ∃ b : ℝ, b = Enuc 6-(-93.3168) ∧ ¬∀ f : Cf 14 → ℝ, Sm f → Pauli 7 f → 0 ≤ Eg (dKin 6) (VP 6) (RP 1) b f := by
  refine ⟨_,rfl,fun H => ?_⟩
  --> H : ∀ (f : Cf 14 → ℝ), Sm f → Pauli 7 f → 0 ≤ Eg (dKin 6) (VP 6) (RP 1) (Enuc 6 - -93.3168) f
  --> ⊢ False
  have m := CI_m (m := nS) (t := tt) fun a b i j h => tt_z _ _ _ _ (by omega)
  --> m : CI nS tt ∈ Al 14 7
  have c0 := CI_0 (tt_k F) F.tt.1; have c1 := @CI_1 _ _ (tt_k F) F.tt.1; have c2 := @CI_2 _ _ (tt_k F) F.tt.1
  --> c0 : ((fi nS 14) (CI nS tt)) (CI nS tt) = cN nS tt
  --> c1 : ∀ {p r : ℕ}, p < nS → r < nS → ((fi nS 13) ((aa p) (CI nS tt))) ((aa r) (CI nS tt)) = de p r * cN nS tt + 8 * cV nS tt p r - 8 * cO nS tt p r
  --> c2 : ∀ {p q r s : ℕ}, p < nS → q < nS → r < nS → s < nS → ((fi nS 12) ((aa q) ((aa p) (CI nS tt)))) ((aa s) ((aa r) (CI nS tt))) = (de p r * de q s - de p s * de q r) * cN nS tt + 8 * cA tt p q r s + 8 * cC nS tt p q r s - 4 * tt p q r s - 4 * tt r s p q + cX nS tt p q r s - cX nS tt p q s r - cX nS tt q p r s + cX nS tt q p s r
  simp only [← nT_e F,← dl_e,← gv_e F,← go_e,← gx_e F,← tA_e F,← tC_e] at c0 c1 c2
  --> c0 : ((fi nS 14) (CI nS tt)) (CI nS tt) = nT
  --> c1 : ∀ {p r : ℕ}, p < nS → r < nS → … = dl p r * nT + 8 * gv p r - 8 * go p r
  --> c2 : ∀ {p q r s : ℕ}, p < nS → q < nS → r < nS → s < nS → … = (dl p r * dl q s - dl p s * dl q r) * nT + 8 * tA p q r s + 8 * tC p q r s - 4 * tt p q r s - 4 * tt r s p q + gx p q r s - gx p q s r - gx q p r s + gx q p s r
  generalize CI nS tt = G at *
  --> G : FK;  m : G ∈ Al 14 7;  c0 : ((fi nS 14) G) G = nT
  --> c1 : ∀ {p r : ℕ}, p < nS → r < nS → ((fi nS 13) ((aa p) G)) ((aa r) G) = dl p r * nT + 8 * gv p r - 8 * go p r
  --> c2 : ∀ {p q r s : ℕ}, p < nS → q < nS → r < nS → s < nS → ((fi nS 12) ((aa q) ((aa p) G))) ((aa s) ((aa r) G)) = …
  have S (z s) : Sm (pt z (wf 14 G) s) := wf_sm F ..
  have A (z) (p : Perm _) (s) : pm p (sg p) (pt z (wf 14 G) (s ∘ p)) = pt z (wf 14 G) s := by
    conv_rhs => rw [← wf_a m p]
    --> ⊢ pm p (sg p) (pt z ((wf 14) G) (s ∘ ⇑p)) = pt z ((Rp p) ((wf 14) G)) s
    ext x; simp [pm,pt,Rp_v]; /-> x : Cf 14  ⊢ sg p * (z.re * (↑((wf 14) G) (s ∘ ⇑p) (x ∘ ⇑p)).re - z.im * (↑((wf 14) G) (s ∘ ⇑p) (x ∘ ⇑p)).im) = z.re * (sg p * (↑((wf 14) G) (s ∘ ⇑p) (x ∘ ⇑p)).re) - z.im * (sg p * (↑((wf 14) G) (s ∘ ⇑p) (x ∘ ⇑p)).im) -/ ring
  have P (z) := sum_nonneg (s := univ) fun s _ => show 0 ≤ Eg (dKin 6) (VP 6) (RP 1) (Enuc 6-(-93.3168)) (pt z (wf 14 G) s) by
    by_cases e : ∑ i, ((s i).val:ℤ) = 7
    --> e : ∑ i, ↑↑(s i) = 7
    · obtain ⟨p,e⟩ := spin7 s e
      --> p : Perm (Fin 14);  e : s ∘ ⇑p = s0
      rw [← A z p,Eg_pm (S _ _),sg_s,one_mul,e]; refine H _ (S _ _) fun i j a b x => ?_
      --> i j : Fin 14;  a : i ≠ j;  b : ↑i < 7 ↔ ↑j < 7;  x : Fin 14 → Space
      --> ⊢ pt z ((wf 14) G) s0 (x ∘ ⇑(swap i j)) = -pt z ((wf 14) G) s0 x
      have := congrFun (A z (swap i j) s0) x
      --> this : pm (swap i j) (sg (swap i j)) (pt z ((wf 14) G) (s0 ∘ ⇑(swap i j))) x = pt z ((wf 14) G) s0 x
      rw [s0_sw ((s0_eq i j).2 b),pm,sg_w a] at this; /-> this : -1 * pt z ((wf 14) G) s0 (x ∘ ⇑(swap i j)) = pt z ((wf 14) G) s0 x -/ linarith
    --> e : ¬∑ i, ↑↑(s i) = 7
    · exact H _ (S _ _) fun i j _ _ x => by simp [pt,wf_z m s e]
  --> P : ∀ (z : ℂ), 0 ≤ ∑ i, Eg (dKin 6) (VP 6) (RP 1) (Enuc 6 - -93.3168) (pt z ((wf 14) G) i)
  replace P := fun z => (P z).trans (red (S z) (A z) _ _ _ _).le
  --> P : ∀ (z : ℂ), 0 ≤ 14 * ∑ s, E1 (dKin 6) (VP 6) 0 (pt z ((wf 14) G) s) + 91 * ∑ s, E2 (RP 1) 0 1 (pt z ((wf 14) G) s) + (Enuc 6 - -93.3168) * ∑ s, ∫ (x : Cf 14), pt z ((wf 14) G) s x ^ 2
  have e1 := wf_E1 F 13 G
  --> e1 : ∑ s, E1 (dKin 6) (VP 6) 0 (pt 1 ((wf (13 + 1)) G) s) + ∑ s, E1 (dKin 6) (VP 6) 0 (pt Complex.I ((wf (13 + 1)) G) s) = ∑ p ∈ range nS, ∑ r ∈ range nS, (if p % 2 = r % 2 then Ho 6 (p / 2) (r / 2) else 0) * (hp ((wf 13) ((aa p) G))) ((wf 13) ((aa r) G))
  have e2 := (pt_E2 (RP_pb 1) (wf (12+2) G)).trans (wf_E2 12 G)
  --> e2 : ∑ s, E2 (fun x => RP 1 x) 0 1 (pt 1 ((wf (12 + 2)) G) s) + ∑ s, E2 (fun x => RP 1 x) 0 1 (pt Complex.I ((wf (12 + 2)) G) s) = ∑ p ∈ range nS, ∑ q ∈ range nS, ∑ r ∈ range nS, ∑ s ∈ range nS, Ws p q r s * (hp ((wf 12) ((aa q) ((aa p) G)))) ((wf 12) ((aa s) ((aa r) G)))
  have e0 := pt_E2 (n := 12) (.const 1) (wf 14 G)
  --> e0 : ∑ s, E2 (fun x => 1) 0 1 (pt 1 ((wf 14) G) s) + ∑ s, E2 (fun x => 1) 0 1 (pt Complex.I ((wf 14) G) s) = (hp ((wf 14) G)) ((MW (fun x => 1) ⋯) ((wf 14) G))
  rw [show MW (n := 12) _ (.const 1) (wf 14 G) = wf 14 G by ext s x; simp [MW_v]] at e0
  --> e0 : … = (hp ((wf 14) G)) ((wf 14) G)
  simp only [E2,PE,one_mul,wf_i F,Nat.reduceAdd,c0] at e0
  --> e0 : (∑ s, ∫ (x : Cf 14), pt 1 ((wf 14) G) s x ^ 2) + ∑ s, ∫ (x : Cf 14), pt Complex.I ((wf 14) G) s x ^ 2 = ↑(Nat.factorial 14) * nT
  simp only [wf_i F,mul_left_comm _ ((Nat.factorial _:ℕ):ℝ),← mul_sum,Nat.reduceAdd] at e1 e2
  --> e1 : ∑ x, E1 (dKin 6) (VP 6) 0 (pt 1 ((wf 14) G) x) + ∑ x, E1 (dKin 6) (VP 6) 0 (pt Complex.I ((wf 14) G) x) = ↑(Nat.factorial 13) * ∑ i ∈ range nS, ∑ i_1 ∈ range nS, (if i % 2 = i_1 % 2 then Ho 6 (i / 2) (i_1 / 2) else 0) * ((fi nS 13) ((aa i) G)) ((aa i_1) G)
  --> e2 : ∑ x, E2 (fun x => RP 1 x) 0 1 (pt 1 ((wf 14) G) x) + ∑ x, E2 (fun x => RP 1 x) 0 1 (pt Complex.I ((wf 14) G) x) = ↑(Nat.factorial 12) * ∑ i ∈ range nS, ∑ i_1 ∈ range nS, ∑ i_2 ∈ range nS, ∑ i_3 ∈ range nS, Ws i i_1 i_2 i_3 * ((fi nS 12) ((aa i_1) ((aa i) G))) ((aa i_3) ((aa i_2) G))
  obtain ⟨u,n⟩ := F.up
  --> n : 0 < nT
  rw [← lt_sub_iff_add_lt',div_lt_iff₀ n] at u
  have v {a b c d e : ℝ} (h : a+b < c) (x : d = a) (y : e = 2*b) : d+e/2 < c := by linarith
  have w := v u (d := ∑ p ∈ range nS, ∑ r ∈ range nS, (if p%2 = r%2 then Ho 6 (p/2) (r/2) else 0)*fi nS 13 (aa p G) (aa r G)) (e := ∑ p ∈ range nS, ∑ q ∈ range nS, ∑ r ∈ range nS, ∑ s ∈ range nS, Ws p q r s*fi nS 12 (aa q (aa p G)) (aa s (aa r G))) ?_ ?_
  --> w : ∑ p ∈ range nS, ∑ r ∈ range nS, (if p % 2 = r % 2 then Ho 6 (p / 2) (r / 2) else 0) * ((fi nS 13) ((aa p) G)) ((aa r) G) + (∑ p ∈ range nS, ∑ q ∈ range nS, ∑ r ∈ range nS, ∑ s ∈ range nS, Ws p q r s * ((fi nS 12) ((aa q) ((aa p) G))) ((aa s) ((aa r) G))) / 2 < (-93.3168 - Enuc 6) * nT
  · clear u; simp only [show Nat.factorial 14 = 87178291200 from rfl,show Nat.factorial 13 = 6227020800 from rfl,show Nat.factorial 12 = 479001600 from rfl,Nat.cast_ofNat] at e0 e1 e2
    --> e0 : … = 87178291200 * nT;  e1 : … = 6227020800 * …;  e2 : … = 479001600 * …
    have := congrArg (Enuc 6*·) e0
    --> this : Enuc 6 * ((∑ s, ∫ (x : Cf 14), pt 1 ((wf 14) G) s x ^ 2) + ∑ s, ∫ (x : Cf 14), pt Complex.I ((wf 14) G) s x ^ 2) = Enuc 6 * (87178291200 * nT)
    linarith [P 1,P .I]
  --> ⊢ ∑ p ∈ range nS, ∑ r ∈ range nS, (if p % 2 = r % 2 then Ho 6 (p / 2) (r / 2) else 0) * ((fi nS 13) ((aa p) G)) ((aa r) G) = ∑ p ∈ range nS, ∑ r ∈ range nS, if p % 2 = r % 2 then Ho 6 (p / 2) (r / 2) * g1 p r else 0
  · exact sum_congr rfl fun p a => sum_congr rfl fun r b => by rw [c1 (mem_range.1 a) (mem_range.1 b),ite_zero_mul,g1]
  have W (p q r s) : Ws p q r s = Ws q p s r := by rw [Ws,Ws,Ri_sw]; /-> ⊢ (if p % 2 = r % 2 ∧ q % 2 = s % 2 then Ri 6 (q / 2) (p / 2) (s / 2) (r / 2) else 0) = if q % 2 = s % 2 ∧ p % 2 = r % 2 then Ri 6 (q / 2) (p / 2) (s / 2) (r / 2) else 0 -/ simp only [and_comm]
  rw [tri _ _ fun p q => by rw [sum_comm]; sc r s; rw [W,m.2 q p,m.2 r s]; simp,mul_sum]
  refine sum_congr rfl fun p a => ?_
  --> p : ℕ;  a : p ∈ range nS  ⊢ (long)
  rw [show aa p (aa p G) = 0 from funext fun l => by have := congrFun (m.2 p p) l; simp at this ⊢; /-> l : List ℕ;  this : (aa p) ((aa p) G) l = -(aa p) ((aa p) G) l  ⊢ (aa p) ((aa p) G) l = 0 -/ linarith]
  simp only [map_zero,LinearMap.zero_apply,mul_zero,sum_const_zero,zero_add]; congr 1
  refine sum_congr rfl fun q b => ?_
  --> q : ℕ;  b : q ∈ range p
  --> ⊢ ∑ r ∈ range nS, ∑ s ∈ range nS, Ws p q r s * ((fi nS 12) ((aa q) ((aa p) G))) ((aa s) ((aa r) G)) = ∑ r ∈ range nS, ∑ s ∈ range r, if p % 2 + q % 2 = r % 2 + s % 2 ∧ om 6 (p / 2) + om 6 (q / 2) = om 6 (r / 2) + om 6 (s / 2) then ((if p % 2 = r % 2 ∧ q % 2 = s % 2 then Ri 6 (p / 2) (q / 2) (r / 2) (s / 2) else 0) - if p % 2 = s % 2 ∧ q % 2 = r % 2 then Ri 6 (p / 2) (q / 2) (s / 2) (r / 2) else 0) * g2 p q r s else 0
  rw [asum _ _ _ fun r s => by rw [m.2 s r,map_neg]]
  --> ⊢ ∑ i ∈ range nS, ∑ j ∈ range i, (Ws p q i j - Ws p q j i) * ((fi nS 12) ((aa q) ((aa p) G))) ((aa j) ((aa i) G)) = …
  refine sum_congr rfl fun r c => sum_congr rfl fun s d => ?_
  --> r : ℕ;  c : r ∈ range nS;  s : ℕ;  d : s ∈ range r
  --> ⊢ (Ws p q r s - Ws p q s r) * ((fi nS 12) ((aa q) ((aa p) G))) ((aa s) ((aa r) G)) = …
  rw [mem_range] at a b c d; rw [c2 a (b.trans a) c (d.trans c),← ite_zero_mul]; congr 1
  --> a : p < nS;  b : q < p;  c : r < nS;  d : s < r  ⊢ Ws p q r s - Ws p q s r = if … then … - … else 0
  unfold Ws; /-> ⊢ (… - …) = if p % 2 + q % 2 = r % 2 + s % 2 ∧ om 6 (p / 2) + om 6 (q / 2) = om 6 (r / 2) + om 6 (s / 2) then (if p % 2 = r % 2 ∧ q % 2 = s % 2 then Ri 6 (p / 2) (q / 2) (r / 2) (s / 2) else 0) - if p % 2 = s % 2 ∧ q % 2 = r % 2 then Ri 6 (p / 2) (q / 2) (s / 2) (r / 2) else 0 else 0 -/ split_ifs <;> first | rfl | omega | (simp (disch := omega) only [Ri,if_neg]; simp) | simp
lemma sites_e (A : Fin 3) : sites A = ax (site A) := by fin_cases A <;> simp [sites,ax,site]
lemma ax_n (a b) : ‖ax a-ax b‖ = |a-b| := by rw [← sqrt_sq (norm_nonneg _),ax_d,sqrt_sq_eq_abs]
def Mol (p : Perm (Fin 3)) := molecule 14 7 (List.ofFn fun a => (![(1:ℝ),6,7] a,(sites ∘ p) a))
lemma p3 : ∀ p : Perm (Fin 3), (p 0 = 0 ∧ p 1 = 1 ∧ p 2 = 2) ∨ (p 0 = 0 ∧ p 1 = 2 ∧ p 2 = 1) ∨ (p 0 = 1 ∧ p 1 = 0 ∧ p 2 = 2) ∨ (p 0 = 2 ∧ p 1 = 0 ∧ p 2 = 1) ∨ (p 0 = 1 ∧ p 1 = 2 ∧ p 2 = 0) ∨ (p 0 = 2 ∧ p 1 = 1 ∧ p 2 = 0) := by decide
lemma Mol_e {p : Perm (Fin 3)} {g} (e : ∀ a, ![(1:ℝ),6,7] a = dZ g (p a)) {f} (h : (Mol p).IsState f) : (Mol p).energy f = EC g f+Enuc g := by
  rw [Mol,energy_eq _ _ (.of_cs h.1 h.2.1) h.2.1,h.2.2.2,mul_one]; congr 1
  --> ⊢ Ec ![1, 6, 7] (sites ∘ ⇑p) f = EC g f
  · unfold EC Ec; sc i; congr 2; symm; rw [← Equiv.sum_comp p]; /-> i : Fin 14;  x✝ : i ∈ univ  ⊢ ∑ i_1, (fun A => ↑(dZ g ↑A)) (p i_1) * ∫ (x : Cf 14), f x ^ 2 / ‖x i - (fun A => ax (site ↑A)) (p i_1)‖ = ∑ A, ![1, 6, 7] A * ∫ (x : Cf 14), f x ^ 2 / ‖x i - (sites ∘ ⇑p) A‖ -/ simp only [e,Function.comp,sites_e]
  --> ⊢ nuclearRepulsion (List.ofFn fun a => (![1, 6, 7] a, (sites ∘ ⇑p) a)) = Enuc g
  · simp only [e]; /-> ⊢ nuclearRepulsion (List.ofFn fun a => (↑(dZ g ↑(p a)), (sites ∘ ⇑p) a)) = Enuc g -/ rcases p3 p with k|k|k|k|k|k <;> simp [List.ofFn_succ,nuclearRepulsion,k,sites_e,ax_n,site,Enuc] <;> norm_num <;> ring
lemma Mol_lo (F : Facts) (p) : (-94.2707) ∈ lowerBounds ((Mol p).energy '' {f | (Mol p).IsState f}) := by
  rintro _ ⟨f,h,rfl⟩
  --> f : (Fin 14 → Space) → ℝ;  h : f ∈ {f | (Mol p).IsState f}  ⊢ -94.2707 ≤ (Mol p).energy f
  obtain ⟨g,hg,e⟩ : ∃ g < 6, ∀ a, ![(1:ℝ),6,7] a = dZ g (p a) := by
    rcases p3 p with k|k|k|k|k|k <;> [use 0; use 1; use 2; use 3; use 4; use 5] <;> refine ⟨by omega,fun a => ?_⟩ <;> fin_cases a <;> simp [k,F.zs]
  have S := Sm.of_cs h.1 h.2.1
  --> S : Sm f
  rw [Mol_e e h]; /-> ⊢ -94.2707 ≤ EC g f + Enuc g -/ linarith [(Eg_lo F hg S h.2.2.1 h.2.2.2 _).trans (EC_lo F hg S h.2.1),F.low g hg]
lemma Real.le_sInf_aux {s : Set ℝ} {a : ℝ} (h : a ∈ lowerBounds s) (k : a ≤ 0) : a ≤ sInf s := by
  rcases s.eq_empty_or_nonempty with rfl|e; simpa; /-> e : s.Nonempty -/ exact le_csInf e h
lemma both (F : Facts) : Claim (-94.2707) ∧ ¬Claim (-93.3168) := by
  refine ⟨le_ciInf fun p => Real.le_sInf_aux (Mol_lo F p) (by norm_num),fun c => ?_⟩
  --> c : Claim (-93.3168)  ⊢ False
  obtain ⟨b,rfl,u⟩ := upper F
  --> u : ¬∀ (f : Cf 14 → ℝ), Sm f → Pauli 7 f → 0 ≤ Eg (dKin 6) (VP 6) (RP 1) (Enuc 6 - -93.3168) f
  refine u fun _ => cutoff (VP_pb 6) (RP_pb 1) fun f S cs P => ?_
  --> x✝ f : Cf 14 → ℝ;  S : Sm f;  cs : HasCompactSupport f;  P : Pauli 7 f
  --> ⊢ 0 ≤ Eg (dKin 6) (fun x => VP 6 x) (fun x => RP 1 x) (Enuc 6 - -93.3168) f
  have n0 : 0 ≤ ∫ x, f x^2 := by positivity
  rcases n0.eq_or_lt with z|z
  --> z : 0 = ∫ (x : Cf 14), f x ^ 2
  · have := (S.dc.sq.1.ae_eq_iff_eq volume continuous_zero).1 ((integral_eq_zero_iff_of_nonneg (fun x => sq_nonneg (f x)) S.dc.sq.int).1 z.symm)
    --> this : (fun x => f x ^ 2) = 0
    rw [show f = pm 1 0 f from funext fun x => by simpa [pm] using congrFun this x,Eg_pm S]; /-> ⊢ 0 ≤ 0 ^ 2 * Eg (dKin 6) (fun x => VP 6 x) (fun x => RP 1 x) (Enuc 6 - -93.3168) f -/ simp
  --> z : 0 < ∫ (x : Cf 14), f x ^ 2
  obtain ⟨t,ht⟩ : ∃ t : ℝ, t^2*∫ x, f x^2 = 1 := ⟨√(∫ x, f x^2)⁻¹,by rw [sq_sqrt (inv_pos.2 z).le,inv_mul_cancel₀ z.ne']⟩
  have h : (Mol 1).IsState (pm 1 t f) := ⟨pm_cd S 1 t,cs.mul_left,fun i j a b x => by simp [pm,P i j a b],(N_pm ..).trans ht⟩
  have l : _ ≤ (Mol 1).energy _ := le_trans c ((ciInf_le (Finite.bddBelow_range _) 1).trans (csInf_le ⟨_,Mol_lo F 1⟩ ⟨_,h,rfl⟩))
  --> l : -93.3168 ≤ (Mol 1).energy (pm 1 t f)
  rw [Mol_e (g := 6) (fun a => by fin_cases a <;> simp [F.zs]) h] at l
  --> l : -93.3168 ≤ EC 6 (pm 1 t f) + Enuc 6
  have k := EC_up F (S.pm 1 t) h.2.1
  --> k : EC 6 (pm 1 t f) ≤ Eg (dKin 6) (VP 6) (RP 1) 0 (pm 1 t f)
  refine nonneg_of_mul_nonneg_right (a := t^2) ?_ (by nlinarith)
  --> ⊢ 0 ≤ t ^ 2 * Eg (dKin 6) (fun x => VP 6 x) (fun x => RP 1 x) (Enuc 6 - -93.3168) f
  rw [← Eg_pm S _ _ _ _ 1]; rw [Eg,h.2.2.2] at k ⊢; /-> k : EC 6 (pm 1 t f) ≤ ∑ i, (E1 (dKin 6) (VP 6) i (pm 1 t f) + (∑ j, if i = j then 0 else E2 (RP 1) i j (pm 1 t f)) / 2) + 0 * 1  ⊢ 0 ≤ ∑ i, (E1 (dKin 6) (fun x => VP 6 x) i (pm 1 t f) + (∑ j, if i = j then 0 else E2 (fun x => RP 1 x) i j (pm 1 t f)) / 2) + (Enuc 6 - -93.3168) * 1 -/ linarith
end

theorem main : Facts → Claim (-94.2707) ∧ ¬Claim (-93.3168) :=
  both
```
